# Alkane with thirty carbons: a lower bound proved in Lean

## Problem

I want a rigorous lower bound on the ground-state energy of the straight-chain alkane C₃₀H₆₂. The carbons form a flat zigzag (the all-trans form), and every bond lies along a diagonal of a cube, so all angles are tetrahedral. The C–C bonds are 2.893 bohr long and the C–H bonds 2.052. The Hamiltonian is the nonrelativistic Coulomb one, with fixed point nuclei, and the energy includes their repulsion. The known value, an estimate, is -1180.6 hartree.

## Result

The exact value is at least -1246.9401. That is below the reference value by 5.6% of that value's size.

## The claim in Lean 4

```lean
import Mathlib

open MeasureTheory

abbrev Space := EuclideanSpace ℝ (Fin 3)

/-- The Coulomb energy of electrons at `x`, among nuclei given as (charge, position). -/
noncomputable def potential {N : ℕ} (nuclei : List (ℝ × Space)) (x : Fin N → Space) : ℝ :=
  ∑ i, ((∑ j ∈ Finset.Iio i, 1 / ‖x i - x j‖) - (nuclei.map fun n => n.1 / ‖x i - n.2‖).sum)

noncomputable def kinetic {N : ℕ} (ψ : (Fin N → Space) → ℝ) (x : Fin N → Space) : ℝ :=
  ∑ i, ∑ k, fderiv ℝ ψ x (Pi.single i (EuclideanSpace.single k 1)) ^ 2 / 2

/-- Every state of `N` electrons, of which the first `up` have spin up, has energy at least `E`. -/
def EnergyAtLeast (N up : ℕ) (nuclei : List (ℝ × Space)) (E : ℝ) : Prop :=
  ∀ ψ : (Fin N → Space) → ℝ, ContDiff ℝ (⊤ : ℕ∞) ψ → HasCompactSupport ψ →
    (∀ i j : Fin N, i ≠ j → (i.val < up ↔ j.val < up) → ∀ x, ψ (x ∘ Equiv.swap i j) = -ψ x) →
    E * ∫ x, ψ x ^ 2 ≤ ∫ x, (kinetic ψ x + potential nuclei x * ψ x ^ 2)

/-- The Coulomb repulsion of the nuclei, with each pair counted once. -/
noncomputable def nuclearRepulsion : List (ℝ × Space) → ℝ
  | [] => 0
  | n :: rest => (rest.map fun m => n.1 * m.1 / ‖n.2 - m.2‖).sum + nuclearRepulsion rest

/-- The electrons' energy plus the nuclei's repulsion is at least `E` in every state. -/
def TotalEnergyAtLeast (N up : ℕ) (nuclei : List (ℝ × Space)) (E : ℝ) : Prop :=
  EnergyAtLeast N up nuclei (E - nuclearRepulsion nuclei)

/-- The position of carbon `k` in the zigzag. -/
noncomputable def carbon (k : ℕ) : Space := !₂[1.67 * k, 1.67 * k, -0.835 * (-1) ^ k]

/-- A hydrogen on carbon `k`, along the cube diagonal `u`. -/
noncomputable def hydrogen (k : ℕ) (u : Space) : ℝ × Space := (1, carbon k + (1.1848 : ℝ) • u)

/-- The alkane with `n ≥ 1` carbons: a hydrogen at each end, and `n` CH₂ groups. -/
noncomputable def alkane (n : ℕ) : List (ℝ × Space) :=
  [hydrogen 0 !₂[-1, -1, 1], hydrogen (n - 1) !₂[1, 1, (-1) ^ (n - 1)]] ++
    (List.range n).flatMap fun k : ℕ =>
      [(6, carbon k), hydrogen k !₂[1, -1, -(-1) ^ k], hydrogen k !₂[-1, 1, -(-1) ^ k]]

def Claim (bound : ℝ) : Prop :=
  TotalEnergyAtLeast 242 121 (alkane 30) bound
```

## Numerical facts

These assertions were checked in ball arithmetic. The proof assumes them, as the proposition `Facts` about exact real numbers, with their definitions in the namespace `Numerics`. A body of `...` stands for an array in the certificate.

```python
# Numerical facts for the lower bound on C30H62.  The name after each assertion is its name in Solution.lean.
bits = 128

## Small helpers.  Lengths are stored as whole multiples of un(d); a CH2 slab is 200400 units wide.
def ind(a: Nat, b: Nat) -> Real:
    return real(1) if a == b else 0
def sg(n: Nat) -> Real:
    return real(1) if n % 2 == 0 else -1
def n3(a: Nat, b: Nat, c: Nat, d: Nat) -> Nat:
    return a if d == 0 else b if d == 1 else c
def dec(n: Nat, i: Nat, d: Nat) -> Nat:
    return i // n // n if d == 0 else i // n % n if d == 1 else i % n
@table(3)
def un(d: Nat) -> Real:
    return (1 if d == 2 else sqrt(2)) / 120000
def rel(l: Nat, s: Nat, d: Nat, v: Real) -> Real:
    return v + (real(l) - s) * 200400 if d == 0 else v if d == 1 else sg(l + s) * v
def g1(a: Real, c: Real, t: Real) -> Real:
    return exp(-a * (t - c) ** 2)
def clip(c: Real, x: Real, y: Real) -> Real:
    return max(x, min(c, y))
def gsup(a: Real, c: Real, x: Real, y: Real) -> Real:
    return g1(a, c, clip(c, x, y))
def gout(a: Real, c: Real, x: Real, y: Real) -> Real:
    return exp(-a * max(min(c - x, y - c), 0) ** 2)

## Orthonormal Legendre polynomials on [0,1]
@table(21,21)
def lc0(n: Nat, k: Nat) -> Real:
    return (-1) ** k * choose(n, k) * choose(n + k, n)
@table(21)
def sn(n: Nat) -> Real:
    return sqrt(2 * n + 1) if n < 21 else 1 / sqrt(sum(lc0(n, j) * sum(lc0(n, k) / (j + k + 1) for k in range(n+1)) for j in range(n+1)))
@table(21,21)
def lc(n: Nat, k: Nat) -> Real:
    return sn(n) * lc0(n, k)
def pv(n: Nat, t: Real) -> Real:
    return sum(lc(n, k) * t ** k for k in range(n+1))
@table(21,24)
def mo(n: Nat, j: Nat) -> Real:
    return sum(lc(n, k) / (j + k + 1) for k in range(n+1))
@table(20,21)
def Dm(n: Nat, k: Nat) -> Real:
    return sum(lc(n, j) * j * mo(k, j - 1) for j in range(n+1))
@table(20,21)
def Xm(n: Nat, k: Nat) -> Real:
    return sum(lc(n, j) * mo(k, j + 1) for j in range(n+1))
@table(14,5,18)
def T3(a: Nat, b: Nat, c: Nat) -> Real:
    return sum(lc(a, i) * lc(b, j) * mo(c, i + j) for i in range(a+1) for j in range(b+1))
def Sh(n: Nat, m: Nat, o: Real, h: Real) -> Real:
    return sum(lc(n, j) * h ** i * o ** (j - i) * choose(j, i) * mo(m, i) for j in range(n+1) for i in range(j+1))
def gm0(a: Real, c: Real) -> Real:
    return sqrt(pi) / (2 * sqrt(a)) * (erf(sqrt(a) * (1 - c)) - erf(sqrt(a) * (0 - c)))
def gmr(j: Nat, a: Real, c: Real, m: Real, x: Real, y: Real) -> Real:
    return m if j == 0 else c * m + (x - y) / (2 * a) if j == 1 else c * gmr(j - 1, a, c, m, x, y) + ((j - 1) * gmr(j - 2, a, c, m, x, y) - y) / (2 * a)

## Radial inequalities: k < 3 are the nuclear species, and k = 3 is the electron repulsion
def ka(l: Nat) -> Real: ...
def kw(l: Nat) -> Real: ...
def cs(k: Nat) -> Real: ...
def rR(k: Nat) -> Real: ...
def rdl(k: Nat) -> Real: ...
def reps(k: Nat) -> Real: ...
def rCb(k: Nat) -> Real: ...
def se(k: Nat, i: Nat) -> Real: ...
def sc(k: Nat, i: Nat) -> Real: ...
def kap() -> Real: ...
def nlr() -> Nat: ...
def nsh(k: Nat) -> Nat: ...
assert all(0 < ka(l) and 0 <= kw(l) for l in range(6+nlr()))  # k
assert all(0 < rR(k) and 0 <= cs(k) and 0 < reps(k) and 0 <= rCb(k) and all(0 < se(k, i) and 0 <= sc(k, i) for i in range(nsh(k))) for k in range(4))  # sp
def Zs(k: Nat) -> Real:
    return real(6) if k == 0 else 1
def ker(a: Real, s: Real, x: Real) -> Real:
    return (1 / sqrt(1 + a * s)) ** 3 * exp(-(a / (1 + a * s)) * x)
@table(4,46001)
def grid(k: Nat, n: Nat) -> Real:
    return rR(k) ** 2 * (1025 / 1024) ** n
def mid(k: Nat, n: Nat) -> Real:
    return (grid(k, n) + grid(k, n + 1)) / 2
def tang(k: Nat, m: Real, x: Real) -> Real:
    return rdl(k) + sum(sc(k, i) * exp(-se(k, i) * m) * (1 - se(k, i) * (x - m)) for i in range(nsh(k))) + Zs(k) * sum(kw(6 + l) * ker(ka(6 + l), cs(k), m) * (1 - ka(6 + l) / (1 + ka(6 + l) * cs(k)) * (x - m)) for l in range(nlr()))
def cin(k: Nat) -> Real:
    return 1.8 * Zs(k) / rR(k) + Zs(k) ** 2 / (4 * reps(k)) - rCb(k)
assert all(Zs(k) / sqrt(grid(k, n + e)) <= tang(k, mid(k, n), grid(k, n + e)) for k in range(3) for n in range(46000) for e in range(2))  # rad
assert all(Zs(k) / sqrt(grid(k, 46000)) <= rdl(k) and cin(k) <= tang(k, grid(k, 0), grid(k, 0)) for k in range(3))  # rad2
def Ksum(x: Real) -> Real:
    return sum(kw(l) * exp(-ka(l) * x) for l in range(6+nlr()))
assert all(Ksum(grid(3, n + e)) <= (3 - grid(3, n + e) / mid(3, n)) / (2 * sqrt(mid(3, n))) for n in range(46000) for e in range(2))  # rep
assert Ksum(0) <= 1 / sqrt(grid(3, 0)) and sum(kw(l) / ka(l) for l in range(6+nlr())) <= sqrt(grid(3, 46000))  # rep2

## Atoms.  Carbon k is in slab k + 2 of 34.
def act(l: Nat) -> Real:
    return real(1) if 2 <= l and l < 32 else 0
def occ(l: Nat, a: Nat) -> Real:
    return act(l) if a < 3 else ind(l, 1) if a == 3 else ind(l, 32)
def spc(a: Nat) -> Nat:
    return 0 if a == 0 else 1 if a < 3 else 2
def atp(a: Nat, d: Nat) -> Real:
    return (real(58224) if a == 3 else -58224 if a == 4 else 0) if d == 0 else (real(142176) if a == 1 else -142176 if a == 2 else 0) if d == 1 else (-100200 if a == 0 else -242376 if a < 3 else -41976)
def atx(l: Nat, a: Nat, d: Nat) -> Real:
    return un(d) * rel(l, 0, d, atp(a, d))
def atq(l: Nat, a: Nat) -> Real:
    return occ(l, a) * Zs(spc(a))
def atd(l: Nat, a: Nat, m: Nat, b: Nat) -> Real:
    return sum((atx(l, a, d) - atx(m, b, d)) ** 2 for d in range(3))
Enn = sum(atq(l, a) * sum(atq(m, b) * (1 / sqrt(atd(l, a, m, b)) if l != m or a != b else 0) for m in range(34) for b in range(5)) for l in range(34) for a in range(5)) / 2
Elr = sum(kw(6 + i) * (242 + sum(atq(l, a) * atq(m, b) * ker(ka(6 + i), cs(spc(a)) + cs(spc(b)), atd(l, a, m, b)) for l in range(34) for a in range(5) for m in range(34) for b in range(5))) / 2 for i in range(nlr()))
Edl = sum(occ(l, a) * rdl(spc(a)) for l in range(34) for a in range(5))

## The lattices of Gaussians f whose products lie below the repulsion
def nal() -> Nat: ...
def npa() -> Nat: ...
def al(a: Nat) -> Nat: ...
def ai(a: Nat, d: Nat) -> Nat: ...
def lnx(l: Nat) -> Nat: ...
def lo0(l: Nat, d: Nat) -> Real: ...
def lh(l: Nat, d: Nat) -> Real: ...
def wm(l: Nat) -> Real: ...
def sw0(a: Nat) -> Real: ...
def swe(l: Nat, a: Nat) -> Real: ...
def ct(l: Nat, a: Nat) -> Real: ...
def wp(a: Nat) -> Real: ...
@table(nal(),3)
def ap(a: Nat, d: Nat) -> Real:
    return lo0(al(a), d) + lh(al(a), d) * ai(a, d)
def ae(a: Nat) -> Real:
    return 2 * ka(al(a))
def sw(l: Nat, a: Nat) -> Real:
    return sw0(a) if 2 <= l and l < 32 else swe(l, a)
def theta(b: Real) -> Real:
    return sqrt(pi / b) * ((1 + exp(-pi ** 2 / b)) / (1 - exp(-pi ** 2 / b)))
assert all(0 <= wm(l) and lh(l, 0) * lnx(l) == 200400 and all(0 < lh(l, d) for d in range(3)) and wm(l) * prod(theta(4 * ka(l) * (un(d) * lh(l, d)) ** 2) for d in range(3)) <= kw(l) for l in range(6))  # lev
assert all(al(a) < 6 and ai(a, 0) < lnx(al(a)) and ai(a, 1) < 100 and ai(a, 2) < 100 and all(a == b or al(a) != al(b) or ai(a, 0) != ai(b, 0) or ai(a, 1) != ai(b, 1) or ai(a, 2) != ai(b, 2) for b in range(nal())) for a in range(nal()))  # al
assert npa() <= nal() and all(0 <= wp(a) for a in range(npa())) and all(sw(l, a) ** 2 + act(l) * (wp(a) if a < npa() else 0) <= wm(al(a)) for l in range(34) for a in range(nal()))  # w
Ect = sum(ct(l, a) ** 2 / 2 for l in range(34) for a in range(nal()))

## The local potential, as a list of Gaussians for each slab
assert all(nsh(k) <= 30 for k in range(3))  # nsh
NT = nal() + nal() + 5 * 30
@table(NT)
def tex(i: Nat) -> Real:
    return ae(i) if i < nal() else 2 * ae(i - nal()) if i < nal() + nal() else se(spc((i - (nal() + nal())) // 30), (i - (nal() + nal())) % 30)
@table(NT,3)
def tce(i: Nat, d: Nat) -> Real:
    return ap(i, d) if i < nal() else ap(i - nal(), d) if i < nal() + nal() else atp((i - (nal() + nal())) // 30, d)
def acf(l: Nat, a: Nat, i: Nat) -> Real:
    return -occ(l, a) * sc(spc(a), i) if i < nsh(spc(a)) else 0
@table(34,NT)
def tcf(l: Nat, i: Nat) -> Real:
    return sw(l, i) * ct(l, i) if i < nal() else -sw(l, i - nal()) ** 2 / 2 if i < nal() + nal() else acf(l, (i - (nal() + nal())) // 30, (i - (nal() + nal())) % 30)
assert all(0 < tex(i) for i in range(NT))  # tex

## The mesh of one slab
def nlf() -> Nat: ...
def niv() -> Nat: ...
def li(c: Nat, d: Nat) -> Nat: ...
def off(c: Nat) -> Nat: ...
def nd(c: Nat) -> Nat: ...
def mir(c: Nat) -> Nat: ...
def nq(t: Nat, c: Nat) -> Nat: ...
def fc(f: Nat) -> Nat: ...
def dn(f: Nat, d: Nat) -> Nat: ...
def nde() -> Nat: ...
def ivl(d: Nat, i: Nat) -> Real: ...
def ivh(d: Nat, i: Nat) -> Real: ...
def dlo(f: Nat, d: Nat) -> Real: ...
def dhi(f: Nat, d: Nat) -> Real: ...
def half(d: Nat) -> Real: ...
def WP(c: Nat) -> Real: ...
NC = off(nlf())
@table(3,niv())
def io(d: Nat, i: Nat) -> Real:
    return un(d) * ivl(d, i)
@table(3,niv())
def iw(d: Nat, i: Nat) -> Real:
    return un(d) * (ivh(d, i) - ivl(d, i))
def blo(c: Nat, d: Nat) -> Real:
    return ivl(d, li(c, d))
def bhi(c: Nat, d: Nat) -> Real:
    return ivh(d, li(c, d))
@table(nlf())
def vol(c: Nat) -> Real:
    return prod(iw(d, li(c, d)) for d in range(3))
@table(nlf())
def sv(c: Nat) -> Real:
    return sqrt(vol(c))
assert all(ivl(d, i) < ivh(d, i) for d in range(3) for i in range(niv()))  # iv
assert all(li(c, d) < niv() and -half(d) <= blo(c, d) and bhi(c, d) <= half(d) for c in range(nlf()) for d in range(3))  # box
assert half(0) == 100200 and all(0 < half(d) for d in range(3)) and sum(prod(bhi(c, d) - blo(c, d) for d in range(3)) for c in range(nlf())) == prod(2 * half(d) for d in range(3))  # vol
assert all(c == e or bhi(c, 0) <= blo(e, 0) or bhi(e, 0) <= blo(c, 0) or bhi(c, 1) <= blo(e, 1) or bhi(e, 1) <= blo(c, 1) or bhi(c, 2) <= blo(e, 2) or bhi(e, 2) <= blo(c, 2) for c in range(nlf()) for e in range(nlf()))  # disj
assert off(0) == 0 and all(off(c + 1) == off(c) + nd(c) for c in range(nlf()))  # off
assert all(off(c) + n < NC and fc(off(c) + n) == c for c in range(nlf()) for n in range(nd(c)))  # fc
assert all(f < nde() and fc(f) < nlf() and all(dn(f, d) < 5 and dlo(f, d) == blo(fc(f), d) and dhi(f, d) == bhi(fc(f), d) for d in range(3)) for f in range(NC))  # dof
assert all(f == g or fc(f) != fc(g) or dn(f, 0) != dn(g, 0) or dn(f, 1) != dn(g, 1) or dn(f, 2) != dn(g, 2) for f in range(NC) for g in range(NC))  # dinj

## One-dimensional Gaussians on the mesh's intervals: polynomial approximations, and exact moments
def ng(d: Nat) -> Nat: ...
def ngm() -> Nat: ...
def gex(d: Nat, g: Nat) -> Real: ...
def gce(d: Nat, g: Nat) -> Real: ...
def qx(i: Nat) -> Real: ...
def qw(n: Nat, i: Nat) -> Real: ...
assert all(0 < gex(d, g) for d in range(3) for g in range(ng(d)))  # gex
def ra(d: Nat, g: Nat, i: Nat) -> Real:
    return gex(d, g) * iw(d, i) ** 2
def rc(d: Nat, g: Nat, i: Nat) -> Real:
    return (un(d) * gce(d, g) - io(d, i)) / iw(d, i)
@table(3,ngm(),niv(),32)
def smp(d: Nat, g: Nat, i: Nat, k: Nat) -> Real:
    return g1(ra(d, g, i), rc(d, g, i), qx(k)) if ra(d, g, i) < 120 else 0
@table(3,ngm(),niv(),20)
def co(d: Nat, g: Nat, i: Nat, n: Nat) -> Real:
    return sum(qw(n, k) * smp(d, g, i, k) for k in range(32))
@table(3,ngm(),niv())
def gs(d: Nat, g: Nat, i: Nat) -> Real:
    return gsup(ra(d, g, i), rc(d, g, i), 0, 1)
@table(3,ngm(),niv())
def er0(d: Nat, g: Nat, i: Nat) -> Real:
    a = ra(d, g, i)
    c = rc(d, g, i)
    return abs(sum(co(d, g, i, n) * pv(n, clip(c, 0, 1)) for n in range(20)) - gs(d, g, i)) + sum(abs(sum(co(d, g, i, n) * (Dm(n, k) + 2 * a * (Xm(n, k) - c * ind(k, n))) for n in range(20))) * sn(k) for k in range(21))
@table(3,ngm(),niv(),15)
def er(d: Nat, g: Nat, i: Nat, D: Nat) -> Real:
    return er0(d, g, i) + sum(abs(co(d, g, i, D + n)) * sn(D + n) for n in range(20-D))
@table(3,ngm(),niv(),2)
def gz(d: Nat, g: Nat, i: Nat, w: Nat) -> Real:
    return gm0((w + 1) * ra(d, g, i), rc(d, g, i))
@table(3,ngm(),niv(),2,9)
def gj(d: Nat, g: Nat, i: Nat, w: Nat, j: Nat) -> Real:
    a = (w + 1) * ra(d, g, i)
    c = rc(d, g, i)
    return gmr(j, a, c, gz(d, g, i, w), g1(a, c, 0), g1(a, c, 1))
@table(3,ngm(),niv(),2,5,5)
def GM(d: Nat, g: Nat, i: Nat, w: Nat, a: Nat, b: Nat) -> Real:
    return sum(lc(a, j) * lc(b, k) * gj(d, g, i, w, j + k) for j in range(a+1) for k in range(b+1))

## The potential of each type of slab, and its comparison with the true one
def nty() -> Nat: ...
def rep(t: Nat) -> Nat: ...
def ty(s: Nat) -> Nat: ...
def fx(s: Nat) -> Nat: ...
def nz() -> Nat: ...
def zo(z: Nat) -> Nat: ...
def zn(z: Nat) -> Nat: ...
def yo(y: Nat) -> Nat: ...
def yn(y: Nat) -> Nat: ...
def wo(w: Nat) -> Nat: ...
def wi(w: Nat) -> Nat: ...
def gX(w: Nat) -> Nat: ...
def gY(y: Nat) -> Nat: ...
def gZ(z: Nat) -> Nat: ...
def LD(t: Nat, c: Nat) -> Nat: ...
def mis(t: Nat) -> Real: ...
def Leps(t: Nat, c: Nat) -> Real: ...
def LC(t: Nat, c: Nat) -> Real: ...
def Lsh(t: Nat, c: Nat) -> Real: ...
def Lth(t: Nat, c: Nat) -> Real: ...
def Lt(t: Nat, c: Nat) -> Real: ...
def ca(s: Nat, o: Nat, i: Nat) -> Real:
    return tcf(o + s - 33, i) if 33 <= o + s and o + s < 67 else 0
@table(nty(),yo(zo(nz())))
def cw(t: Nat, w: Nat) -> Real:
    return ca(rep(t), wo(w), wi(w))
@table(67,NT)
def cnt(o: Nat, i: Nat) -> Nat:
    return sum(1 if wo(w) == o and wi(w) == i else 0 for w in range(yo(zo(nz()))))
assert zo(0) == 0 and all(zo(z + 1) == zo(z) + zn(z) for z in range(nz())) and yo(0) == 0 and all(yo(y + 1) == yo(y) + yn(y) for y in range(zo(nz())))  # zo
assert all(wo(w) < 67 and wi(w) < NT for w in range(yo(zo(nz()))))  # wo
def gW(z: Nat, y: Nat, x: Nat, d: Nat) -> Nat:
    return n3(gX(yo(zo(z) + y) + x), gY(zo(z) + y), gZ(z), d)
assert all(gW(z, y, x, d) < ng(d) and gex(d, gW(z, y, x, d)) == tex(wi(yo(zo(z) + y) + x)) and gce(d, gW(z, y, x, d)) == rel(wo(yo(zo(z) + y) + x), 33, d, tce(wi(yo(zo(z) + y) + x), d)) for z in range(nz()) for y in range(zn(z)) for x in range(yn(zo(z)+y)) for d in range(3))  # gW
def tmi(i: Nat) -> Nat: ...
def flp(m: Nat, d: Nat) -> Real:
    return sg(m) if d == 0 else 1
assert all(tmi(i) < NT and tmi(tmi(i)) == i and tex(tmi(i)) == tex(i) and all(tce(tmi(i), d) == flp(1, d) * tce(i, d) for d in range(3)) for i in range(NT))  # tmi
def cb(t: Nat, o: Nat, i: Nat) -> Real:
    return cnt(o, i) * ca(rep(t), o, i)
def cm(t: Nat, m: Nat, o: Nat, i: Nat) -> Real:
    return cb(t, o, i) if m == 0 else cb(t, 66 - o, tmi(i))
@table(67,NT)
def xsup(o: Nat, i: Nat) -> Real:
    return gsup(tex(i), un(0) * rel(o, 33, 0, tce(i, 0)), -(un(0) * half(0)), un(0) * half(0))
assert all(ty(s) < nty() and fx(s) < 2 and sum(max(cm(ty(s), fx(s), o, i) - ca(s, o, i), 0) * xsup(o, i) for o in range(67) for i in range(NT)) <= mis(ty(s)) for s in range(34))  # mis
assert all(sum(max(-ca(s, o, i), 0) * (xsup(o, i) * gout(tex(i), un(d + 1) * rel(o, 33, d + 1, tce(i, d + 1)), -(un(d + 1) * half(d + 1)), un(d + 1) * half(d + 1))) for o in range(67) for i in range(NT)) <= kap() for s in range(34) for d in range(2))  # out
assert sum(max(-tcf(l, i), 0) * gout(tex(i), un(0) * rel(l, 0, 0, tce(i, 0)), -(un(0) * half(0)), 67 * (un(0) * half(0))) for l in range(34) for i in range(NT)) <= kap()  # outx
assert all(un(d) * -half(d) <= atx(l, a, d) - rR(spc(a)) and atx(l, a, d) + rR(spc(a)) <= un(d) * (ind(d, 0) * 6613200 + half(d)) for l in range(34) for a in range(5) for d in range(3))  # ball
def hit1(s: Nat, c: Nat, l: Nat, a: Nat, d: Nat) -> Real:
    x = flp(fx(s), d) * (un(d) * rel(l, s, d, atp(a, d)))
    return real(1) if un(d) * blo(c, d) < x + rR(spc(a)) and x - rR(spc(a)) < un(d) * bhi(c, d) else 0
def hit(s: Nat, c: Nat, l: Nat, a: Nat) -> Real:
    return prod(hit1(s, c, l, a, d) for d in range(3))
assert all(sum(occ(l, a) * hit(s, c, l, a) * reps(spc(a)) for l in range(34) for a in range(5)) <= Leps(ty(s), c) and sum(occ(l, a) * hit(s, c, l, a) * rCb(spc(a)) for l in range(34) for a in range(5)) <= LC(ty(s), c) for s in range(34) for c in range(nlf()))  # hit
@table(nty(),niv(),zo(nz()),14)
def V1(t: Nat, i: Nat, y: Nat, a: Nat) -> Real:
    return sum(cw(t, yo(y) + x) * co(0, gX(yo(y) + x), i, a) for x in range(yn(y)))
def nxy() -> Nat: ...
def xy(c: Nat) -> Nat: ...
def xyi(p: Nat, d: Nat) -> Nat: ...
assert all(xyi(xy(c), 0) == li(c, 0) and xyi(xy(c), 1) == li(c, 1) for c in range(nlf()))  # xy
@table(nty(),nxy(),14,14,nz())
def V2(t: Nat, p: Nat, a: Nat, b: Nat, z: Nat) -> Real:
    return sum(V1(t, xyi(p, 0), zo(z) + y, a) * co(1, gY(zo(z) + y), xyi(p, 1), b) for y in range(zn(z)))
@table(nty(),nlf(),14,14,14)
def V3(t: Nat, c: Nat, a: Nat, b: Nat, k: Nat) -> Real:
    return sum(V2(t, xy(c), a, b, z) * co(2, gZ(z), li(c, 2), k) for z in range(nz())) if a < LD(t, c) and b < LD(t, c) and k < LD(t, c) else 0
def Verr(t: Nat, c: Nat) -> Real:
    return sum(abs(cw(t, yo(zo(z) + y) + x)) * (prod(gs(d, gW(z, y, x, d), li(c, d)) + er(d, gW(z, y, x, d), li(c, d), LD(t, c)) for d in range(3)) - prod(gs(d, gW(z, y, x, d), li(c, d)) for d in range(3))) for z in range(nz()) for y in range(zn(z)) for x in range(yn(zo(z)+y)))
def Vmin(t: Nat, c: Nat) -> Real:
    return sum(V3(t, c, a, b, k) if a + b + k == 0 else -(abs(V3(t, c, a, b, k)) * (sn(a) * sn(b) * sn(k))) for a in range(LD(t,c)) for b in range(LD(t,c)) for k in range(LD(t,c)))
@table(nty(),nlf(),3)
def kd(t: Nat, c: Nat, d: Nat) -> Real:
    return (1 / 2 - Leps(t, c)) / iw(d, li(c, d)) ** 2
assert all(0 < LD(t, c) and LD(t, c) <= 20 and nq(t,c) < 6 and 0 < Lt(t, c) and 0 <= Lth(t, c) and all(Lth(t, c) <= kd(t, c, d) for d in range(3)) and Lsh(t, c) <= kap() - LC(t, c) - mis(t) - WP(c) - 0.0001 - Verr(t, c) and Lt(t, c) <= Lth(t, c) * (4 * nq(t,c) * (nq(t,c) + 1)) + Vmin(t, c) + Lsh(t, c) for t in range(nty()) for c in range(nlf()))  # par

## The matrix of the polynomial potential on each box.  get2 and get3 are M2 and M3, read from packed tables.
def pt2(t: Nat, c: Nat) -> Nat: ...
def ow2(z: Nat, w: Nat) -> Nat: ...
def pt3(t: Nat, c: Nat) -> Nat: ...
def ow3(z: Nat, w: Nat) -> Nat: ...
def sz2() -> Nat: ...
def sz3() -> Nat: ...
@table(nty(),nlf())
def LN(t: Nat, c: Nat) -> Nat:
    return LD(t, c) + nq(t,c) - 1
@table(nty(),nlf(),14,5,18,14)
def M1(t: Nat, c: Nat, a: Nat, n: Nat, m: Nat, b: Nat) -> Real:
    return sum(V3(t, c, a, b, k) * T3(k, n, m) for k in range(LD(t,c))) if a < LD(t, c) and b < LD(t, c) and n < nq(t,c) and m < LN(t, c) else 0
def M2(t: Nat, c: Nat, i: Nat, j: Nat, a: Nat) -> Real:
    return sum(M1(t, c, a, i % nq(t,c), j % LN(t, c), b) * T3(b, i // nq(t,c) % nq(t,c), j // LN(t, c) % LN(t, c)) for b in range(LD(t,c)))
@table(sz2())
def tab2(z: Nat) -> Real:
    t = ow2(z // 512, 0)
    c = ow2(z // 512, 1)
    r = z - pt2(t, c)
    return M2(t, c, r // LD(t, c) // (LN(t, c) * LN(t, c)), r // LD(t, c) % (LN(t, c) * LN(t, c)), r % LD(t, c))
def get2(t: Nat, c: Nat, i: Nat, j: Nat, a: Nat) -> Real:
    z = pt2(t, c) + ((i * (LN(t, c) * LN(t, c)) + j) * LD(t, c) + a)
    return tab2(z) if ow2(z // 512, 0) == t and ow2(z // 512, 1) == c else M2(t, c, i, j, a)
def M3(t: Nat, c: Nat, i: Nat, j: Nat) -> Real:
    x = i % (nq(t,c) * nq(t,c))
    y = j % (LN(t, c) * LN(t, c))
    n = dec(nq(t,c), i, 0)
    m = dec(LN(t, c), j, 0)
    return sum(get2(t, c, x, y, a) * T3(a, n, m) for a in range(LD(t,c)))
def cub(n: Nat) -> Nat:
    return n * n * n
def M4(t: Nat, c: Nat, i: Nat, j: Nat) -> Real:
    return 0 if dec(LN(t, c), j, 0) < nq(t,c) and dec(LN(t, c), j, 1) < nq(t,c) and dec(LN(t, c), j, 2) < nq(t,c) else M3(t, c, i, j)
@table(sz3())
def tab3(z: Nat) -> Real:
    t = ow3(z // 512, 0)
    c = ow3(z // 512, 1)
    r = z - pt3(t, c)
    return M4(t, c, r // cub(LN(t, c)) % cub(nq(t,c)), r % cub(LN(t, c)))
assert all(ow3((pt3(t, c) + r) // 512, 0) == t and ow3((pt3(t, c) + r) // 512, 1) == c for t in range(nty()) for c in range(nlf()) for r in range(cub(nq(t,c))*cub(LN(t,c))))  # ow3
def MG(t: Nat, c: Nat, i: Nat, j: Nat) -> Real:
    n = cub(LN(t, c))
    x = pt3(t, c) + i * n
    y = pt3(t, c) + j * n
    return sum(tab3(x + m) * tab3(y + m) for m in range(n))

## The local variables of a box: volume moments (kind 2 on all axes), then face moments (kind 0 or 1 on one axis)
def nloc(q: Nat) -> Nat:
    return cub(q) + 6 * q * q
def lk(q: Nat, i: Nat, e: Nat) -> Nat:
    return 2 if i < cub(q) or (dec(q, i, 0) - q) // 2 != e else (dec(q, i, 0) - q) % 2
def ln(q: Nat, i: Nat, e: Nat) -> Nat:
    d = (dec(q, i, 0) - q) // 2
    return dec(q, i, e) if i < cub(q) or d < e else 0 if d == e else dec(q, i, e + 1)
def idx(q: Nat, d: Nat, s: Nat, k: Nat, a: Nat, b: Nat, c: Nat) -> Nat:
    return ((k if d == 0 else a) * q + (k if d == 1 else b)) * q + (k if d == 2 else c) if s == 2 else ((q + 2 * d + s) * q + (b if d == 0 else a)) * q + (b if d == 2 else c)
def qd(q: Nat, d: Nat, e: Nat) -> Nat:
    return q + 1 if e == d else q
def nk(q: Nat, s: Nat) -> Nat:
    return q if s == 2 else 1
assert all(idx(q, d, s, k, a, b, c) < nloc(q) and all(lk(q, idx(q, d, s, k, a, b, c), e) == (s if e == d else 2) and ln(q, idx(q, d, s, k, a, b, c), e) == (k if e == d else n3(a, b, c, e)) for e in range(3)) for q in range(6) for d in range(3) for a in range(qd(q,d,0)) for b in range(qd(q,d,1)) for c in range(qd(q,d,2)) for s in range(3) for k in range(nk(q,s)))  # idx
def gco(w: Nat, n: Nat, s: Nat, k: Nat) -> Real:
    return -pv(n, 0) if s == 0 else pv(n, 1) if s == 1 else -Dm(n, k) - w * Dm(k, n)
@table(6,3,2,275,6,6,6)
def grow(q: Nat, d: Nat, w: Nat, i: Nat, a: Nat, b: Nat, c: Nat) -> Real:
    return sum(gco(w, n3(a, b, c, d), s, k) if i == idx(q, d, s, k, a, b, c) else 0 for s in range(3) for k in range(nk(q,s)))
@table(6,3,2,275,275)
def KM(q: Nat, d: Nat, w: Nat, i: Nat, j: Nat) -> Real:
    return sum(grow(q, d, w, i, a, b, c) * grow(q, d, w, j, a, b, c) for a in range(qd(q,d,0)) for b in range(qd(q,d,1)) for c in range(qd(q,d,2)))
def tri(i: Nat, j: Nat) -> Real:
    return real(1) if i == j else 2
def HP(t: Nat, c: Nat, i: Nat, j: Nat) -> Real:
    return M3(t, c, i, (dec(nq(t,c), j, 0) * LN(t, c) + dec(nq(t,c), j, 1)) * LN(t, c) + dec(nq(t,c), j, 2)) + Lsh(t, c) * ind(i, j) - 1 / Lt(t, c) * (0 if i < j else tri(i, j) * MG(t, c, i, j))
def HL(t: Nat, c: Nat, i: Nat, j: Nat) -> Real:
    return sum(kd(t, c, d) * KM(nq(t,c), d, 0, i, j) - Lth(t, c) * KM(nq(t,c), d, 1, i, j) for d in range(3)) + (HP(t, c, i, j) if i < cub(nq(t,c)) and j < cub(nq(t,c)) else 0)

## Blocks: quadratic forms in the moments.  First come linear relations, then boxes, then unions of boxes.
def nK() -> Nat: ...
def nM() -> Nat: ...
def nF() -> Nat: ...
def nR() -> Nat: ...
def nLb() -> Nat: ...
def nB() -> Nat: ...
def bdim(B: Nat) -> Nat: ...
def bp(B: Nat) -> Nat: ...
def bvs(p: Nat) -> Nat: ...
def qp(B: Nat) -> Nat: ...
def bt(B: Nat) -> Nat: ...
def b0(B: Nat) -> Nat: ...
def b1(B: Nat) -> Nat: ...
def dl(g: Nat) -> Nat: ...
def dlen(g: Nat) -> Nat: ...
def dr(g: Nat) -> Nat: ...
def dmax() -> Nat: ...
def scn(B: Nat, d: Nat) -> Nat: ...
def lix(p: Nat) -> Nat: ...
def dw(f: Nat, k: Nat) -> Real: ...
def Qd(p: Nat) -> Real: ...
def sb(B: Nat, d: Nat, i: Nat) -> Real: ...
def bvar(B: Nat, a: Nat) -> Nat:
    return bvs(bp(B) + a)
def dv(g: Nat, k: Nat) -> Nat:
    return nde() + (g * nK() + k)
def dbase(g: Nat) -> Nat: ...
assert all(dr(g) <= nK() and dlen(g) + dr(g) <= bdim(g) and dl(g) + dlen(g) <= nde() and all(bvar(g, a) == dl(g) + a for a in range(dlen(g))) and all(bvar(g, dlen(g) + k) == dv(g, k) for k in range(dr(g))) and (dbase(g) == dl(g) or (dbase(g - 1) == dbase(g) and dbase(g) <= dl(g) and dl(g) == dl(g - 1) + dlen(g - 1) and dlen(g) + dr(g) + dr(g) <= bdim(g) and all(bvar(g, dlen(g) + dr(g) + k) == dv(g - 1, k) for k in range(dr(g))))) for g in range(21))  # den
@table(21,dmax(),nK())
def Lr(g: Nat, a: Nat, k: Nat) -> Real:
    return (dw(dl(g) + a, k) if a < dlen(g) else 0) - ind(a, dlen(g) + k) + (0 if dbase(g) == dl(g) else ind(a, dlen(g) + dr(g) + k))
@table(21,dmax(),dmax())
def Qden(g: Nat, a: Nat, b: Nat) -> Real:
    return (0 if a < b else tri(a, b) * sum(Lr(g, a, k) * Lr(g, b, k) for k in range(dr(g)))) if a < bdim(g) and b < bdim(g) else 0
def tn(B: Nat, d: Nat) -> Nat:
    return dn(bvar(B, 0), d) + 1
def stn(B: Nat, d: Nat) -> Nat:
    return 1 if scn(B, d) == 0 else scn(B, d) * tn(B, d)
def slo(B: Nat, d: Nat, t: Nat) -> Real:
    return dlo(bvar(B, 0), d) if scn(B, d) == 0 else sb(B, d, t // tn(B, d))
def shi(B: Nat, d: Nat, t: Nat) -> Real:
    return dhi(bvar(B, 0), d) if scn(B, d) == 0 else sb(B, d, t // tn(B, d) + 1)
def sdn(B: Nat, d: Nat, t: Nat) -> Nat:
    return dn(bvar(B, 0), d) if scn(B, d) == 0 else t % tn(B, d)
def sfr(B: Nat, d: Nat, i: Nat) -> Real:
    return (sb(B, d, i) - sb(B, d, 0)) / (sb(B, d, scn(B, d)) - sb(B, d, 0))
def sco(B: Nat, d: Nat, t: Nat) -> Real:
    i = t // tn(B, d)
    return 1 if scn(B, d) == 0 else (sfr(B, d, i + 1) - sfr(B, d, i)) * Sh(dn(bvar(B, 0), d), t % tn(B, d), sfr(B, d, i), sfr(B, d, i + 1) - sfr(B, d, i))
def six(B: Nat, x: Nat, y: Nat, z: Nat) -> Nat:
    return 1 + (x * stn(B, 1) + y) * stn(B, 2) + z
assert all(B < 21 or (0 < bdim(B) and bvar(B, 0) < nde() and all(scn(B, d) == 0 or (sb(B, d, 0) < sb(B, d, scn(B, d)) and sb(B, d, 0) == dlo(bvar(B, 0), d) and sb(B, d, scn(B, d)) == dhi(bvar(B, 0), d)) for d in range(3)) and all(six(B, x, y, z) < bdim(B) and bvar(B, six(B, x, y, z)) < nde() and all(dlo(bvar(B, six(B, x, y, z)), d) == slo(B, d, n3(x, y, z, d)) and dhi(bvar(B, six(B, x, y, z)), d) == shi(B, d, n3(x, y, z, d)) and dn(bvar(B, six(B, x, y, z)), d) == sdn(B, d, n3(x, y, z, d)) for d in range(3)) for x in range(stn(B,0)) for y in range(stn(B,1)) for z in range(stn(B,2)))) for B in range(nR()))  # spl
@table(nR(),60)
def Sr(B: Nat, a: Nat) -> Real:
    return 0 if B < 21 else sum(sco(B, 0, x) * sco(B, 1, y) * sco(B, 2, z) if a == six(B, x, y, z) else 0 for x in range(stn(B,0)) for y in range(stn(B,1)) for z in range(stn(B,2))) - ind(a, 0)
def QB(B: Nat, a: Nat, b: Nat) -> Real:
    return 100000000000000000 * (Qden(B, a, b) if B < 21 else Sr(B, a) * Sr(B, b)) if B < nR() else Qd(qp(B) + max(a, b) * (max(a, b) + 1) // 2 + min(a, b))
@table(nLb(),275)
def lpos(B: Nat, i: Nat) -> Nat:
    return bdim(B) - sum(bdim(B) - a if lix(bp(B) + a) == i else 0 for a in range(bdim(B)))
def llo(t: Nat, c: Nat, i: Nat, d: Nat) -> Real:
    return bhi(c, d) if lk(nq(t,c), i, d) == 1 else blo(c, d)
def lhi(t: Nat, c: Nat, i: Nat, d: Nat) -> Real:
    return blo(c, d) if lk(nq(t,c), i, d) == 0 else bhi(c, d)
assert all(B < nR() or (bt(B) < nty() and b0(B) < nlf() and b1(B) == b0(B) + 1 and nd(b0(B)) <= bdim(B) and all(bvar(B, a) == off(b0(B)) + a for a in range(nd(b0(B)))) and all(bdim(B) <= lpos(B, i) or lix(bp(B) + lpos(B, i)) == i for i in range(nloc(nq(bt(B),b0(B))))) and all(lix(bp(B) + a) < nloc(nq(bt(B),b0(B))) and lpos(B, lix(bp(B) + a)) == a and bvar(B, a) < nde() and all(dlo(bvar(B, a), d) == llo(bt(B), b0(B), lix(bp(B) + a), d) and dhi(bvar(B, a), d) == lhi(bt(B), b0(B), lix(bp(B) + a), d) and dn(bvar(B, a), d) == ln(nq(bt(B),b0(B)), lix(bp(B) + a), d) for d in range(3)) for a in range(bdim(B)))) for B in range(nLb()))  # lf
def QL(B: Nat, a: Nat, b: Nat) -> Real:
    return QB(B, a, b) - vol(b0(B)) * WP(b0(B)) * (ind(a, b) if a < nd(b0(B)) and b < nd(b0(B)) else 0)
assert all(B < nR() or psd(nloc(nq(bt(B),b0(B))), lambda i, j: vol(b0(B)) * HL(bt(B), b0(B), i, j) - (QL(B, lpos(B, i), lpos(B, j)) if lpos(B, i) < bdim(B) and lpos(B, j) < bdim(B) else 0)) for B in range(nLb()))  # lfpsd

## Union n is block nLb + n.  Its slot 0 is itself, and its other slots are its parts.
def nv(n: Nat) -> Nat: ...
def ns(n: Nat) -> Nat: ...
def blk(n: Nat, s: Nat) -> Nat: ...
def uid(n: Nat, i: Nat) -> Nat: ...
def lp(n: Nat, s: Nat) -> Nat: ...
def loc(p: Nat) -> Nat: ...
def ni(n: Nat, i: Nat) -> Nat: ...
def inc(n: Nat, i: Nat, t: Nat) -> Nat: ...
def nsm() -> Nat: ...
def nvm() -> Nat: ...
@table(nB()-nLb(),nsm(),nvm())
def npos(n: Nat, s: Nat, i: Nat) -> Nat:
    return bdim(blk(n, s)) - sum(bdim(blk(n, s)) - a if loc(lp(n, s) + a) == i else 0 for a in range(bdim(blk(n,s)))) if s < ns(n) else 0
assert all(0 < ns(n) and blk(n, 0) == nLb() + n and all(blk(n, s + 1) < nLb() + n and (b1(blk(n, s + 1)) == 0 or bt(blk(n, s + 1)) == bt(nLb() + n)) for s in range(ns(n)-1)) and all(sum(1 if b0(blk(n, s + 1)) <= c and c < b1(blk(n, s + 1)) else 0 for s in range(ns(n)-1)) == (1 if b0(nLb() + n) <= c and c < b1(nLb() + n) else 0) for c in range(nlf())) for n in range(nB()-nLb()))  # nd1
assert all(all(bdim(blk(n, s)) <= npos(n, s, i) or loc(lp(n, s) + npos(n, s, i)) == i for i in range(nv(n))) and all(loc(lp(n, s) + a) < nv(n) and npos(n, s, loc(lp(n, s) + a)) == a and uid(n, loc(lp(n, s) + a)) == bvar(blk(n, s), a) for a in range(bdim(blk(n,s)))) and all(sum(1 if inc(n, i, t) == s else 0 for t in range(ni(n,i))) == (1 if npos(n, s, i) < bdim(blk(n, s)) else 0) for i in range(nv(n))) for n in range(nB()-nLb()) for s in range(ns(n)))  # nd2
assert all(inc(n, i, t) < ns(n) for n in range(nB()-nLb()) for i in range(nv(n)) for t in range(ni(n,i)))  # nd3
def NE(n: Nat, s: Nat, i: Nat, j: Nat) -> Real:
    return (-1 if s == 0 else 1) * QB(blk(n, s), npos(n, s, i), npos(n, s, j)) if npos(n, s, i) < bdim(blk(n, s)) and npos(n, s, j) < bdim(blk(n, s)) else 0
assert all(psd(nv(7 * t + g), lambda i, j: sum(NE(7 * t + g, inc(7 * t + g, i, x), i, j) for x in range(ni(7*t+g,i)))) for t in range(nty()) for g in range(7))  # ndpsd
assert dbase(6) == 0  # base
def topB(t: Nat) -> Nat:
    return nLb() + 7 * t + 6
assert nB() == nLb() + 7 * nty() and all(b1(B) == 0 for B in range(nR())) and dl(6) + dlen(6) == NC and dl(13) + dlen(13) == dbase(13) + nF() and dl(20) + dlen(20) == dbase(20) + nF() and nM() <= nK()  # sizes
assert all(bt(topB(t)) == t and b0(topB(t)) == 0 and b1(topB(t)) == nlf() and bdim(topB(t)) == nK() + 2 * nM() and all(bvar(topB(t), a) == (dv(6, a) if a < nK() else dv(13, a - nK()) if a < nK() + nM() else dv(20, a - nK() - nM())) for a in range(nK()+2*nM())) for t in range(nty()))  # top
assert all(dlo(dbase(13) + f, 0) == -100200 and dhi(dbase(13) + f, 0) == -100200 and dlo(dbase(20) + f, 0) == 100200 and dhi(dbase(20) + f, 0) == 100200 and dlo(dbase(20) + f, 1) == dlo(dbase(13) + f, 1) and dhi(dbase(20) + f, 1) == dhi(dbase(13) + f, 1) and dlo(dbase(20) + f, 2) == -dhi(dbase(13) + f, 2) and dhi(dbase(20) + f, 2) == -dlo(dbase(13) + f, 2) and all(dn(dbase(20) + f, d) == dn(dbase(13) + f, d) for d in range(3)) and all(dw(dbase(20) + f, k) == sg(dn(dbase(13) + f, 2)) * dw(dbase(13) + f, k) for k in range(nM())) for f in range(nF()))  # face

## Mirror symmetry
def pK(k: Nat) -> Nat: ...
def pM(k: Nat) -> Nat: ...
def fmi(f: Nat) -> Nat: ...
assert all(mir(c) < nlf() and mir(mir(c)) == c and nd(mir(c)) == nd(c) and WP(mir(c)) == WP(c) and blo(mir(c), 0) == -bhi(c, 0) and bhi(mir(c), 0) == -blo(c, 0) and li(mir(c), 1) == li(c, 1) and li(mir(c), 2) == li(c, 2) and all(all(dn(off(mir(c)) + n, d) == dn(off(c) + n, d) for d in range(3)) and all(dw(off(mir(c)) + n, k) * sg(dn(off(c) + n, 0)) == sg(pK(k)) * dw(off(c) + n, k) for k in range(nK())) for n in range(nd(c))) for c in range(nlf()))  # mir
assert all(fmi(f) < nF() and fmi(fmi(f)) == f and dlo(dbase(13) + fmi(f), 1) == dlo(dbase(20) + f, 1) and dhi(dbase(13) + fmi(f), 1) == dhi(dbase(20) + f, 1) and dlo(dbase(13) + fmi(f), 2) == dlo(dbase(20) + f, 2) and dhi(dbase(13) + fmi(f), 2) == dhi(dbase(20) + f, 2) and all(dn(dbase(13) + fmi(f), d) == dn(dbase(20) + f, d) for d in range(3)) and all(dw(dbase(13) + fmi(f), k) == sg(pM(k)) * dw(dbase(20) + f, k) for k in range(nM())) for f in range(nF()))  # fmi

## Orbitals.  Each spans five slabs.  Raw orbital i < 4 is a hole; 4 + p is a virtual; the rest serve the core's pair term.
def nV() -> Nat: ...
def nT() -> Nat: ...
def hol0(p: Nat) -> Nat: ...
def raw(p: Nat, n: Nat) -> Real: ...
KW = 5 * nK()
NP = 4 + nV()
NO = NP + nT()
def hol(p: Nat) -> Nat:
    return p if p < 4 else hol0(p - 4) % 4
@table(NC,nK())
def bb(f: Nat, k: Nat) -> Real:
    return dw(f, k) / sv(fc(f))
@table(nK(),NC)
def bT(k: Nat, f: Nat) -> Real:
    return bb(f, k)
@table(nK(),nK())
def Gb(k: Nat, l: Nat) -> Real:
    return sum(bT(k, f) * bT(l, f) for f in range(NC))
def rS(p: Nat, q: Nat) -> Real:
    return sum(raw(p, e * nK() + k) * Gb(k, l) * raw(q, e * nK() + l) for e in range(5) for k in range(nK()) for l in range(nK()))
@table(NO)
def rH(p: Nat) -> Real:
    return rS(p, hol(p))
assert all(0 < rH(i) for i in range(4))  # rH
@table(NO,KW)
def oc(p: Nat, n: Nat) -> Real:
    return 1 / sqrt(rH(p)) * raw(p, n) if p < 4 else raw(p, n) - rH(p) / rH(hol(p)) * raw(hol(p), n)
@table(5,NC,NO)
def ofe(e: Nat, f: Nat, p: Nat) -> Real:
    return sum(oc(p, e * nK() + k) * bb(f, k) for k in range(nK()))
@table(NO,5,nK())
def oG(p: Nat, e: Nat, l: Nat) -> Real:
    return sum(oc(p, e * nK() + k) * Gb(k, l) for k in range(nK()))
@table(7,NO,NO)
def SS(d: Nat, p: Nat, q: Nat) -> Real:
    return sum(sum(oG(p, e, l) * oc(q, g * nK() + l) for l in range(nK())) if e + 3 == d + g else 0 for e in range(5) for g in range(5))

## The particle-hole generators, and the bound on their squares
def npr(i: Nat, d: Nat) -> Nat: ...
def po(i: Nat, d: Nat) -> Nat: ...
def pal(x: Nat) -> Nat: ...
def phi(x: Nat) -> Nat: ...
def pd(x: Nat) -> Nat: ...
def npi() -> Nat: ...
def ag(a: Nat, o: Nat, d: Nat) -> Nat: ...
def gr(x: Nat, m: Nat) -> Real: ...
def Wr(d: Nat, m: Nat, n: Nat) -> Real: ...
def rr(m: Nat) -> Real: ...
def nu(x: Nat) -> Real: ...
def nup(p: Nat) -> Real: ...
def cut() -> Real: ...
assert all(pal(po(i, d) + r) < nal() and phi(po(i, d) + r) == i and pd(po(i, d) + r) == d and 0 < nu(2 * (po(i, d) + r)) and 0 < nu(2 * (po(i, d) + r) + 1) for i in range(4) for d in range(3) for r in range(npr(i,d)))  # pr
def gg(x: Nat, m: Nat) -> Real:
    return gr(x, m) if hol(4 + m) == phi(x) else 0
@table(3,nV(),nal())
def gd(d: Nat, m: Nat, a: Nat) -> Real:
    return sum(gg(po(i, d) + r, m) if pal(po(i, d) + r) == a else 0 for i in range(4) for r in range(npr(i,d)))
@table(3,3,nV(),nV())
def MM(d: Nat, e: Nat, m: Nat, n: Nat) -> Real:
    return sum(gd(d, m, a) * gd(e, n, a) for a in range(nal()))
@table(7,nV(),nV())
def Ws(d: Nat, m: Nat, n: Nat) -> Real:
    return Wr(d, m, n) + Wr(6 - d, n, m)
@table(7,7,nV(),nV())
def WW(d: Nat, e: Nat, m: Nat, n: Nat) -> Real:
    return sum(Ws(d, k, m) * Ws(e, k, n) for k in range(nV()))
def BM(j: Nat, m: Nat, k: Nat, n: Nat) -> Real:
    return ind(j, k) * ind(m, n) * rr(m) ** 2 - 2 * sum(act(j + 1 + d) * MM(d, e, m, n) if j + 1 + d == k + 1 + e else 0 for d in range(3) for e in range(3)) - sum(WW(j + 3 - l, k + 3 - l, m, n) if (l <= j + 3 and j <= l + 3) and (l <= k + 3 and k <= l + 3) else 0 for l in range(30))
assert psd(30 * nV(), lambda i, j: BM(i // nV(), i % nV(), j // nV(), j % nV()))  # bos
@table(7,nV(),nV())
def ZZ(d: Nat, m: Nat, n: Nat) -> Real:
    return ind(d, 3) * ind(m, n) * (1 + rr(m) ** 2 - rr(m)) - Ws(d, m, n)
@table(7,nV(),nV())
def Xe(d: Nat, m: Nat, n: Nat) -> Real:
    return ZZ(d, m, n) * SS(d, hol(4 + m), hol(4 + n)) / 2 - ind(d, 3) * ind(m, n) * (1 + rr(m) ** 2)
@table(7,4,4)
def Xf(d: Nat, i: Nat, j: Nat) -> Real:
    return sum(ind(i, hol(4 + m)) * ind(j, hol(4 + n)) * (ZZ(d, m, n) * SS(d, 4 + m, 4 + n) / 2) for m in range(nV()) for n in range(nV()))
@table(7,NP,NP)
def X1(d: Nat, p: Nat, q: Nat) -> Real:
    return (-Xf(d, p, q) if q < 4 else 0) if p < 4 else (0 if q < 4 else Xe(d, p - 4, q - 4))

## The commutators with f: terms <x,u><f y,u>, split into mesh moments and a remainder
assert all(ag(a, d + 4 - e, k) < ng(k) and gex(k, ag(a, d + 4 - e, k)) == ae(a) and gce(k, ag(a, d + 4 - e, k)) == rel(1 + d, e, k, ap(a, k)) for a in range(nal()) for d in range(3) for e in range(5) for k in range(3))  # ag
def cq(x: Nat, w: Nat, p: Nat) -> Real:
    return (0 if p < 4 else gg(x, p - 4)) if w == 0 else ind(p, phi(x))
@table(2*npi(),NP)
def cx(x: Nat, p: Nat) -> Real:
    return cq(x // 2, x % 2, p)
def gi(x: Nat, e: Nat, k: Nat) -> Nat:
    return ag(pal(x // 2), pd(x // 2) + 4 - e, k)
def fs(x: Nat, e: Nat, c: Nat) -> Real:
    return prod(gs(k, gi(x, e, k), li(c, k)) for k in range(3))
@table(2*npi(),5,nlf())
def onn(x: Nat, e: Nat, c: Nat) -> Nat:
    return 0 if fs(x, e, c) < cut() else 1
def yq(x: Nat, e: Nat, f: Nat) -> Real:
    return sum(gr(x, m) * ofe(e, f, 4 + m) if hol(4 + m) == phi(x) else 0 for m in range(nV()))
@table(npi(),5,NC)
def yt(x: Nat, e: Nat, f: Nat) -> Real:
    return 0 if onn(2 * x + 1, e, fc(f)) == 0 else yq(x, e, f)
def yy(x: Nat, e: Nat, f: Nat) -> Real:
    return ofe(e, f, phi(x // 2)) if x % 2 == 0 else yt(x // 2, e, f)
def app(x: Nat, e: Nat, c: Nat, w: Nat, f: Nat) -> Real:
    i = gi(x, e, 0)
    j = gi(x, e, 1)
    k = gi(x, e, 2)
    return sum(yy(x, e, off(c) + n) * (GM(0, i, li(c, 0), w, dn(f, 0), dn(off(c) + n, 0)) * GM(1, j, li(c, 1), w, dn(f, 1), dn(off(c) + n, 1)) * GM(2, k, li(c, 2), w, dn(f, 2), dn(off(c) + n, 2))) for n in range(nd(c)))
@table(5,NC,2*npi())
def mom(e: Nat, f: Nat, x: Nat) -> Real:
    return 0 if onn(x, e, fc(f)) == 0 else app(x, e, fc(f), 0, f)
@table(5,nlf(),NP)
def onm(e: Nat, c: Nat, p: Nat) -> Real:
    return sum(ofe(e, off(c) + n, p) ** 2 for n in range(nd(c)))
@table(2*npi(),NP)
def cy(x: Nat, p: Nat) -> Real:
    return cq(x // 2, 1 - x % 2, p)
@table(2*npi())
def cy1(x: Nat) -> Real:
    return sum(abs(cy(x, p)) for p in range(NP))
@table(2*npi(),5,nlf())
def tl(x: Nat, e: Nat, c: Nat) -> Real:
    return sqrt(fs(x, e, c) ** 2 * (cy1(x) * sum(abs(cy(x, p)) * onm(e, c, p) for p in range(NP))) * 10000 if onn(x, e, c) == 0 else sum(yy(x, e, off(c) + n) * app(x, e, c, 1, off(c) + n) - mom(e, off(c) + n, x) ** 2 for n in range(nd(c))) / WP(c))
@table(2*npi())
def cf(x: Nat) -> Real:
    return -sg(x) * sw0(pal(x // 2))
@table(nlf())
def rho(c: Nat) -> Real:
    return 0.000000001 + sum(abs(cf(2 * po(i, d) + r)) * tl(2 * po(i, d) + r, e, c) * nu(2 * po(i, d) + r) / 2 for d in range(3) for i in range(4) for r in range(npr(i,d)*2) for e in range(5))
@table(2*npi())
def tx(x: Nat) -> Real:
    return sum(abs(cf(x)) * tl(x, e, c) * rho(c) / (2 * nu(x)) for e in range(5) for c in range(nlf()))
@table(NP,2*npi())
def cxf(p: Nat, x: Nat) -> Real:
    return cx(x, p) * cf(x)
@table(5,NC,3,NP)
def At(e: Nat, f: Nat, d: Nat, p: Nat) -> Real:
    x = 2 * po(hol(p), d)
    return sum(cxf(p, x + r) * mom(e, f, x + r) for r in range(npr(hol(p),d)*2))
def pat(j: Nat) -> Nat:
    return 0 if j == 0 else 2 if j == 29 else 1
def ac(w: Nat, d: Nat) -> Real:
    return real(0) if w == d and d != 1 else 1
@table(3,NP,5,NC)
def AA(w: Nat, p: Nat, e: Nat, f: Nat) -> Real:
    return sum(ac(w, d) * At(e, f, d, p) for d in range(3))
@table(3,NP,KW)
def Ab(d: Nat, p: Nat, n: Nat) -> Real:
    e = n // nK()
    k = n % nK()
    return sum(AA(d, p, e, f) * bT(k, f) for f in range(NC))
@table(3,NP)
def An(d: Nat, p: Nat) -> Real:
    return sum(AA(d, p, e, f) * AA(d, p, e, f) for e in range(5) for f in range(NC)) - 2 * sum(Ab(d, p, n) * Ab(d, p, n) for n in range(KW)) + sum(Ab(d, p, e * nK() + k) * Gb(k, l) * Ab(d, p, e * nK() + l) for e in range(5) for k in range(nK()) for l in range(nK()))
@table(3,NP)
def tA(d: Nat, p: Nat) -> Real:
    return sqrt(An(d, p) / 2) / nup(p) + 0.000000001
assert all(0 < WP(c) and 0 < rho(c) for c in range(nlf())) and all(0 < tA(d, p) for d in range(3) for p in range(NP))  # pos
@table(3,NP,NP)
def X2(w: Nat, p: Nat, q: Nat) -> Real:
    return sum(ac(w, d) * sum(tx(2 * po(i, d) + r) * (cx(2 * po(i, d) + r, p) * cx(2 * po(i, d) + r, q)) for i in range(4) for r in range(npr(i,d)*2)) for d in range(3)) + tA(w, p) * ind(p, q)
EA = sum(An(pat(j), p) / (2 * tA(pat(j), p)) for j in range(30) for p in range(NP))

## The pair term of the core
def xe(i: Nat) -> Real: ...
def xc(i: Nat) -> Real: ...
def sig(a: Nat) -> Real: ...
def pc(a: Nat, t: Nat) -> Real: ...
def k1() -> Real: ...
def k2() -> Real: ...
assert all(0 < xe(i) for i in range(4)) and all(0 <= sig(a) for a in range(npa())) and 0 < k1() and 0 < k2()  # core
def gp(a: Real, c: Real, b: Real, x: Real) -> Real:
    return g1(a * b / (a + b), c, x)
def gmid(a: Real, c: Real, b: Real, x: Real) -> Real:
    return (a * c + b * x) / (a + b)
@table(npa(),4)
def ue(a: Nat, i: Nat) -> Real:
    return ae(a) + xe(i)
@table(npa(),4,3)
def ux(a: Nat, i: Nat, d: Nat) -> Real:
    return gmid(ae(a), ap(a, d), xe(i), atp(0, d))
@table(npa(),4)
def uc(a: Nat, i: Nat) -> Real:
    return xc(i) * prod(gp(ae(a), un(d) * ap(a, d), xe(i), un(d) * atp(0, d)) for d in range(3))
def ov(a: Real, c: Real, b: Real, x: Real) -> Real:
    return gp(a, c, b, x) * sqrt(pi / (a + b))
def um(a: Nat) -> Real:
    return sum(uc(a, i) * xc(j) * prod(ov(ue(a, i), un(d) * ux(a, i, d), xe(j), un(d) * atp(0, d)) for d in range(3)) for i in range(4) for j in range(4))
def uu(a: Nat, b: Nat) -> Real:
    return sum(uc(a, i) * uc(b, j) * prod(ov(ue(a, i), un(d) * ux(a, i, d), ue(b, j), un(d) * ux(b, j, d)) for d in range(3)) for i in range(4) for j in range(4))
def ura(a: Nat, i: Nat, d: Nat, v: Nat) -> Real:
    return ue(a, i) * iw(d, v) ** 2
def urc(a: Nat, i: Nat, e: Nat, d: Nat, v: Nat) -> Real:
    return (un(d) * rel(2, e, d, ux(a, i, d)) - io(d, v)) / iw(d, v)
@table(npa(),4,5,3,niv())
def uz(a: Nat, i: Nat, e: Nat, d: Nat, v: Nat) -> Real:
    return gm0(ura(a, i, d, v), urc(a, i, e, d, v))
@table(npa(),4,5,3,niv(),5)
def uj(a: Nat, i: Nat, e: Nat, d: Nat, v: Nat, j: Nat) -> Real:
    b = ura(a, i, d, v)
    c = urc(a, i, e, d, v)
    return gmr(j, b, c, uz(a, i, e, d, v), g1(b, c, 0), g1(b, c, 1))
@table(npa(),5,NC)
def uf(a: Nat, e: Nat, f: Nat) -> Real:
    return sum(uc(a, i) * (sv(fc(f)) * prod(sum(lc(dn(f, d), j) * uj(a, i, e, d, li(fc(f), d), j) for j in range(dn(f,d)+1)) for d in range(3))) for i in range(4))
def tp(t: Nat) -> Nat:
    return 0 if t == 0 else NP + (t - 1)
@table(1+nT(),5,NC)
def tf(t: Nat, e: Nat, f: Nat) -> Real:
    return ofe(e, f, tp(t))
@table(npa(),1+nT())
def uo(a: Nat, t: Nat) -> Real:
    return sum(tf(t, e, f) * uf(a, e, f) for e in range(5) for f in range(NC))
NG = npa() + 1 + nT()
@table(NG,NG)
def GF(a: Nat, b: Nat) -> Real:
    return (uu(a, b) if b < npa() else uo(a, b - npa())) if a < npa() else (uo(b, a - npa()) if b < npa() else SS(3, tp(a - npa()), tp(b - npa())))
@table(npa(),NG)
def qc(a: Nat, n: Nat) -> Real:
    return sum(pc(a, t) * ind(n, npa() + 1 + t) for t in range(nT()))
@table(npa())
def pp(a: Nat) -> Real:
    return sum((ind(n, a) - qc(a, n)) * GF(n, npa()) for n in range(NG))
@table(npa(),NG)
def dc(a: Nat, n: Nat) -> Real:
    return ind(n, a) - qc(a, n) - pp(a) * ind(n, npa())
@table(NG)
def Sc(n: Nat) -> Real:
    return sum(wp(a) * sig(a) * pp(a) * dc(a, n) for a in range(npa()))
@table(nT(),NG)
def Yc(t: Nat, n: Nat) -> Real:
    return sum(wp(a) * sig(a) * pc(a, t) * (2 * ind(n, a) - qc(a, n)) for a in range(npa()))
gam = sum(wp(a) * (2 * sig(a) * pp(a) ** 2 - sig(a) ** 2 * um(a) ** 2) for a in range(npa()))
assert 0 <= show(gam)  # gam
td = sum(wp(a) * sig(a) * sum(dc(a, m) * GF(m, n) * dc(a, n) for m in range(NG) for n in range(NG)) for a in range(npa()))
Sn = sum(Sc(m) * GF(m, n) * Sc(n) for m in range(NG) for n in range(NG))
Yn = sum(Yc(t, m) * GF(m, n) * Yc(t, n) for t in range(nT()) for m in range(NG) for n in range(NG))
lam = gam + td * k1() / 2 + k2() * Sn
EP = gam - 2 * lam - td / k1() - 2 / k2() - Yn / 2

## The whole chain
def nX() -> Nat: ...
def chi(n: Nat, i: Nat) -> Real: ...
@table(KW,NO)
def oT(n: Nat, p: Nat) -> Real:
    return oc(p, n)
@table(7,KW,NP)
def T1(d: Nat, n: Nat, p: Nat) -> Real:
    return sum(X1(d, p, q) * oT(n, q) for q in range(NP))
@table(3,KW,NP)
def T2(d: Nat, n: Nat, p: Nat) -> Real:
    return Ab(d, p, n) - sum(X2(d, p, q) * oT(n, q) for q in range(NP))
@table(7,KW,KW)
def H1(d: Nat, m: Nat, n: Nat) -> Real:
    return sum(oT(m, p) * T1(d, n, p) for p in range(NP))
@table(3,KW,KW)
def H2(d: Nat, m: Nat, n: Nat) -> Real:
    return sum(oT(m, p) * T2(d, n, p) for p in range(NP))
@table(KW,KW)
def H3(m: Nat, n: Nat) -> Real:
    return lam * (oc(0, m) * oc(0, n)) - sum(oc(NP + t, m) * oc(NP + t, n) for t in range(nT()))
def HB(j: Nat, k: Nat, m: Nat, n: Nat) -> Real:
    return (H1(k + 3 - j, m, n) if j <= k + 3 and k <= j + 3 else 0) + (H3(m, n) + H2(pat(j), m, n) if j == k else 0)
def HW(a: Nat, b: Nat) -> Real:
    return sum(sum(HB(j, k, a - j * nK(), b - k * nK()) if k * nK() <= b and b < k * nK() + KW else 0 for k in range(30)) if j * nK() <= a and a < j * nK() + KW else 0 for j in range(30))
def HX(a: Nat, b: Nat) -> Real:
    return HW(a, b) + (0 if a < b else tri(a, b) * sum(chi(a, i) * chi(b, i) for i in range(nX())))
def gpos(s: Nat, i: Nat) -> Nat:
    return (nK() + (i - s * nM()) if s * nM() <= i and i < s * nM() + 2 * nM() else nK() + 2 * nM()) if i < 35 * nM() else (i - 35 * nM() - s * nK() if 35 * nM() + s * nK() <= i and i < 35 * nM() + s * nK() + nK() else nK() + 2 * nM())
def mp(a: Nat) -> Nat:
    return a if a < nK() else a + nM() if a < nK() + nM() else a - nM()
def ms(a: Nat) -> Real:
    return sg(pK(a)) if a < nK() else sg(pM(a - nK())) if a < nK() + nM() else sg(pM(a - nK() - nM()))
def QS(s: Nat, a: Nat, b: Nat) -> Real:
    return QB(topB(ty(s)), a, b) if fx(s) == 0 else ms(mp(a)) * QB(topB(ty(s)), mp(a), mp(b)) * ms(mp(b))
def HG(i: Nat, j: Nat) -> Real:
    return sum(QS(s, gpos(s, i), gpos(s, j)) if gpos(s, i) < nK() + 2 * nM() and gpos(s, j) < nK() + 2 * nM() else 0 for s in range(34)) + (HX(i - 35 * nM(), j - 35 * nM()) if 35 * nM() <= i and 35 * nM() <= j else 0)
assert psd(35 * nM() + 34 * nK(), lambda i, j: HG(i, j))  # glob
EX = sum(2 * sum(chi(s * nK() + k, i) * Gb(k, l) * chi(s * nK() + l, i) for s in range(34) for k in range(nK()) for l in range(nK())) for i in range(nX()))
total = Enn - Elr - 242 * Edl - Ect - show(EA) + 30 * show(EP) - 242 * kap() - EX
assert -1246.9401 <= show(total)  # total
```

The certificate's arrays, by value or by size: ka: 48; kw: 48; cs = [1.35, 1.25, 1.25, 1.0]; rR = [0.0016, 0.043, 0.15, 0.01]; rdl = [1.204938034481573e-05, 1.939872994555072e-06, 1.915918354459353e-06, 0.0]; reps = [0.25, 0.25, 0.05, 1.0]; rCb = [3036.0000000000005, 19.6046511627907, 0.0, 0.0]; se: 4 × 30; sc: 3 × 26; kap = 0.260359015424495; nlr = 42; nsh = [26, 15, 11, 0]; nal = 988; npa = 570; al: 988; ai: 988 × 3; lnx = [2, 3, 5, 8, 15, 24]; lo0: 6 × 3; lh: 6 × 3; wm: 6; sw0: 988; swe: 34 × 988; ct: 34 × 988; wp: 570; nlf = 392; niv = 36; li: 392 × 3; off: 393; nd: 392; mir: 392; nq: 6 × 392; fc: 3525; dn: 10806 × 3; nde = 10806; ivl: 3 × 36; ivh: 3 × 36; dlo: 10806 × 3; dhi: 10806 × 3; half = [100200.0, 610940.0, 912000.0]; WP: 392; tmi: 2126; nxy = 127; xy: 392; xyi: 127 × 2; nty = 6; rep = [0, 1, 2, 3, 4, 16]; ty = [0, 1, 2, 3, 4, 5, 5, 5, 5, 5, 5, 5, 5, 5, 5, 5, 5, 5, 5, 5, 5, 5, 5, 5, 5, 5, 5, 5, 5, 4, 3, 2, 1, 0]; fx = [0, 0, 0, 0, 0, 0, 0, 0, 0, 0, 0, 0, 0, 0, 0, 0, 0, 0, 0, 0, 0, 0, 0, 0, 0, 0, 0, 0, 0, 1, 1, 1, 1, 1]; nz = 192; wo: 3038; wi: 3038; gX: 3038; gY: 696; gZ: 192; mis: 6; zo: 193; yo: 697; zn: 192; yn: 696; ag: 988 × 7 × 3; ng = [400, 134, 221]; ngm = 400; gex: 3 × 400; gce: 3 × 400; qx: 32; qw: 20 × 32; dbase = [0, 0, 0, 0, 0, 0, 0, 3525, 3525, 3525, 3525, 3525, 3525, 3525, 3865, 3865, 3865, 3865, 3865, 3865, 3865]; nK = 144; nM = 34; nF = 340; nR = 667; nLb = 3019; nB = 3061; bdim: 3061; bp: 3062; bvs: 92704; qp: 3062; dl: 21; dlen = [417, 520, 411, 411, 436, 894, 436, 0, 0, 0, 0, 107, 126, 107, 0, 0, 0, 0, 107, 126, 107]; dr = [144, 144, 144, 144, 144, 144, 144, 34, 34, 34, 34, 34, 34, 34, 34, 34, 34, 34, 34, 34, 34]; ….

The calls to `show` printed:

```text
[0.5768613315942972259196140 +/- 2.68e-26]
[-15.21286079603059003660215 +/- 7.31e-25]
[0.4884385995516068376650650 +/- 4.74e-26]
[-1246.940054022204241116597 +/- 4.54e-22]
```

## Proof

Comments that start with `-->` or `/->` are Lean's own output: what is new in the first goal and its hypotheses before the next tactic, apart from very long entries. In them, … is a subterm that hasn't changed since that goal or hypothesis was last shown.

```lean
-- Left out here: 41 repetitive declarations (F_k, F_sp, F_rad, …, F_ndpsd).
theorem F_base [hF : Fact Facts] : ((Numerics.«dbase» (6 : ℕ)) = (0 : ℕ)) := hF.out.2.2.2.2.2.2.2.2.2.2.2.2.2.2.2.2.2.2.2.2.2.2.2.2.2.2.2.2.2.2.2.2.2.2.2.2.2.2.2.2.2.1

-- Left out here: 11 repetitive declarations (F_sizes, F_top, F_face, …, F_core).
theorem F_gam [hF : Fact Facts] : ((0 : ℝ) ≤ (Numerics.«gam»)) := hF.out.2.2.2.2.2.2.2.2.2.2.2.2.2.2.2.2.2.2.2.2.2.2.2.2.2.2.2.2.2.2.2.2.2.2.2.2.2.2.2.2.2.2.2.2.2.2.2.2.2.2.2.2.2.1
theorem F_glob [hF : Fact Facts] : (Numerics.psd (((35 : ℕ) * (Numerics.«nM»)) + ((34 : ℕ) * (Numerics.«nK»))) fun «i» «j» : ℕ => (Numerics.«HG» «i» «j»)) := …  -- left out, as it's much like another proof
theorem F_total [hF : Fact Facts] : ((-(1246.9401 : ℝ)) ≤ (Numerics.«total»)) := hF.out.2.2.2.2.2.2.2.2.2.2.2.2.2.2.2.2.2.2.2.2.2.2.2.2.2.2.2.2.2.2.2.2.2.2.2.2.2.2.2.2.2.2.2.2.2.2.2.2.2.2.2.2.2.2.2.1
set_option autoImplicit false
set_option maxHeartbeats 800000
set_option maxRecDepth 4000
open MeasureTheory Finset Numerics
noncomputable section
namespace Sol

section
/-! ## Integrals on the unit interval and cube; Legendre polynomials -/
abbrev R3 := Fin 3 → ℝ
open Function (update)

lemma swap_mp {ι E : Type*} [Fintype ι] [DecidableEq ι] [MeasurableSpace E] (μ : Measure E) [SigmaFinite μ] (i : ι) :
    MeasurePreserving (fun p : (ι → E) × E => (update p.1 i p.2, p.1 i)) ((Measure.pi fun _ => μ).prod μ) ((Measure.pi fun _ => μ).prod μ) := by
  let e := MeasurableEquiv.piOptionEquivProd (fun _ : Option ι => E)
  have h1 : MeasurePreserving e.symm ((Measure.pi fun _ => μ).prod μ) (Measure.pi fun _ => μ) :=
    ⟨e.symm.measurable, Measure.pi_map_piOptionEquivProd (fun _ => μ)⟩
  --> h1 : MeasurePreserving (⇑e.symm) ((Measure.pi fun x => μ).prod μ) (Measure.pi fun x => μ)
  have h2 := (measurePreserving_piCongrLeft (fun _ : Option ι => μ) (Equiv.swap none (some i))).symm
  --> h2 : MeasurePreserving (⇑(MeasurableEquiv.piCongrLeft (fun x => E) (Equiv.swap none (some i))).symm) (Measure.pi fun x => μ) (Measure.pi fun i' => μ)
  convert (h1.symm.comp h2).comp h1 using 1
  --> ⊢ … = (⇑e.symm.symm ∘ ⇑(MeasurableEquiv.piCongrLeft (fun x => E) (Equiv.swap none (some i))).symm) ∘ ⇑e.symm
  funext p
  --> p : (ι → E) × E  ⊢ (update p.1 i p.2, p.1 i) = (… ∘ ⇑e.symm) p
  obtain ⟨x, rfl⟩ := e.surjective p
  --> x : Option ι → E  ⊢ (update (e x).1 i (e x).2, (e x).1 i) = … (e x)
  simp only [Function.comp, MeasurableEquiv.symm_apply_apply]
  --> ⊢ … = e.symm.symm (… x)
  show (update (fun j => x (some j)) i (x none), x (some i)) = (fun j => x (Equiv.swap none (some i) (some j)), x (Equiv.swap none (some i) none))
  ext j
  --> j : ι  ⊢ ….1 j = ….1 j
  · by_cases h : j = i <;> simp [h, Equiv.swap_apply_def]
  --> ⊢ (update (fun j => x (some j)) i (x none), x (some i)).2 = (fun j => x ((Equiv.swap none (some i)) (some j)), x ((Equiv.swap none (some i)) none)).2
  · simp

def μ1 : Measure ℝ := volume.restrict (Set.Ioo 0 1)
instance : IsProbabilityMeasure μ1 := ⟨by simp [μ1]⟩
def I1 (f : ℝ → ℝ) : ℝ := ∫ t in (0:ℝ)..1, f t
def I3 (f : R3 → ℝ) : ℝ := ∫ t, f t ∂(Measure.pi fun _ => μ1)
def obox (a b : R3) : Set R3 := Set.univ.pi fun d => Set.Ioo (a d) (b d)
lemma mem_obox {a b x : R3} : x ∈ obox a b ↔ ∀ d, a d < x d ∧ x d < b d := by simp [obox]
lemma obox_meas (a b : R3) : MeasurableSet (obox a b) := .univ_pi fun _ => measurableSet_Ioo
lemma mu3 : (Measure.pi fun _ => μ1) = volume.restrict (obox 0 1) := (Measure.restrict_pi_pi _ _).symm
lemma I1_eq (f) : ∫ t, f t ∂μ1 = I1 f := by
  rw [I1, intervalIntegral.integral_of_le zero_le_one, integral_Ioc_eq_integral_Ioo, μ1]
lemma int_obox {f : R3 → ℝ} (h : Continuous f) (a b : R3) : IntegrableOn f (obox a b) :=
  (h.integrableOn_Icc (a := a) (b := b)).mono_set fun x hx => ⟨fun d => (mem_obox.1 hx d).1.le, fun d => (mem_obox.1 hx d).2.le⟩
lemma int3 {f : R3 → ℝ} (h : Continuous f) : Integrable f (Measure.pi fun _ => μ1) := by
  rw [mu3]; /-> ⊢ Integrable f (volume.restrict (obox 0 1)) -/ exact int_obox h _ _
lemma I3_add {f g : R3 → ℝ} (hf : Continuous f) (hg : Continuous g) : I3 (fun t => f t + g t) = I3 f + I3 g := integral_add (int3 hf) (int3 hg)
lemma I3_sub {f g : R3 → ℝ} (hf : Continuous f) (hg : Continuous g) : I3 (fun t => f t - g t) = I3 f - I3 g := integral_sub (int3 hf) (int3 hg)
lemma I3_mul (c : ℝ) (f : R3 → ℝ) : I3 (fun t => c * f t) = c * I3 f := integral_const_mul _ _
lemma I3_sum {ι : Type*} (s : Finset ι) {f : ι → R3 → ℝ} (hf : ∀ i, Continuous (f i)) : I3 (fun t => ∑ i ∈ s, f i t) = ∑ i ∈ s, I3 (f i) := integral_finset_sum _ fun i _ => int3 (hf i)
lemma I3_congr {f g : R3 → ℝ} (h : ∀ t, f t = g t) : I3 f = I3 g := congrArg _ (funext h)
lemma I3_nonneg {f : R3 → ℝ} (h : ∀ t : R3, (∀ d, 0 < t d ∧ t d < 1) → 0 ≤ f t) : 0 ≤ I3 f := by
  rw [I3, mu3]; /-> ⊢ 0 ≤ ∫ (t : Fin 3 → ℝ) in obox 0 1, f t ∂volume -/ exact setIntegral_nonneg (obox_meas _ _) fun t ht => h t (mem_obox.1 ht)
lemma I3_mono {f g : R3 → ℝ} (hf : Continuous f) (hg : Continuous g) (h : ∀ t : R3, (∀ d, 0 < t d ∧ t d < 1) → f t ≤ g t) : I3 f ≤ I3 g := by
  rw [← sub_nonneg, ← I3_sub hg hf]; /-> ⊢ 0 ≤ I3 fun t => g t - f t -/ exact I3_nonneg fun t ht => sub_nonneg.2 (h t ht)
lemma I3_prod (f : Fin 3 → ℝ → ℝ) : I3 (fun t => ∏ d, f d (t d)) = ∏ d, I1 (f d) := by
  simp only [I3, integral_fintype_prod_eq_prod, I1_eq]
lemma I3_const (c : ℝ) : I3 (fun _ => c) = c := by simp [I3]
lemma I3_lin {ι : Type*} (s : Finset ι) (c : ι → ℝ) (f : ι → R3 → ℝ) {g : R3 → ℝ} (hf : ∀ i, Continuous (f i)) (h : ∀ t, g t = ∑ i ∈ s, c i * f i t) : I3 g = ∑ i ∈ s, c i * I3 (f i) := by
  rw [I3_congr h, I3_sum _ (by fun_prop)]; /-> ⊢ (∑ i ∈ s, I3 fun t => c i * f i t) = ∑ i ∈ s, c i * I3 (f i) -/ simp only [I3_mul]
lemma I1_add {f g : ℝ → ℝ} (hf : Continuous f) (hg : Continuous g) : I1 (fun t => f t + g t) = I1 f + I1 g := intervalIntegral.integral_add (hf.intervalIntegrable _ _) (hg.intervalIntegrable _ _)
lemma I1_mul (c : ℝ) (f : ℝ → ℝ) : I1 (fun t => c * f t) = c * I1 f := intervalIntegral.integral_const_mul _ _
lemma I1_congr {f g : ℝ → ℝ} (h : ∀ t, f t = g t) : I1 f = I1 g := congrArg _ (funext h)
lemma I1_sum {ι : Type*} (s : Finset ι) {f : ι → ℝ → ℝ} (hf : ∀ i, Continuous (f i)) : I1 (fun t => ∑ i ∈ s, f i t) = ∑ i ∈ s, I1 (f i) := intervalIntegral.integral_finset_sum fun i _ => (hf i).intervalIntegrable _ _
lemma I1_lin {ι : Type*} (s : Finset ι) (c : ι → ℝ) (f : ι → ℝ → ℝ) {g : ℝ → ℝ} (hf : ∀ i, Continuous (f i)) (h : ∀ t, g t = ∑ i ∈ s, c i * f i t) : I1 g = ∑ i ∈ s, c i * I1 (f i) := by
  rw [I1_congr h, I1_sum _ (by fun_prop)]; simp only [I1_mul]
lemma I1_ftc {f g : ℝ → ℝ} (h : ∀ t, HasDerivAt f (g t) t) (hg : Continuous g) : I1 g = f 1 - f 0 :=
  intervalIntegral.integral_eq_sub_of_hasDerivAt (fun t _ => h t) (hg.intervalIntegrable _ _)
lemma I3_axis {f : R3 → ℝ} (hf : Continuous f) (d : Fin 3) : I3 f = I3 fun t => I1 fun s => f (update t d s) := by
  have h := measurePreserving_fst.comp (swap_mp μ1 d)
  --> h : MeasurePreserving (Prod.fst ∘ fun p => (update p.1 d p.2, p.1 d)) ((Measure.pi fun x => μ1).prod μ1) (Measure.pi fun x => μ1)
  have := integral_prod _ (h.integrable_comp_of_integrable (int3 hf))
  --> this : ∫ (z : (Fin 3 → ℝ) × ℝ), (f ∘ Prod.fst ∘ fun p => (update p.1 d p.2, p.1 d)) z ∂(Measure.pi fun x => μ1).prod μ1 = ∫ (x : Fin 3 → ℝ), ∫ (y : ℝ), (f ∘ Prod.fst ∘ fun p => (update p.1 d p.2, p.1 d)) (x, y) ∂μ1 ∂Measure.pi fun x => μ1
  simp only [← I1_eq]
  --> ⊢ I3 f = I3 fun t => ∫ (s : ℝ), f (update t d s) ∂μ1
  refine Eq.trans ?_ this
  --> ⊢ I3 f = ∫ (z : (Fin 3 → ℝ) × ℝ), (f ∘ Prod.fst ∘ fun p => (update p.1 d p.2, p.1 d)) z ∂(Measure.pi fun x => μ1).prod μ1
  conv_lhs => rw [I3, ← h.map_eq]
  --> ⊢ ∫ (t : Fin 3 → ℝ), f t ∂Measure.map (Prod.fst ∘ fun p => (update p.1 d p.2, p.1 d)) ((Measure.pi fun x => μ1).prod μ1) = …
  exact integral_map h.aemeasurable hf.aestronglyMeasurable

macro "sring" : tactic => `(tactic| ((repeat' ((with_reducible_and_instances apply Finset.sum_congr rfl); intro _ _)) <;> ring1))
macro "sexp" : tactic => `(tactic| (simp only [Finset.mul_sum, Finset.sum_mul, Finset.sum_div, ← Finset.sum_add_distrib, ← Finset.sum_sub_distrib, ← Finset.sum_neg_distrib] <;> sring))

lemma sum_ind {n a : ℕ} (h : a < n) (f : ℕ → ℝ) : ∑ i ∈ range n, ind i a * f i = f a := by simp [ind, h]
lemma ind_comm (a b) : ind a b = ind b a := by simp [ind, eq_comm]
lemma sg_eq (n) : sg n = (-1)^n := …  -- left out, as it's much like another proof
lemma sg_or (n) : sg n = 1 ∨ sg n = -1 := by unfold sg; split_ifs <;> simp
lemma sg_sq (n) : sg n * sg n = 1 := by rcases sg_or n with h | h <;> simp [h]

section
open Polynomial
def L0 (n : ℕ) : ℝ[X] := (shiftedLegendre n).map (algebraMap ℤ ℝ)
def LP (n : ℕ) : ℝ[X] := C (sn n) * L0 n
lemma L0_coeff (n k) : (L0 n).coeff k = lc0 n k := by simp [L0, coeff_shiftedLegendre, lc0]
lemma lc0_zero {n k} (h : n < k) : lc0 n k = 0 := by simp [lc0, Nat.choose_eq_zero_of_lt h]
lemma L0_deg (n) : (L0 n).natDegree ≤ n := natDegree_le_iff_coeff_eq_zero.2 fun k h => by rw [L0_coeff, lc0_zero h]
lemma LP_deg (n) : (LP n).natDegree ≤ n := (natDegree_C_mul_le _ _).trans (L0_deg n)
lemma L0_eval (n t) : (L0 n).eval t = ∑ k ∈ range (n+1), lc0 n k * t^k := by
  rw [eval_eq_sum_range' (Nat.lt_succ_of_le (L0_deg n))]; /-> ⊢ ∑ i ∈ range n.succ, (L0 n).coeff i * t ^ i = ∑ k ∈ range (n + 1), lc0 n k * t ^ k -/ simp [L0_coeff]
@[simp] lemma LP_eval (n t) : (LP n).eval t = pv n t := by simp [LP, L0_eval, pv, lc, mul_sum, mul_assoc]
@[fun_prop] lemma pv_cont (n) : Continuous (pv n) := by unfold pv; /-> ⊢ Continuous fun t => ∑ k ∈ range (n + 1), lc n k * t ^ k -/ fun_prop
lemma I1_pow (n : ℕ) : I1 (fun t => t^n) = 1 / (n+1) := by simp [I1]
lemma L0_zero (n) : (L0 n).eval 0 = 1 := by simp [← coeff_zero_eq_eval_zero, L0_coeff, lc0]
def lq (n k : ℕ) : ℚ := (-1)^k * (n.descFactorial k / k.factorial : ℕ) * ((n+k).descFactorial n / n.factorial : ℕ)
lemma sn_small : ∀ n : ℕ, n < 21 → ∑ j ∈ range (n+1), lq n j * ∑ k ∈ range (n+1), lq n k / (j+k+1 : ℕ) = 1 / (2*n+1 : ℕ) := by decide +kernel
lemma sn_def (n) : sn n = 1 / √(∑ j ∈ range (n+1), lc0 n j * ∑ k ∈ range (n+1), lc0 n k / (j+k+1 : ℕ)) := by
  unfold sn; split_ifs with h
  swap
  --> h : ¬n < 21  ⊢ … = 1 / √(∑ j ∈ range (n + 1), lc0 n j * ∑ k ∈ range (n + 1), lc0 n k / ↑(j + k + 1))
  · rfl
  --> h : n < 21
  --> ⊢ √↑(2 * n + 1) = 1 / √(∑ j ∈ range (n + 1), lc0 n j * ∑ k ∈ range (n + 1), lc0 n k / ↑(j + k + 1))
  have e (k) : (lq n k : ℝ) = lc0 n k := by simp [lq, lc0, ← Nat.choose_eq_descFactorial_div_factorial]
  have := congrArg (fun q : ℚ => (q:ℝ)) (sn_small n h)
  --> this : ↑(∑ j ∈ range (n + 1), lq n j * ∑ k ∈ range (n + 1), lq n k / ↑(j + k + 1)) = ↑(1 / ↑(2 * n + 1))
  push_cast [e] at this ⊢; rw [this]; /-> this : ∑ x ∈ range (n + 1), lc0 n x * ∑ x_1 ∈ range (n + 1), lc0 n x_1 / (↑x + ↑x_1 + 1) = 1 / (2 * ↑n + 1)  ⊢ √(2 * ↑n + 1) = 1 / √(1 / (2 * ↑n + 1)) -/ simp
lemma sn_eq (n) : sn n = 1 / √(I1 fun t => (L0 n).eval t * (L0 n).eval t) := by
  rw [sn_def]; congr 2
  --> ⊢ ∑ j ∈ range (n + 1), lc0 n j * ∑ k ∈ range (n + 1), lc0 n k / ↑(j + k + 1) = I1 …
  simp only [L0_eval, sum_mul_sum]
  --> ⊢ … = I1 fun t => ∑ i ∈ range (n + 1), ∑ j ∈ range (n + 1), lc0 n i * t ^ i * (lc0 n j * t ^ j)
  rw [I1_sum _ (by fun_prop)]; refine sum_congr rfl fun j _ => ?_
  --> j : ℕ;  x✝ : j ∈ range (n + 1)
  --> ⊢ … = I1 fun t => ∑ j_1 ∈ range (n + 1), lc0 n j * t ^ j * (lc0 n j_1 * t ^ j_1)
  rw [I1_lin (range (n+1)) (fun k => lc0 n j * lc0 n k) (fun k t => t^(j+k)) (by fun_prop) (fun t => by sring)]
  --> ⊢ … = ∑ i ∈ range (n + 1), lc0 n j * lc0 n i * I1 fun t => t ^ (j + i)
  simp only [I1_pow]; push_cast; /-> ⊢ lc0 n j * ∑ x ∈ range (n + 1), lc0 n x / (↑j + ↑x + 1) = ∑ x ∈ range (n + 1), lc0 n j * lc0 n x * (1 / (↑j + ↑x + 1)) -/ sexp
lemma L0_pos (n) : 0 < I1 fun t => (L0 n).eval t * (L0 n).eval t :=
  intervalIntegral.integral_pos zero_lt_one (by fun_prop) (fun _ _ => mul_self_nonneg _) ⟨0, by simp, by simp [L0_zero]⟩
lemma sn_pos (n) : 0 < sn n := by have := L0_pos n; rw [sn_eq]; /-> this : 0 < I1 fun t => eval t (L0 n) * eval t (L0 n)  ⊢ 0 < 1 / √(I1 fun t => eval t (L0 n) * eval t (L0 n)) -/ positivity
lemma pv_zero (n) : pv n 0 = sn n := by rw [← LP_eval, LP]; /-> ⊢ eval 0 (C (sn n) * L0 n) = sn n -/ simp [L0_zero]
@[simp] lemma pv0 (t) : pv 0 t = 1 := by simp [pv, lc, sn, lc0]
lemma pv_flip (n t) : pv n t = sg n * pv n (1-t) := by
  simp only [← LP_eval, LP, L0, eval_mul, eval_C, eval_map_algebraMap, sg_eq]
  --> ⊢ sn n * (aeval t) (shiftedLegendre n) = (-1) ^ n * (sn n * (aeval (1 - t)) (shiftedLegendre n))
  rw [shiftedLegendre_eval_symm n t]; /-> ⊢ sn n * ((-1) ^ n * (aeval (1 - t)) (shiftedLegendre n)) = … -/ ring
lemma lc0_rec (n k : ℕ) : lc0 n (k+1) * (k+1)^2 = (k*(k+1) - n*(n+1)) * lc0 n k := by
  rcases lt_or_ge n k with h | h
  --> h : n < k
  · simp [lc0_zero h, lc0_zero (Nat.lt_succ_of_lt h)]
  --> h : k ≤ n
  have a := Nat.choose_succ_right_eq n k
  --> a : n.choose (k + 1) * (k + 1) = n.choose k * (n - k)
  have b := Nat.choose_mul_succ_eq (n+k) n
  --> b : (n + k).choose n * (n + k + 1) = (n + k + 1).choose n * (n + k + 1 - n)
  rw [show n+k+1-n = k+1 by omega] at b
  --> b : (n + k).choose n * (n + k + 1) = (n + k + 1).choose n * (k + 1)
  rify [h] at a b
  --> a : ↑(n.choose (k + 1)) * (↑k + 1) = ↑(n.choose k) * (↑n - ↑k)
  --> b : ↑((n + k).choose n) * (↑n + ↑k + 1) = ↑((n + k + 1).choose n) * (↑k + 1)
  unfold lc0; rw [← add_assoc]
  --> ⊢ (-1) ^ (k + 1) * ↑(n.choose (k + 1)) * ↑((n + k + 1).choose n) * (↑k + 1) ^ 2 = (↑k * (↑k + 1) - ↑n * (↑n + 1)) * ((-1) ^ k * ↑(n.choose k) * ↑((n + k).choose n))
  linear_combination -(-1:ℝ)^k * congr($a * $b.symm)
def dp (n : ℕ) (t : ℝ) : ℝ := (derivative (LP n)).eval t
def ddp (n : ℕ) (t : ℝ) : ℝ := (derivative (derivative (LP n))).eval t
@[fun_prop] lemma dp_cont (n) : Continuous (dp n) := by unfold dp; /-> ⊢ Continuous fun t => eval t (derivative (LP n)) -/ fun_prop
lemma pv_der (n t) : HasDerivAt (pv n) (dp n t) t := by simpa [dp] using (LP n).hasDerivAt t
lemma dp_der (n t) : HasDerivAt (dp n) (ddp n t) t := Polynomial.hasDerivAt _ t
lemma ode0 (n : ℕ) (t) : (1-2*t) * dp n t + t*(1-t) * ddp n t = -(n*(n+1)) * pv n t := by
  have h1 (p : ℝ[X]) (k : ℕ) : (X * derivative p).coeff k = k * p.coeff k := by
    cases k <;> simp [coeff_derivative, mul_comm]
  have : derivative (X * derivative (LP n) - X * (X * derivative (LP n))) = C (-(n*(n+1)) : ℝ) * LP n := by
    ext k
    --> k : ℕ  ⊢ (derivative …).coeff k = (C (-(↑n * (↑n + 1))) * LP n).coeff k
    rw [coeff_derivative, coeff_sub, h1, coeff_X_mul, h1]
    --> ⊢ (↑(k + 1) * (LP n).coeff (k + 1) - ↑k * (LP n).coeff k) * (↑k + 1) = (C (-(↑n * (↑n + 1))) * LP n).coeff k
    simp only [LP, coeff_C_mul, L0_coeff]; push_cast
    --> ⊢ ((↑k + 1) * (sn n * lc0 n (k + 1)) - ↑k * (sn n * lc0 n k)) * (↑k + 1) = -(↑n * (↑n + 1)) * (sn n * lc0 n k)
    linear_combination sn n * lc0_rec n k
  have := congrArg (eval t) this
  --> this : eval t (derivative …) = eval t (C (-(↑n * (↑n + 1))) * LP n)
  simp at this; unfold dp ddp; /-> this : eval t (derivative (LP n)) + t * eval t (derivative (derivative (LP n))) - (t * eval t (derivative (LP n)) + t * (eval t (derivative (LP n)) + t * eval t (derivative (derivative (LP n))))) = -(↑n * (↑n + 1) * pv n t)  ⊢ (1 - 2 * t) * eval t (derivative (LP n)) + t * (1 - t) * eval t (derivative (derivative (LP n))) = -(↑n * (↑n + 1)) * pv n t -/ linear_combination this
lemma w_der (t : ℝ) : HasDerivAt (fun t : ℝ => t*(1-t)) (1-2*t) t :=
  ((hasDerivAt_id' t).mul ((hasDerivAt_id' t).const_sub 1)).congr_deriv (by ring)
lemma ode (n : ℕ) (t) : HasDerivAt (fun t => t*(1-t) * dp n t) (-(n*(n+1)) * pv n t) t :=
  ((w_der t).mul (dp_der n t)).congr_deriv (ode0 n t)
lemma pv_orth (n m) : I1 (fun t => pv n t * pv m t) = ind n m := by
  unfold ind; split_ifs with h
  --> h : n = m  ⊢ (I1 fun t => pv n t * pv m t) = 1
  · subst h
    --> ⊢ (I1 fun t => pv n t * pv n t) = 1
    rw [I1_congr (g := fun t => sn n ^2 * ((L0 n).eval t * (L0 n).eval t)) (fun t => by rw [← LP_eval, LP]; simp; ring), I1_mul, sn_eq, div_pow, Real.sq_sqrt (L0_pos n).le, div_mul_cancel₀ _ (L0_pos n).ne', one_pow]
  --> h : ¬n = m  ⊢ (I1 fun t => pv n t * pv m t) = 0
  · have := I1_ftc (g := fun t => ((m-n:ℝ)*(m+n+1)) * (pv n t * pv m t)) (fun t => (((ode n t).mul (pv_der m t)).sub ((ode m t).mul (pv_der n t))).congr_deriv (by ring)) (by fun_prop)
    --> this : (I1 fun t => (↑m - ↑n) * (↑m + ↑n + 1) * (pv n t * pv m t)) = ((fun t => t * (1 - t) * dp n t) * pv m - (fun t => t * (1 - t) * dp m t) * pv n) 1 - ((fun t => t * (1 - t) * dp n t) * pv m - (fun t => t * (1 - t) * dp m t) * pv n) 0
    rw [I1_mul] at this
    --> this : ((↑m - ↑n) * (↑m + ↑n + 1) * I1 fun t => pv n t * pv m t) = …
    have h2 : (m+n+1:ℝ) ≠ 0 := by positivity
    simpa [sub_eq_zero, Ne.symm h, h2] using this
lemma pv_bound (n) {t : ℝ} (h0 : 0 ≤ t) (h1 : t ≤ 1) : |pv n t| ≤ sn n := by
  wlog h : t ≤ 1/2
  --> this : ∀ (n : ℕ) {t : ℝ}, 0 ≤ t → t ≤ 1 → t ≤ 1 / 2 → |pv n t| ≤ sn n;  h : ¬t ≤ 1 / 2
  · have := this n (t := 1-t) (by linarith) (by linarith) (by linarith)
    --> this : |pv n (1 - t)| ≤ sn n
    rw [pv_flip]; /-> ⊢ |sg n * pv n (1 - t)| ≤ sn n -/ rcases sg_or n with h | h <;> simpa [h] using this
  --> h : t ≤ 1 / 2
  rcases Nat.eq_zero_or_pos n with rfl | hn
  --> ⊢ |pv 0 t| ≤ sn 0
  · simp [← pv_zero]
  --> hn : n > 0
  have d (t) : HasDerivAt (fun t => n*(n+1) * (pv n t * pv n t) + t*(1-t) * dp n t * dp n t) ((2*t-1) * dp n t^2) t :=
    ((((pv_der n t).mul (pv_der n t)).const_mul _).add ((ode n t).mul (dp_der n t))).congr_deriv (by linear_combination dp n t * ode0 n t)
  have := antitoneOn_of_hasDerivWithinAt_nonpos (convex_Iic (1/2:ℝ)) (fun t _ => (d t).continuousAt.continuousWithinAt) (fun t _ => (d t).hasDerivWithinAt)
    (fun t ht => mul_nonpos_of_nonpos_of_nonneg (by have := Set.mem_Iic.1 (interior_subset ht); linarith) (sq_nonneg _)) (a := 0) (by simp) h h0
  --> this : (fun t => ↑n * (↑n + 1) * (pv n t * pv n t) + t * (1 - t) * dp n t * dp n t) t ≤ (fun t => ↑n * (↑n + 1) * (pv n t * pv n t) + t * (1 - t) * dp n t * dp n t) 0
  simp only [pv_zero] at this
  --> this : … ≤ ↑n * (↑n + 1) * (sn n * sn n) + 0 * (1 - 0) * dp n 0 * dp n 0
  have h2 : 0 ≤ t*(1-t) * dp n t^2 := by have := sub_nonneg.2 h1; /-> this : 0 ≤ 1 - t -/ positivity
  exact abs_le_of_sq_le_sq (le_of_mul_le_mul_left (a := (n*(n+1):ℝ)) (by linarith) (by positivity)) (sn_pos n).le
lemma expand0 (N : ℕ) (p : ℝ[X]) (h : ∀ k, N ≤ k → p.coeff k = 0) : ∃ c : ℕ → ℝ, ∀ t, p.eval t = ∑ k ∈ range N, c k * pv k t := by
  induction N generalizing p with
  --> h : ∀ (k : ℕ), 0 ≤ k → p.coeff k = 0  ⊢ ∃ c, ∀ (t : ℝ), eval t p = ∑ k ∈ range 0, c k * pv k t
  | zero => exact ⟨0, by simp [show p = 0 from ext fun k => h k k.zero_le]⟩
  | succ N ih =>
    --> ih : ∀ (p : ℝ[X]), (∀ (k : ℕ), N ≤ k → p.coeff k = 0) → ∃ c, ∀ (t : ℝ), eval t p = ∑ k ∈ range N, c k * pv k t
    --> h : ∀ (k : ℕ), N + 1 ≤ k → p.coeff k = 0
    --> ⊢ ∃ c, ∀ (t : ℝ), eval t p = ∑ k ∈ range (N + 1), c k * pv k t
    have h1 : sn N * lc0 N N ≠ 0 := by simp [lc0, (sn_pos N).ne', Nat.choose_eq_zero_iff]
    obtain ⟨c, hc⟩ := ih (p - C (p.coeff N / (sn N * lc0 N N)) * LP N) (fun k hk => by
      --> k : ℕ;  hk : N ≤ k  ⊢ (p - C (p.coeff N / (sn N * lc0 N N)) * LP N).coeff k = 0
      simp only [coeff_sub, LP, coeff_C_mul, L0_coeff]
      --> ⊢ p.coeff k - p.coeff N / (sn N * lc0 N N) * (sn N * lc0 N k) = 0
      rcases hk.eq_or_lt with rfl | hk
      --> hk : N ≤ N  ⊢ p.coeff N - p.coeff N / (sn N * lc0 N N) * (sn N * lc0 N N) = 0
      · rw [div_mul_cancel₀ _ h1, sub_self]
      --> hk : N < k
      · simp [h k hk, lc0_zero hk])
    --> c : ℕ → ℝ
    --> hc : ∀ (t : ℝ), eval t (p - C (p.coeff N / (sn N * lc0 N N)) * LP N) = ∑ k ∈ range N, c k * pv k t
    refine ⟨Function.update c N (p.coeff N / (sn N * lc0 N N)), fun t => ?_⟩
    --> t : ℝ
    --> ⊢ eval t p = ∑ k ∈ range (N + 1), Function.update c N (p.coeff N / (sn N * lc0 N N)) k * pv k t
    rw [sum_range_succ, sum_congr rfl fun k hk => by rw [Function.update_of_ne (mem_range.1 hk).ne], ← hc]; /-> ⊢ eval t p = eval t (p - C (p.coeff N / (sn N * lc0 N N)) * LP N) + Function.update c N (p.coeff N / (sn N * lc0 N N)) N * pv N t -/ simp
lemma expand (N : ℕ) (p : ℝ[X]) (h : p.natDegree < N) (t) : p.eval t = ∑ k ∈ range N, I1 (fun s => p.eval s * pv k s) * pv k t := by
  obtain ⟨c, hc⟩ := expand0 N p fun k hk => coeff_eq_zero_of_natDegree_lt (by omega)
  --> c : ℕ → ℝ;  hc : ∀ (t : ℝ), eval t p = ∑ k ∈ range N, c k * pv k t
  rw [hc]; refine sum_congr rfl fun k hk => ?_
  --> k : ℕ;  hk : k ∈ range N  ⊢ c k * pv k t = (I1 fun s => eval s p * pv k s) * pv k t
  rw [I1_lin (range N) c (fun j s => pv j s * pv k s) (by fun_prop) fun s => by rw [hc]; /-> s : ℝ  ⊢ (∑ k ∈ range N, c k * pv k s) * pv k s = ∑ i ∈ range N, c i * (pv i s * pv k s) -/ sexp]
  --> ⊢ c k * pv k t = (∑ i ∈ range N, c i * I1 fun s => pv i s * pv k s) * pv k t
  simp [pv_orth, ind, mem_range.1 hk]
lemma mo_eq (n j) : mo n j = I1 fun t => t^j * pv n t := by
  rw [I1_lin (range (n+1)) (lc n) (fun k t => t^(j+k)) (by fun_prop) fun t => by unfold pv; /-> t : ℝ  ⊢ t ^ j * ∑ k ∈ range (n + 1), lc n k * t ^ k = ∑ i ∈ range (n + 1), lc n i * t ^ (j + i) -/ sexp]
  --> ⊢ mo n j = ∑ i ∈ range (n + 1), lc n i * I1 fun t => t ^ (j + i)
  simp only [I1_pow, mo]; push_cast; /-> ⊢ ∑ x ∈ range (n + 1), lc n x / (↑j + ↑x + 1) = ∑ x ∈ range (n + 1), lc n x * (1 / (↑j + ↑x + 1)) -/ sring
lemma dp_exp {n N : ℕ} (h : n ≤ N) (t) : dp n t = ∑ k ∈ range N, Dm n k * pv k t := by
  have e (t) : dp n t = ∑ k ∈ range (n+1), lc n k * (k * t^(k-1)) :=
    (pv_der n t).unique (HasDerivAt.fun_sum fun k _ => (hasDerivAt_pow k t).const_mul _)
  rcases Nat.eq_zero_or_pos n with rfl | hn
  --> h : 0 ≤ N;  e : ∀ (t : ℝ), dp 0 t = ∑ k ∈ range (0 + 1), lc 0 k * (↑k * t ^ (k - 1))
  --> ⊢ dp 0 t = ∑ k ∈ range N, Dm 0 k * pv k t
  · simp [e, Dm]
  --> hn : n > 0
  rw [dp, expand N _ (by have := natDegree_derivative_le (LP n); have := LP_deg n; /-> this✝ : (derivative (LP n)).natDegree ≤ (LP n).natDegree - 1;  this : (LP n).natDegree ≤ n  ⊢ (derivative (LP n)).natDegree < N -/ omega)]
  --> ⊢ ∑ k ∈ range N, (I1 fun s => eval s (derivative (LP n)) * pv k s) * pv k t = ∑ k ∈ range N, Dm n k * pv k t
  congr! 2 with k; simp only [Dm, mo_eq]
  --> k : ℕ;  a✝ : k ∈ range N  ⊢ … = ∑ x ∈ range (n + 1), lc n x * ↑x * I1 fun t => t ^ (x - 1) * pv k t
  exact I1_lin _ _ _ (by fun_prop) fun t => by rw [← dp, e]; /-> ⊢ (∑ k ∈ range (n + 1), lc n k * (↑k * t ^ (k - 1))) * pv k t = ∑ i ∈ range (n + 1), lc n i * ↑i * (t ^ (i - 1) * pv k t) -/ sexp
lemma xp_exp {n N : ℕ} (h : n + 1 < N) (t) : t * pv n t = ∑ k ∈ range N, Xm n k * pv k t := by
  have := expand N (X * LP n) ((natDegree_mul_le_of_le natDegree_X_le (LP_deg n)).trans_lt (by omega)) t
  --> this : eval t (X * LP n) = ∑ k ∈ range N, (I1 fun s => eval s (X * LP n) * pv k s) * pv k t
  simp only [eval_mul, eval_X, LP_eval] at this
  --> this : t * pv n t = ∑ x ∈ range N, (I1 fun s => s * pv n s * pv x s) * pv x t
  rw [this]; congr! 2 with k; simp only [Xm, mo_eq]
  --> k : ℕ;  a✝ : k ∈ range N
  --> ⊢ (I1 fun s => s * pv n s * pv k s) = ∑ x ∈ range (n + 1), lc n x * I1 fun t => t ^ (x + 1) * pv k t
  exact I1_lin _ _ _ (by fun_prop) fun t => by rw [pv]; /-> this : t✝ * pv n t✝ = ∑ x ∈ range N, (I1 fun s => s * pv n s * pv x s) * pv x t✝  ⊢ (t * ∑ k ∈ range (n + 1), lc n k * t ^ k) * pv k t = ∑ i ∈ range (n + 1), lc n i * (t ^ (i + 1) * pv k t) -/ sexp
lemma pp_int (a b) {g : ℝ → ℝ} (hg : Continuous g) : I1 (fun t => pv a t * pv b t * g t) = ∑ i ∈ range (a+1), ∑ j ∈ range (b+1), lc a i * lc b j * I1 fun t => t^(i+j) * g t := by
  rw [← sum_product']
  --> ⊢ (I1 fun t => pv a t * pv b t * g t) = ∑ x ∈ range (a + 1) ×ˢ range (b + 1), lc a x.1 * lc b x.2 * I1 fun t => t ^ (x.1 + x.2) * g t
  exact I1_lin _ _ _ (by fun_prop) fun t => by rw [pv, pv, sum_mul_sum, sum_product]; /-> t : ℝ  ⊢ (∑ i ∈ range (a + 1), ∑ j ∈ range (b + 1), lc a i * t ^ i * (lc b j * t ^ j)) * g t = ∑ x ∈ range (a + 1), ∑ y ∈ range (b + 1), lc a (x, y).1 * lc b (x, y).2 * (t ^ ((x, y).1 + (x, y).2) * g t) -/ sexp
lemma pp_exp {a b N : ℕ} (h : a + b < N) (t) : pv a t * pv b t = ∑ k ∈ range N, T3 a b k * pv k t := by
  have := expand N (LP a * LP b) ((natDegree_mul_le_of_le (LP_deg a) (LP_deg b)).trans_lt h) t
  --> this : eval t (LP a * LP b) = ∑ k ∈ range N, (I1 fun s => eval s (LP a * LP b) * pv k s) * pv k t
  simpa only [eval_mul, LP_eval, pp_int _ _ (pv_cont _), T3, mo_eq] using this
lemma sh_exp (n o h t) : pv n (o + h * t) = ∑ k ∈ range (n+1), Sh n k o h * pv k t := by
  have := expand (n+1) ((LP n).comp (C h * X + C o)) (natDegree_comp_le.trans_lt ((Nat.mul_le_mul (LP_deg n) natDegree_linear_le).trans_lt (by omega))) t
  --> this : eval t ((LP n).comp (C h * X + C o)) = ∑ k ∈ range (n + 1), (I1 fun s => eval s ((LP n).comp (C h * X + C o)) * pv k s) * pv k t
  simp only [eval_comp, eval_add, eval_mul, eval_X, eval_C, LP_eval] at this
  --> this : pv n (h * t + o) = ∑ x ∈ range (n + 1), (I1 fun s => pv n (h * s + o) * pv x s) * pv x t
  rw [add_comm, this]; congr! 2 with k; simp only [Sh, mo_eq]
  --> k : ℕ;  a✝ : k ∈ range (n + 1)
  --> ⊢ (I1 fun s => pv n (h * s + o) * pv k s) = ∑ x ∈ range (n + 1), ∑ x_1 ∈ range (x + 1), lc n x * h ^ x_1 * o ^ (x - x_1) * ↑(x.choose x_1) * I1 fun t => t ^ x_1 * pv k t
  rw [sum_sigma']
  --> ⊢ … = ∑ x ∈ (range (n + 1)).sigma fun x => range (x + 1), lc n x.fst * h ^ x.snd * o ^ (x.fst - x.snd) * ↑(x.fst.choose x.snd) * I1 fun t => t ^ x.snd * pv k t
  exact I1_lin _ _ _ (by fun_prop) fun t => by rw [pv, sum_sigma]; simp only [add_pow]; /-> this : pv n (h * t✝ + o) = ∑ x ∈ range (n + 1), (I1 fun s => pv n (h * s + o) * pv x s) * pv x t✝  ⊢ (∑ x ∈ range (n + 1), lc n x * ∑ m ∈ range (x + 1), (h * t) ^ m * o ^ (x - m) * ↑(x.choose m)) * pv k t = ∑ x ∈ range (n + 1), ∑ x_1 ∈ range (x + 1), lc n x * h ^ x_1 * o ^ (x - x_1) * ↑(x.choose x_1) * (t ^ x_1 * pv k t) -/ sexp
end

@[fun_prop] lemma g1_cont (a c) : Continuous (g1 a c) := by unfold g1; fun_prop
lemma g1_pos (a c t) : 0 < g1 a c t := Real.exp_pos _
lemma g1_der (a c t) : HasDerivAt (g1 a c) (-2*a*(t-c) * g1 a c t) t :=
  ((((hasDerivAt_id' t).sub_const c).fun_pow 2).const_mul (-a)).exp.congr_deriv (by simp [g1]; ring)
lemma gm0_eq {a} (ha : 0 < a) (c) : gm0 a c = I1 (g1 a c) := by
  have h (x) : HasDerivAt erf (2/√Real.pi * Real.exp (-x^2)) x :=
    ((show Continuous fun t : ℝ => Real.exp (-t^2) by fun_prop).integral_hasStrictDerivAt 0 x).hasDerivAt.const_mul _
  rw [I1_ftc (g := g1 a c) (fun t => (((h _).comp t (((hasDerivAt_id' t).sub_const c).const_mul √a)).const_mul (√Real.pi / (2*√a))).congr_deriv (by
    --> t : ℝ  ⊢ √Real.pi / (2 * √a) * (2 / √Real.pi * Real.exp (-(√a * (t - c)) ^ 2) * (√a * 1)) = g1 a c t
    simp only [mul_pow, Real.sq_sqrt ha.le, g1]; field_simp)) (by fun_prop)]
  --> ⊢ gm0 a c = √Real.pi / (2 * √a) * (erf ∘ fun y => √a * (y - c)) 1 - √Real.pi / (2 * √a) * (erf ∘ fun y => √a * (y - c)) 0
  simp only [gm0, Function.comp]; /-> ⊢ √Real.pi / (2 * √a) * (erf (√a * (1 - c)) - erf (√a * (0 - c))) = √Real.pi / (2 * √a) * erf (√a * (1 - c)) - √Real.pi / (2 * √a) * erf (√a * (0 - c)) -/ ring
lemma gmr_eq {a} (ha : 0 < a) (c j) : gmr j a c (gm0 a c) (g1 a c 0) (g1 a c 1) = I1 fun t => t^j * g1 a c t := by
  have h (j : ℕ) := I1_ftc (g := fun t => j * (t^(j-1) * g1 a c t) + (-2*a) * (t^(j+1) * g1 a c t) + (2*a*c) * (t^j * g1 a c t))
    (fun t => ((hasDerivAt_pow j t).mul (g1_der a c t)).congr_deriv (by ring)) (by fun_prop)
  --> h : ∀ (j : ℕ), (I1 fun t => ↑j * (t ^ (j - 1) * g1 a c t) + -2 * a * (t ^ (j + 1) * g1 a c t) + 2 * a * c * (t ^ j * g1 a c t)) = ((fun x => x ^ j) * g1 a c) 1 - ((fun x => x ^ j) * g1 a c) 0
  simp (disch := fun_prop) only [I1_add, I1_mul] at h
  --> h : ∀ (j : ℕ), (((↑j * I1 fun t => t ^ (j - 1) * g1 a c t) + -2 * a * I1 fun t => t ^ (j + 1) * g1 a c t) + 2 * a * c * I1 fun t => t ^ j * g1 a c t) = …
  induction j using Nat.twoStepInduction with
  --> ⊢ gmr 0 a c (gm0 a c) (g1 a c 0) (g1 a c 1) = I1 fun t => t ^ 0 * g1 a c t
  | zero => rw [gmr]; /-> ⊢ (if 0 = 0 then gm0 a c else if 0 = 1 then c * gm0 a c + (g1 a c 0 - g1 a c 1) / (2 * a) else c * gmr (0 - 1) a c (gm0 a c) (g1 a c 0) (g1 a c 1) + (↑(0 - 1) * gmr (0 - 2) a c (gm0 a c) (g1 a c 0) (g1 a c 1) - g1 a c 1) / (2 * a)) = I1 fun t => t ^ 0 * g1 a c t -/ simp [gm0_eq ha]
  --> ⊢ gmr 1 a c (gm0 a c) (g1 a c 0) (g1 a c 1) = I1 fun t => t ^ 1 * g1 a c t
  | one => have := h 0; rw [gmr, gmr]; simp [gm0_eq ha] at this ⊢; field_simp; /-> this : (-(2 * a * I1 fun t => t * g1 a c t) + 2 * a * c * I1 fun t => g1 a c t) = g1 a c 1 - g1 a c 0  ⊢ c * I1 (g1 a c) * 2 * a + (g1 a c 0 - g1 a c 1) = 2 * a * I1 fun t => t * g1 a c t -/ linarith
  --> h0 : gmr j a c (gm0 a c) (g1 a c 0) (g1 a c 1) = I1 fun t => t ^ j * g1 a c t
  --> h1 : gmr (j + 1) a c (gm0 a c) (g1 a c 0) (g1 a c 1) = I1 fun t => t ^ (j + 1) * g1 a c t
  --> ⊢ gmr (j + 2) a c (gm0 a c) (g1 a c 0) (g1 a c 1) = I1 fun t => t ^ (j + 2) * g1 a c t
  | more j h0 h1 => have := h (j+1); rw [gmr]; simp [h0, h1] at this ⊢; field_simp; /-> this : (((↑j + 1) * I1 fun t => t ^ j * g1 a c t) + -(2 * a * I1 fun t => t ^ (j + 1 + 1) * g1 a c t) + 2 * a * c * I1 fun t => t ^ (j + 1) * g1 a c t) = g1 a c 1  ⊢ (c * I1 fun t => t ^ (j + 1) * g1 a c t) * 2 * a + (((↑j + 1) * I1 fun t => t ^ j * g1 a c t) - g1 a c 1) = 2 * a * I1 fun t => t ^ (j + 2) * g1 a c t -/ linarith

lemma clip_mem (c) {x y : ℝ} (h : x ≤ y) : x ≤ clip c x y ∧ clip c x y ≤ y := by simp [clip, h]
lemma g1_le {a c s t : ℝ} (ha : 0 ≤ a) (h : |s-c| ≤ |t-c|) : g1 a c t ≤ g1 a c s :=
  Real.exp_le_exp.2 (mul_le_mul_of_nonpos_left (sq_le_sq.2 h) (by linarith))
lemma le_gsup {a c x y t : ℝ} (ha : 0 ≤ a) (h0 : x ≤ t) (h1 : t ≤ y) : g1 a c t ≤ gsup a c x y :=
  g1_le ha (by unfold clip; /-> ⊢ |max x (min c y) - c| ≤ |t - c| -/ grind)
lemma le_gout {a c x y t : ℝ} (ha : 0 ≤ a) (h : ¬ (x < t ∧ t < y)) : g1 a c t ≤ gout a c x y :=
  Real.exp_le_exp.2 (mul_le_mul_of_nonpos_left (sq_le_sq.2 (by grind)) (by linarith))
lemma ode_err {a c E t : ℝ} {p q : ℝ → ℝ} (ha : 0 ≤ a) (hp : ∀ s, HasDerivAt p (q s) s) (hE : ∀ s, 0 ≤ s → s ≤ 1 → |q s + 2*a*(s-c) * p s| ≤ E) (h0 : 0 ≤ t) (h1 : t ≤ 1) :
    |p t - g1 a c t| ≤ |p (clip c 0 1) - gsup a c 0 1| + E := by
  have hs (s) (h : s ∈ Set.uIcc (clip c 0 1) t) : 0 ≤ s ∧ s ≤ 1 ∧ |s-c| ≤ |t-c| := by
    rw [Set.mem_uIcc, clip] at h; /-> h : max 0 (min c 1) ≤ s ∧ s ≤ t ∨ t ≤ s ∧ s ≤ max 0 (min c 1) -/ grind
  have hb (s) (h : s ∈ Set.uIcc (clip c 0 1) t) (x : ℝ) : |x * (g1 a c t / g1 a c s)| ≤ |x| := by
    rw [abs_mul, abs_of_pos (div_pos (g1_pos ..) (g1_pos ..))]
    --> ⊢ |x| * (g1 a c t / g1 a c s) ≤ |x|
    exact mul_le_of_le_one_right (abs_nonneg _) ((div_le_one (g1_pos ..)).2 (g1_le ha (hs s h).2.2))
  have E0 := (abs_nonneg _).trans (hE t h0 h1)
  --> E0 : 0 ≤ E
  have := (convex_uIcc (clip c 0 1) t).norm_image_sub_le_of_norm_hasDerivWithin_le (f := fun s => p s / g1 a c s * g1 a c t) (C := E)
    (f' := fun s => (q s + 2*a*(s-c) * p s) * (g1 a c t / g1 a c s))
    (fun s _ => ((((hp s).div (g1_der a c s) (g1_pos ..).ne').mul_const _).congr_deriv (by have := g1_pos a c s; field_simp; ring)).hasDerivWithinAt)
    (fun s h => (hb s h _).trans (hE s (hs s h).1 (hs s h).2.1)) Set.left_mem_uIcc Set.right_mem_uIcc
  --> this : ‖p t / g1 a c t * g1 a c t - p (clip c 0 1) / g1 a c (clip c 0 1) * g1 a c t‖ ≤ E * ‖t - clip c 0 1‖
  replace this := this.trans (mul_le_of_le_one_right E0 (by have := clip_mem c zero_le_one; rw [Real.norm_eq_abs, abs_le]; /-> this : 0 ≤ clip c 0 1 ∧ clip c 0 1 ≤ 1  ⊢ -1 ≤ t - clip c 0 1 ∧ t - clip c 0 1 ≤ 1 -/ constructor <;> linarith))
  --> this : ‖p t / g1 a c t * g1 a c t - p (clip c 0 1) / g1 a c (clip c 0 1) * g1 a c t‖ ≤ E
  refine le_trans (le_of_eq ?_) ((abs_add_le _ _).trans (add_le_add (hb _ Set.left_mem_uIcc _) this))
  --> ⊢ |p t - g1 a c t| = |(p (clip c 0 1) - gsup a c 0 1) * (g1 a c t / g1 a c (clip c 0 1)) + (p t / g1 a c t * g1 a c t - p (clip c 0 1) / g1 a c (clip c 0 1) * g1 a c t)|
  congr 1; have := g1_pos a c t; have := g1_pos a c (clip c 0 1); unfold gsup; field_simp; /-> this✝ : 0 < g1 a c t;  this : 0 < g1 a c (clip c 0 1)  ⊢ (p t - g1 a c t) * g1 a c (clip c 0 1) = g1 a c t * (p (clip c 0 1) - g1 a c (clip c 0 1)) + (p t * g1 a c (clip c 0 1) - g1 a c t * p (clip c 0 1)) -/ ring
lemma pv_sum_le (s : Finset ℕ) (c : ℕ → ℝ) (n : ℕ → ℕ) {t : ℝ} (h0 : 0 ≤ t) (h1 : t ≤ 1) : |∑ k ∈ s, c k * pv (n k) t| ≤ ∑ k ∈ s, |c k| * sn (n k) :=
  (abs_sum_le_sum_abs _ _).trans (sum_le_sum fun k _ => by rw [abs_mul]; gcongr; /-> ⊢ |pv (n k) t| ≤ sn (n k) -/ exact pv_bound _ h0 h1)
lemma approx1 {d g i D : ℕ} (ha : 0 ≤ ra d g i) (hD : D ≤ 20) {t : ℝ} (h0 : 0 ≤ t) (h1 : t ≤ 1) :
    |∑ n ∈ range D, co d g i n * pv n t - g1 (ra d g i) (rc d g i) t| ≤ er d g i D := by
  have a : |∑ n ∈ range 20, co d g i n * pv n t - g1 (ra d g i) (rc d g i) t| ≤ er0 d g i := by
    simp only [er0, gs]
    --> ⊢ … ≤ |∑ n ∈ range 20, co d g i n * pv n (clip (rc d g i) 0 1) - gsup (ra d g i) (rc d g i) 0 1| + ∑ k ∈ range 21, |∑ n ∈ range 20, co d g i n * (Dm n k + 2 * ra d g i * (Xm n k - rc d g i * ind k n))| * sn k
    refine ode_err (p := fun t => ∑ n ∈ range 20, co d g i n * pv n t) ha (fun s => HasDerivAt.fun_sum fun n _ => (pv_der n s).const_mul _) (fun s s0 s1 => ?_) h0 h1
    --> s : ℝ;  s0 : 0 ≤ s;  s1 : s ≤ 1
    --> ⊢ |∑ i_1 ∈ range 20, co d g i i_1 * dp i_1 s + 2 * ra d g i * (s - rc d g i) * ∑ n ∈ range 20, co d g i n * pv n s| ≤ …
    refine le_trans (le_of_eq (congrArg _ ?_)) (pv_sum_le _ _ (fun k => k) s0 s1)
    --> ⊢ … = ∑ k ∈ range 21, (∑ n ∈ range 20, …) * pv k s
    simp only [sum_mul]; rw [sum_comm, mul_sum, ← sum_add_distrib]
    --> ⊢ ∑ x ∈ range 20, (co d g i x * dp x s + 2 * ra d g i * (s - rc d g i) * (co d g i x * pv x s)) = ∑ y ∈ range 20, ∑ x ∈ range 21, co d g i y * (Dm y x + 2 * ra d g i * (Xm y x - rc d g i * ind x y)) * pv x s
    refine sum_congr rfl fun n hn => ?_
    --> n : ℕ;  hn : n ∈ range 20
    --> ⊢ co d g i n * dp n s + 2 * ra d g i * (s - rc d g i) * (co d g i n * pv n s) = ∑ x ∈ range 21, co d g i n * (Dm n x + 2 * ra d g i * (Xm n x - rc d g i * ind x n)) * pv x s
    rw [mem_range] at hn
    --> hn : n < 20
    trans co d g i n * (dp n s + 2 * ra d g i * (s * pv n s - rc d g i * pv n s))
    --> ⊢ … = co d g i n * (dp n s + 2 * ra d g i * (s * pv n s - rc d g i * pv n s))
    · ring
    --> ⊢ co d g i n * (dp n s + 2 * ra d g i * (s * pv n s - rc d g i * pv n s)) = …
    rw [dp_exp (N := 21) (by omega), xp_exp (N := 21) (by omega), ← sum_ind (n := 21) (a := n) (by omega) (pv · s)]; /-> ⊢ co d g i n * (∑ k ∈ range 21, Dm n k * pv k s + 2 * ra d g i * (∑ k ∈ range 21, Xm n k * pv k s - rc d g i * ∑ i ∈ range 21, ind i n * pv i s)) = … -/ sexp
  have b := pv_sum_le (range (20-D)) (fun n => co d g i (D+n)) (D + ·) h0 h1
  --> b : |∑ k ∈ range (20 - D), co d g i (D + k) * pv (D + k) t| ≤ ∑ k ∈ range (20 - D), |co d g i (D + k)| * sn (D + k)
  rw [show 20 = D + (20-D) by omega, sum_range_add] at a
  --> a : |∑ x ∈ range D, co d g i x * pv x t + ∑ x ∈ range (20 - D), co d g i (D + x) * pv (D + x) t - g1 (ra d g i) (rc d g i) t| ≤ er0 d g i
  rw [abs_le] at *; unfold er; constructor <;> linarith [a.1, a.2, b.1, b.2]

abbrev MI := Fin 3 → ℕ
def P3 (ν : MI) (t : R3) : ℝ := ∏ d, pv (ν d) (t d)
@[fun_prop] lemma P3_cont (ν) : Continuous (P3 ν) := by unfold P3; /-> ⊢ Continuous fun t => ∏ d, pv (ν d) (t d) -/ fun_prop
def bx (N : MI) : Finset MI := Fintype.piFinset fun d => range (N d)
lemma mem_bx {N ν : MI} : ν ∈ bx N ↔ ∀ d, ν d < N d := by simp [bx]
def v3 (a b c : ℕ) : MI := fun d => n3 a b c d
@[simp] lemma v3_0 (a b c) : v3 a b c 0 = a := rfl
@[simp] lemma v3_1 (a b c) : v3 a b c 1 = b := rfl
@[simp] lemma v3_2 (a b c) : v3 a b c 2 = c := rfl
@[simp] lemma n3_eta (ν : MI) (d : Fin 3) : n3 (ν 0) (ν 1) (ν 2) d = ν d := by fin_cases d <;> rfl
@[simp] lemma v3_eta (ν : MI) : v3 (ν 0) (ν 1) (ν 2) = ν := funext (n3_eta ν)
lemma all3 {p : Fin 3 → Prop} : (∀ d, p d) ↔ p 0 ∧ p 1 ∧ p 2 := by simp [Fin.forall_fin_succ]
lemma sum_bx (N : MI) (F : MI → ℝ) : ∑ ν ∈ bx N, F ν = ∑ a ∈ range (N 0), ∑ b ∈ range (N 1), ∑ c ∈ range (N 2), F (v3 a b c) := by
  simp only [← sum_product']
  --> ⊢ ∑ ν ∈ bx N, F ν = ∑ x ∈ range (N 0) ×ˢ range (N 1) ×ˢ range (N 2), F (v3 x.1 x.2.1 x.2.2)
  refine sum_nbij' (fun ν => (ν 0, ν 1, ν 2)) (fun p => v3 p.1 p.2.1 p.2.2) ?_ ?_ ?_ ?_ ?_ <;> simp +contextual [mem_bx, all3]
lemma prod_exp (N : MI) (c : Fin 3 → ℕ → ℝ) (t : R3) : ∏ d, ∑ k ∈ range (N d), c d k * pv k (t d) = ∑ ν ∈ bx N, (∏ d, c d (ν d)) * P3 ν t := by
  rw [prod_univ_sum]; /-> ⊢ ∑ x ∈ Fintype.piFinset fun d => range (N d), ∏ i, c i (x i) * pv (x i) (t i) = … -/ simp only [prod_mul_distrib, P3, bx]
lemma P3_mul {a b N : MI} (h : ∀ d, a d + b d < N d) (t) : P3 a t * P3 b t = ∑ ν ∈ bx N, (∏ d, T3 (a d) (b d) (ν d)) * P3 ν t := by
  rw [← prod_exp N fun d => T3 (a d) (b d), P3, P3, ← prod_mul_distrib]; /-> ⊢ ∏ x, pv (a x) (t x) * pv (b x) (t x) = ∏ d, ∑ k ∈ range (N d), T3 (a d) (b d) k * pv k (t d) -/ exact prod_congr rfl fun d _ => pp_exp (h d) _
def mm (v : R3 → ℝ) (ν : MI) : ℝ := I3 fun t => P3 ν t * v t
lemma P3_orth (a b) : mm (P3 b) a = if a = b then 1 else 0 := by
  simp only [mm, P3, ← prod_mul_distrib]
  --> ⊢ (I3 fun t => ∏ x, pv (a x) (t x) * pv (b x) (t x)) = if a = b then 1 else 0
  rw [I3_prod fun d t => pv (a d) t * pv (b d) t]
  --> ⊢ (∏ d, I1 fun t => pv (a d) t * pv (b d) t) = if a = b then 1 else 0
  simp [pv_orth, ind, prod_boole, funext_iff]
lemma mm_sum {ι : Type*} (s : Finset ι) (c : ι → ℝ) (ν : ι → MI) {v} (hv : Continuous v) : I3 (fun t => (∑ i ∈ s, c i * P3 (ν i) t) * v t) = ∑ i ∈ s, c i * mm v (ν i) :=
  I3_lin _ _ _ (by fun_prop) fun t => by sexp
lemma bessel0 {ι : Type*} [DecidableEq ι] (s : Finset ι) {w h : R3 → ℝ} {F : ι → R3 → ℝ} (l m c : ι → ℝ) (hw : Continuous w) (hh : Continuous h) (hF : ∀ i, Continuous (F i))
    (h1 : ∀ i ∈ s, ∀ j ∈ s, I3 (fun t => w t * F i t * F j t) = l i * if i = j then 1 else 0) (h2 : ∀ i, I3 (fun t => w t * F i t * h t) = l i * m i) :
    I3 (fun t => w t * (h t - ∑ i ∈ s, c i * F i t)^2) = I3 (fun t => w t * h t^2) - ∑ i ∈ s, l i * (c i * (2 * m i - c i)) := by
  rw [I3_congr (g := fun t => w t * h t^2 - ∑ i ∈ s, c i * (2 * (w t * F i t * h t) - ∑ j ∈ s, c j * (w t * F i t * F j t))), I3_sub (by fun_prop) (by fun_prop), I3_sum _ (by fun_prop)]
  --> ⊢ ((I3 fun t => w t * h t ^ 2) - ∑ i ∈ s, I3 fun t => c i * (2 * (w t * F i t * h t) - ∑ j ∈ s, c j * (w t * F i t * F j t))) = …
  · congr 1; refine sum_congr rfl fun i hi => ?_
    --> i : ι;  hi : i ∈ s  ⊢ (I3 …) = l i * (c i * (2 * m i - c i))
    rw [I3_mul, I3_sub (by fun_prop) (by fun_prop), I3_sum _ (by fun_prop), I3_mul, h2, sum_congr rfl fun j hj => by rw [I3_mul, h1 i hi j hj]]
    --> ⊢ c i * (2 * (l i * m i) - ∑ j ∈ s, c j * (l i * if i = j then 1 else 0)) = l i * (c i * (2 * m i - c i))
    simp [hi]; /-> ⊢ c i * (2 * (l i * m i) - c i * l i) = l i * (c i * (2 * m i - c i)) -/ ring
  --> ⊢ ∀ (t : R3), … = w t * h t ^ 2 - ∑ i ∈ s, c i * (2 * (w t * F i t * h t) - ∑ j ∈ s, c j * (w t * F i t * F j t))
  · intro t
    --> t : R3
    have this (i) : ∑ j ∈ s, c j * (w t * F i t * F j t) = w t * F i t * ∑ j ∈ s, c j * F j t := by sexp
    simp only [this]
    --> ⊢ … = w t * h t ^ 2 - ∑ x ∈ s, c x * (2 * (w t * F x t * h t) - w t * F x t * ∑ i ∈ s, c i * F i t)
    have this (S) : ∑ i ∈ s, c i * (2 * (w t * F i t * h t) - w t * F i t * S) = w t * (2 * h t - S) * ∑ j ∈ s, c j * F j t := by sexp
    rw [this]; /-> ⊢ … = w t * h t ^ 2 - w t * (2 * h t - ∑ i ∈ s, c i * F i t) * ∑ j ∈ s, c j * F j t -/ ring
lemma bessel {ι : Type*} (s : Finset ι) (ν : ι → MI) (hν : Set.InjOn ν s) {v} (hv : Continuous v) (c : ι → ℝ) :
    I3 (fun t => (v t - ∑ i ∈ s, c i * P3 (ν i) t)^2) = I3 (fun t => v t^2) - ∑ i ∈ s, c i * (2 * mm v (ν i) - c i) := by
  classical
  simpa using bessel0 s (w := fun _ => 1) 1 (fun i => mm v (ν i)) c (by fun_prop) hv (fun i => P3_cont (ν i))
    (fun i hi j hj => by simpa [mm, hν.eq_iff hi hj] using P3_orth (ν i) (ν j)) (by simp [mm])
lemma bessel_eq {ι : Type*} (s : Finset ι) (ν : ι → MI) (hν : Set.InjOn ν s) {v} (hv : Continuous v) :
    I3 (fun t => (v t - ∑ i ∈ s, mm v (ν i) * P3 (ν i) t)^2) = I3 (fun t => v t^2) - ∑ i ∈ s, mm v (ν i)^2 := by
  rw [bessel s ν hν hv]; congr 1; /-> ⊢ ∑ i ∈ s, mm v (ν i) * (2 * mm v (ν i) - mm v (ν i)) = ∑ i ∈ s, mm v (ν i) ^ 2 -/ sring
lemma bessel_le {ι : Type*} (s : Finset ι) (ν : ι → MI) (hν : Set.InjOn ν s) {v} (hv : Continuous v) : ∑ i ∈ s, mm v (ν i)^2 ≤ I3 (fun t => v t^2) := by
  rw [← sub_nonneg, ← bessel_eq s ν hν hv]; /-> ⊢ 0 ≤ I3 fun t => (v t - ∑ i ∈ s, mm v (ν i) * P3 (ν i) t) ^ 2 -/ exact I3_nonneg fun _ _ => sq_nonneg _
lemma parseval {v} (hv : Continuous v) {C : ℝ} (h : ∀ s : Finset MI, ∑ i ∈ s, mm v i^2 ≤ C) : I3 (fun t => v t^2) ≤ C := by
  let p (ν : MI) : C(R3, ℝ) := ⟨P3 ν, P3_cont ν⟩
  let S := Submodule.span ℝ (Set.range p)
  have hS (ν) : p ν ∈ S := Submodule.subset_span ⟨ν, rfl⟩
  have hm : S * S ≤ S := by
    rw [Submodule.span_mul_span, Submodule.span_le]
    --> ⊢ Set.range p * Set.range p ⊆ ↑S
    rintro _ ⟨_, ⟨a, rfl⟩, _, ⟨b, rfl⟩, rfl⟩
    --> a b : MI  ⊢ (fun x1 x2 => x1 * x2) (p a) (p b) ∈ ↑S
    have : p a * p b = ∑ ν ∈ bx (a+b+1), (∏ d, T3 (a d) (b d) (ν d)) • p ν := by
      ext t; /-> t : R3  ⊢ (p a * p b) t = (∑ ν ∈ bx (a + b + 1), (∏ d, T3 (a d) (b d) (ν d)) • p ν) t -/ simpa [p] using P3_mul (a := a) (b := b) (N := a+b+1) (by simp) t
    show p a * p b ∈ S
    rw [this]; /-> ⊢ ∑ ν ∈ bx (a + b + 1), (∏ d, T3 (a d) (b d) (ν d)) • p ν ∈ S -/ exact S.sum_mem fun ν _ => S.smul_mem _ (hS ν)
  let A := S.toSubalgebra (by convert hS 0; ext; simp [p, P3]) fun x y hx hy => hm (Submodule.mul_mem_mul hx hy)
  have hA : A.SeparatesPoints := fun x y hxy => by
    --> x y : R3;  hxy : x ≠ y  ⊢ ∃ f ∈ (fun f => ⇑f) '' ↑A, f x ≠ f y
    obtain ⟨d, hd⟩ := Function.ne_iff.1 hxy
    --> d : Fin 3;  hd : x d ≠ y d
    refine ⟨_, ⟨_, hS (Pi.single d 1), rfl⟩, ?_⟩
    --> ⊢ (fun f => ⇑f) (p (Pi.single d 1)) x ≠ (fun f => ⇑f) (p (Pi.single d 1)) y
    have this (x : R3) : P3 (Pi.single d 1) x = pv 1 (x d) := by fin_cases d <;> simp [P3, Fin.prod_univ_three]
    simpa [p, this, pv, sum_range_succ, lc, lc0, (sn_pos 1).ne'] using hd
  refine le_of_forall_pos_le_add fun ε hε => ?_
  --> ε : ℝ;  hε : 0 < ε  ⊢ (I3 fun t => v t ^ 2) ≤ C + ε
  obtain ⟨g, hg, h1⟩ := ContinuousMap.exists_mem_subalgebra_near_continuous_of_isCompact_of_separatesPoints hA ⟨v, hv⟩ (isCompact_Icc (a := 0) (b := 1)) (Real.sqrt_pos.2 hε)
  --> g : C(R3, ℝ);  hg : g ∈ A
  --> h1 : ∀ x ∈ Set.Icc 0 1, ‖g x - { toFun := v, continuous_toFun := hv } x‖ < √ε
  obtain ⟨c, rfl⟩ := Finsupp.mem_span_range_iff_exists_finsupp.1 (show g ∈ S from hg)
  --> c : MI →₀ ℝ;  hg : (c.sum fun i a => a • p i) ∈ A
  --> h1 : ∀ x ∈ Set.Icc 0 1, ‖(c.sum fun i a => a • p i) x - { toFun := v, continuous_toFun := hv } x‖ < √ε
  have h2 := bessel c.support (fun i => i) (Set.injOn_id _) hv c
  --> h2 : (I3 fun t => (v t - ∑ i ∈ c.support, c i * P3 i t) ^ 2) = (I3 fun t => v t ^ 2) - ∑ i ∈ c.support, c i * (2 * mm v i - c i)
  have h3 : I3 (fun t => (v t - ∑ i ∈ c.support, c i * P3 i t)^2) ≤ I3 fun _ => ε := I3_mono (by fun_prop) (by fun_prop) fun t ht => by
    --> t : R3;  ht : ∀ (d : Fin 3), 0 < t d ∧ t d < 1  ⊢ (v t - ∑ i ∈ c.support, c i * P3 i t) ^ 2 ≤ ε
    have := Real.lt_sqrt (norm_nonneg _) |>.1 (h1 t ⟨fun d => (ht d).1.le, fun d => (ht d).2.le⟩)
    --> this : ‖(c.sum fun i a => a • p i) t - { toFun := v, continuous_toFun := hv } t‖ ^ 2 < ε
    simp [Finsupp.sum, p] at this; /-> this : (∑ x ∈ c.support, c x * P3 x t - v t) ^ 2 < ε -/ linarith
  --> h3 : (I3 fun t => (v t - ∑ i ∈ c.support, c i * P3 i t) ^ 2) ≤ I3 fun x => ε
  have h4 : ∑ i ∈ c.support, c i * (2 * mm v i - c i) ≤ ∑ i ∈ c.support, mm v i^2 := sum_le_sum fun i _ => by nlinarith [sq_nonneg (c i - mm v i)]
  rw [I3_const] at h3; /-> h3 : (I3 fun t => (v t - ∑ i ∈ c.support, c i * P3 i t) ^ 2) ≤ ε -/ linarith [h c.support]

structure PD (d : Fin 3) (v w : R3 → ℝ) : Prop where
  c : Continuous v
  c' : Continuous w
  der : ∀ t s, HasDerivAt (fun s => v (update t d s)) (w (update t d s)) s
lemma P3_upd (ν : MI) (d k t) : P3 (update ν d k) t = pv k (t d) * P3 (update ν d 0) t := by
  fin_cases d <;> simp [P3, Fin.prod_univ_three] <;> ring
lemma P3_split (ν : MI) (d t) : P3 ν t = pv (ν d) (t d) * P3 (update ν d 0) t := by rw [← P3_upd]; /-> ⊢ P3 ν t = P3 (update ν d (ν d)) t -/ simp
@[simp] lemma P3_rest (ν : MI) (d t s) : P3 (update ν d 0) (update t d s) = P3 (update ν d 0) t := by
  fin_cases d <;> simp [P3, Fin.prod_univ_three]
def dP3 (d : Fin 3) (ν : MI) (t : R3) : ℝ := dp (ν d) (t d) * P3 (update ν d 0) t
@[fun_prop] lemma dP3_cont (d ν) : Continuous (dP3 d ν) := by unfold dP3; /-> ⊢ Continuous fun t => dp (ν d) (t d) * P3 (update ν d 0) t -/ fun_prop
lemma P3_PD (d ν) : PD d (P3 ν) (dP3 d ν) := ⟨by fun_prop, by fun_prop, fun t s => by
  --> ⊢ HasDerivAt (fun s => P3 ν (update t d s)) (dP3 d ν (update t d s)) s
  simpa [P3_split ν d, dP3] using (pv_der (ν d) s).mul_const (P3 (update ν d 0) t)⟩
lemma PD.ibp {d v w} (h : PD d v w) {p q : ℝ → ℝ} (hp : ∀ s, HasDerivAt p (q s) s) (hq : Continuous q) (ν : MI) :
    I3 (fun t => p (t d) * P3 (update ν d 0) t * w t) + I3 (fun t => q (t d) * P3 (update ν d 0) t * v t) =
    p 1 * mm (fun t => v (update t d 1)) (update ν d 0) - p 0 * mm (fun t => v (update t d 0)) (update ν d 0) := by
  have := h.c; have := h.c'
  --> this✝ : Continuous v;  this : Continuous w
  have : Continuous p := continuous_iff_continuousAt.2 fun s => (hp s).continuousAt
  rw [← I3_add (by fun_prop) (by fun_prop), I3_axis (by fun_prop) d, mm, mm, ← I3_mul, ← I3_mul, ← I3_sub (by fun_prop) (by fun_prop)]
  --> ⊢ (I3 fun t => I1 fun s => p (update t d s d) * P3 (update ν d 0) (update t d s) * w (update t d s) + q (update t d s d) * P3 (update ν d 0) (update t d s) * v (update t d s)) = I3 fun t => p 1 * (P3 (update ν d 0) t * v (update t d 1)) - p 0 * (P3 (update ν d 0) t * v (update t d 0))
  refine I3_congr fun t => ?_
  --> t : R3
  --> ⊢ (I1 fun s => p (update t d s d) * P3 (update ν d 0) (update t d s) * w (update t d s) + q (update t d s d) * P3 (update ν d 0) (update t d s) * v (update t d s)) = p 1 * (P3 (update ν d 0) t * v (update t d 1)) - p 0 * (P3 (update ν d 0) t * v (update t d 0))
  refine (I1_ftc (fun s => (((hp s).mul_const (P3 (update ν d 0) t)).mul (h.der t s)).congr_deriv ?_) (by fun_prop)).trans ?_ <;> simp <;> ring
lemma PD.sl {d v w} (h : PD d v w) (ν : MI) : I3 (fun t => t d * (1 - t d) * dP3 d ν t * w t) = (ν d * (ν d + 1)) * mm v ν := by
  have := h.ibp (ode (ν d)) (by fun_prop) ν
  --> this : ((I3 fun t => t d * (1 - t d) * dp (ν d) (t d) * P3 (update ν d 0) t * w t) + I3 fun t => -(↑(ν d) * (↑(ν d) + 1)) * pv (ν d) (t d) * P3 (update ν d 0) t * v t) = 1 * (1 - 1) * dp (ν d) 1 * mm (fun t => v (update t d 1)) (update ν d 0) - 0 * (1 - 0) * dp (ν d) 0 * mm (fun t => v (update t d 0)) (update ν d 0)
  simp only [mul_assoc, I3_mul] at this
  --> this : ((I3 fun t => t d * ((1 - t d) * (dp (ν d) (t d) * (P3 (update ν d 0) t * w t)))) + -(↑(ν d) * (↑(ν d) + 1)) * I3 fun t => pv (ν d) (t d) * (P3 (update ν d 0) t * v t)) = 1 * ((1 - 1) * (dp (ν d) 1 * …)) - 0 * ((1 - 0) * (dp (ν d) 0 * …))
  simp only [mm, dP3, P3_split ν d, mul_assoc]; /-> ⊢ (I3 fun t => t d * ((1 - t d) * (dp (ν d) (t d) * (P3 (update ν d 0) t * w t)))) = ↑(ν d) * ((↑(ν d) + 1) * I3 fun t => pv (ν d) (t d) * (P3 (update ν d 0) t * v t)) -/ linarith
lemma PD.mom {d v w} (h : PD d v w) {ν : MI} {q : ℕ} (hq : ν d ≤ q) : mm w ν =
    pv (ν d) 1 * mm (fun t => v (update t d 1)) (update ν d 0) - pv (ν d) 0 * mm (fun t => v (update t d 0)) (update ν d 0) - ∑ k ∈ range q, Dm (ν d) k * mm v (update ν d k) := by
  rw [← h.ibp (pv_der (ν d)) (by fun_prop), ← mm_sum _ _ _ h.c, eq_sub_iff_add_eq]
  --> ⊢ (mm w ν + I3 fun t => (∑ i ∈ range q, Dm (ν d) i * P3 (update ν d i) t) * v t) = (I3 fun t => pv (ν d) (t d) * P3 (update ν d 0) t * w t) + I3 fun t => dp (ν d) (t d) * P3 (update ν d 0) t * v t
  congr 1
  --> ⊢ mm w ν = I3 fun t => pv (ν d) (t d) * P3 (update ν d 0) t * w t
  · simp only [← P3_split, mm]
  --> ⊢ (I3 fun t => (∑ i ∈ range q, Dm (ν d) i * P3 (update ν d i) t) * v t) = I3 fun t => dp (ν d) (t d) * P3 (update ν d 0) t * v t
  · refine I3_congr fun t => ?_
    --> t : R3
    --> ⊢ (∑ i ∈ range q, Dm (ν d) i * P3 (update ν d i) t) * v t = dp (ν d) (t d) * P3 (update ν d 0) t * v t
    rw [sum_congr rfl fun k _ => by rw [P3_upd], dp_exp hq]; /-> ⊢ (∑ k ∈ range q, Dm (ν d) k * (pv k (t d) * P3 (update ν d 0) t)) * v t = (∑ k ∈ range q, Dm (ν d) k * pv k (t d)) * P3 (update ν d 0) t * v t -/ sexp
lemma poincare {v} {w : Fin 3 → R3 → ℝ} (h : ∀ d, PD d v (w d)) (q : ℕ) (h0 : ∀ ν ∈ bx fun _ => q, mm v ν = 0) :
    4*q*(q+1) * I3 (fun t => v t^2) ≤ ∑ d, I3 fun t => w d t^2 := by
  rcases Nat.eq_zero_or_pos q with rfl | hq
  --> h0 : ∀ ν ∈ bx fun x => 0, mm v ν = 0
  --> ⊢ (4 * ↑0 * (↑0 + 1) * I3 fun t => v t ^ 2) ≤ ∑ d, I3 fun t => w d t ^ 2
  · simpa using sum_nonneg fun d _ => I3_nonneg fun t _ => sq_nonneg (w d t)
  --> hq : q > 0
  rw [← le_div_iff₀' (by positivity)]
  --> ⊢ (I3 fun t => v t ^ 2) ≤ (∑ d, I3 fun t => w d t ^ 2) / (4 * ↑q * (↑q + 1))
  refine parseval (h 0).c fun s => ?_
  --> s : Finset MI  ⊢ ∑ i ∈ s, mm v i ^ 2 ≤ (∑ d, I3 fun t => w d t ^ 2) / (4 * ↑q * (↑q + 1))
  rw [le_div_iff₀' (by positivity)]
  --> ⊢ 4 * ↑q * (↑q + 1) * ∑ i ∈ s, mm v i ^ 2 ≤ ∑ d, I3 fun t => w d t ^ 2
  have this (d) : 4 * ∑ ν ∈ s, (ν d * (ν d + 1)) * (mm v ν * (2 * mm v ν - mm v ν)) ≤ I3 fun t => w d t^2 := by
    have c := (h d).c'
    --> c : Continuous (w d)
    have a := bessel0 s (w := fun t => t d * (1 - t d)) (fun ν => ν d * (ν d + 1)) (mm v) (mm v) (by fun_prop) c (dP3_cont d)
      (fun i _ j _ => by rw [(P3_PD d j).sl, P3_orth]) (h d).sl
    --> a : (I3 fun t => t d * (1 - t d) * (w d t - ∑ i ∈ s, mm v i * dP3 d i t) ^ 2) = (I3 fun t => t d * (1 - t d) * w d t ^ 2) - ∑ i ∈ s, ↑(i d) * (↑(i d) + 1) * (mm v i * (2 * mm v i - mm v i))
    have b := le_of_le_of_eq (I3_nonneg fun t ht => mul_nonneg (by nlinarith [ht d]) (sq_nonneg _)) a
    --> b : 0 ≤ (I3 fun t => t d * (1 - t d) * w d t ^ 2) - ∑ i ∈ s, ↑(i d) * (↑(i d) + 1) * (mm v i * (2 * mm v i - mm v i))
    have e : I3 (fun t => t d * (1 - t d) * w d t^2) ≤ I3 fun t => 1/4 * w d t^2 := I3_mono (by fun_prop) (by fun_prop) fun t _ => by nlinarith only [sq_nonneg ((2*t d-1) * w d t)]
    rw [I3_mul] at e; /-> e : (I3 fun t => t d * (1 - t d) * w d t ^ 2) ≤ 1 / 4 * I3 fun t => w d t ^ 2 -/ linarith
  refine le_trans ?_ (sum_le_sum fun d _ => this d)
  --> ⊢ … ≤ ∑ i, 4 * ∑ ν ∈ s, ↑(ν i) * (↑(ν i) + 1) * (mm v ν * (2 * mm v ν - mm v ν))
  simp only [mul_sum]; rw [sum_comm]
  --> ⊢ ∑ i ∈ s, 4 * ↑q * (↑q + 1) * mm v i ^ 2 ≤ ∑ y ∈ s, ∑ x, 4 * (↑(y x) * (↑(y x) + 1) * (mm v y * (2 * mm v y - mm v y)))
  refine sum_le_sum fun ν _ => ?_
  --> ν : MI;  x✝ : ν ∈ s
  --> ⊢ 4 * ↑q * (↑q + 1) * mm v ν ^ 2 ≤ ∑ x, 4 * (↑(ν x) * (↑(ν x) + 1) * (mm v ν * (2 * mm v ν - mm v ν)))
  by_cases hν : ν ∈ bx fun _ => q
  --> hν : ν ∈ bx fun x => q
  · simp [h0 ν hν]
  --> hν : ν ∉ bx fun x => q
  obtain ⟨d, hd⟩ : ∃ d, q ≤ ν d := by simpa [mem_bx] using hν
  rw [show mm v ν * (2 * mm v ν - mm v ν) = mm v ν^2 by ring]
  --> ⊢ 4 * ↑q * (↑q + 1) * mm v ν ^ 2 ≤ ∑ x, 4 * (↑(ν x) * (↑(ν x) + 1) * mm v ν ^ 2)
  refine le_trans ?_ (single_le_sum (fun _ _ => by positivity) (mem_univ d))
  --> ⊢ 4 * ↑q * (↑q + 1) * mm v ν ^ 2 ≤ 4 * (↑(ν d) * (↑(ν d) + 1) * mm v ν ^ 2)
  simp only [← mul_assoc]; /-> ⊢ 4 * ↑q * (↑q + 1) * mm v ν ^ 2 ≤ 4 * ↑(ν d) * (↑(ν d) + 1) * mm v ν ^ 2 -/ gcongr
end

section
/-! ## The inequality on one box -/
open Function (update)

lemma ne_top3 (d : Fin 3) : (d:ℕ) < 3 := d.2
lemma prod_err {p g s e : Fin 3 → ℝ} (h1 : ∀ d, |p d - g d| ≤ e d) (h2 : ∀ d, |g d| ≤ s d) : |∏ d, p d - ∏ d, g d| ≤ ∏ d, (s d + e d) - ∏ d, s d := by
  have k {p g S s p' g' S' s' : ℝ} (a : |p - g| ≤ S - s ∧ |g| ≤ s) (b : |p' - g'| ≤ S' - s' ∧ |g'| ≤ s') : |p*p' - g*g'| ≤ S*S' - s*s' ∧ |g*g'| ≤ s*s' := by
    have m {x y X Y : ℝ} (a : |x| ≤ X) (b : |y| ≤ Y) : |x*y| ≤ X*Y := by rw [abs_mul]; /-> ⊢ |x| * |y| ≤ X * Y -/ exact mul_le_mul a b (abs_nonneg _) ((abs_nonneg _).trans a)
    refine ⟨?_, m a.2 b.2⟩
    --> ⊢ |p * p' - g * g'| ≤ S * S' - s * s'
    obtain ⟨_, _⟩ := abs_le.1 (m a.1 b.1); obtain ⟨_, _⟩ := abs_le.1 (m a.1 b.2); obtain ⟨_, _⟩ := abs_le.1 (m a.2 b.1)
    --> left✝² : -((S - s) * (S' - s')) ≤ (p - g) * (p' - g')
    --> right✝² : (p - g) * (p' - g') ≤ (S - s) * (S' - s');  left✝¹ : -((S - s) * s') ≤ (p - g) * g'
    --> right✝¹ : (p - g) * g' ≤ (S - s) * s';  left✝ : -(s * (S' - s')) ≤ g * (p' - g')
    --> right✝ : g * (p' - g') ≤ s * (S' - s')
    rw [abs_le]; /-> ⊢ -(S * S' - s * s') ≤ p * p' - g * g' ∧ p * p' - g * g' ≤ S * S' - s * s' -/ constructor <;> linarith
  have a (d) : |p d - g d| ≤ (s d + e d) - s d ∧ |g d| ≤ s d := ⟨by simpa using h1 d, h2 d⟩
  simp only [Fin.prod_univ_three]; /-> ⊢ |p 0 * p 1 * p 2 - g 0 * g 1 * g 2| ≤ (s 0 + e 0) * (s 1 + e 1) * (s 2 + e 2) - s 0 * s 1 * s 2 -/ exact (k (k (a 0) (a 1)) (a 2)).1
lemma amgm {t : ℝ} (ht : 0 < t) (x y : ℝ) : 0 ≤ t * x^2 + 2*x*y + y^2/t := by
  rw [show t * x^2 + 2*x*y + y^2/t = (t*x+y)^2/t by field_simp; ring]; /-> ⊢ 0 ≤ (t * x + y) ^ 2 / t -/ positivity
lemma fdiv {b n : ℕ} (h : b < n) (a) : (a*n+b)/n = a := by rw [add_comm, Nat.add_mul_div_right _ _ (by omega), Nat.div_eq_of_lt h, zero_add]
lemma fmod {b n : ℕ} (h : b < n) (a) : (a*n+b)%n = b := Nat.mul_add_mod_of_lt h
lemma flt {a m b n : ℕ} (g : a < m) (h : b < n) : a*n+b < m*n := by nlinarith
lemma sum_off {o d : ℕ → ℕ} {n : ℕ} (h0 : o 0 = 0) (h : ∀ c < n, o (c+1) = o c + d c) (F : ℕ → ℝ) : ∑ i ∈ range (o n), F i = ∑ c ∈ range n, ∑ k ∈ range (d c), F (o c + k) := by
  induction n with
  | zero => simp [h0]
  | succ n ih => rw [h n (by omega), sum_range_add, sum_range_succ, ih fun c hc => h c (by omega)]
lemma sum_flat (m n : ℕ) (F : ℕ → ℝ) : ∑ i ∈ range (m*n), F i = ∑ c ∈ range m, ∑ k ∈ range n, F (c*n + k) :=
  sum_off (o := (· * n)) (by simp) (fun _ _ => by ring) F
lemma rsum {n : ℕ} {f g : ℕ → ℝ} (h : ∀ i < n, f i = g i) : ∑ i ∈ range n, f i = ∑ i ∈ range n, g i := sum_congr rfl fun i hi => h i (mem_range.1 hi)
lemma rle {n : ℕ} {f g : ℕ → ℝ} (h : ∀ i < n, f i ≤ g i) : ∑ i ∈ range n, f i ≤ ∑ i ∈ range n, g i := sum_le_sum fun i hi => h i (mem_range.1 hi)
def dc3 (q i : ℕ) : MI := fun d => dec q i d
abbrev cube (q : ℕ) := bx fun _ => q
lemma dc3_enc {q} {ν : MI} (h : ν ∈ cube q) : dc3 q ((ν 0 * q + ν 1) * q + ν 2) = ν := by
  rw [mem_bx] at h
  --> h : ∀ (d : Fin 3), ν d < q
  ext d; simp only [dc3, dec, fdiv (h _), fmod (h _)]; /-> d : Fin 3  ⊢ (if ↑d = 0 then ν 0 else if ↑d = 1 then ν 1 else ν 2) = ν d -/ fin_cases d <;> rfl
lemma dc3_mem {q i} (h : i < cub q) : dc3 q i ∈ cube q := by
  have : 0 < q := Nat.pos_of_ne_zero (by rintro rfl; /-> h : i < cub 0  ⊢ False -/ simp [cub] at h)
  exact mem_bx.2 (all3.2 ⟨by simpa [dc3, dec, cub, Nat.div_lt_iff_lt_mul this] using h, Nat.mod_lt _ this, Nat.mod_lt _ this⟩)
lemma enc_dc3 (q i) : (dc3 q i 0 * q + dc3 q i 1) * q + dc3 q i 2 = i := by simp [dc3, dec, Nat.div_add_mod']
lemma sum_cube (q) (F : MI → ℝ) : ∑ ν ∈ cube q, F ν = ∑ i ∈ range (cub q), F (dc3 q i) :=
  (sum_nbij' (dc3 q) (fun ν => (ν 0 * q + ν 1) * q + ν 2) (fun _ h => dc3_mem (mem_range.1 h))
    (fun _ h => mem_range.2 (flt (flt (mem_bx.1 h 0) (mem_bx.1 h 1)) (mem_bx.1 h 2))) (fun i _ => enc_dc3 q i) (fun _ h => dc3_enc h) fun _ _ => rfl).symm

def qf (n : ℕ) (M : ℕ → ℕ → ℝ) (x : ℕ → ℝ) : ℝ := ∑ i ∈ range n, ∑ j ∈ range n, x i * M i j * x j
lemma qf_add (n) (A B : ℕ → ℕ → ℝ) (x) : qf n (fun i j => A i j + B i j) x = qf n A x + qf n B x := by unfold qf; sexp
lemma qf_sub (n) (A B : ℕ → ℕ → ℝ) (x) : qf n (fun i j => A i j - B i j) x = qf n A x - qf n B x := by unfold qf; sexp
lemma qf_mul (n c) (A : ℕ → ℕ → ℝ) (x) : qf n (fun i j => c * A i j) x = c * qf n A x := by unfold qf; sexp
lemma qf_sum {ι : Type*} (s : Finset ι) (n) (A : ι → ℕ → ℕ → ℝ) (x) : qf n (fun i j => ∑ k ∈ s, A k i j) x = ∑ k ∈ s, qf n (A k) x := by
  classical
  induction s using Finset.induction_on with
  | empty => simp [qf]
  | insert a s h ih => simp only [sum_insert h, qf_add, ih]
lemma qf_rk (n) (a b x : ℕ → ℝ) : qf n (fun i j => a i * b j) x = (∑ i ∈ range n, a i * x i) * ∑ i ∈ range n, b i * x i := by rw [qf, sum_mul_sum]; sring
lemma qf_congr {n A B x y} (h : ∀ i < n, ∀ j < n, A i j = B i j) (g : ∀ i < n, x i = y i) : qf n A x = qf n B y :=
  rsum fun i hi => rsum fun j hj => by rw [h i hi j hj, g i hi, g j hj]
lemma qf_vec {n A x y} (g : ∀ i < n, x i = y i) : qf n A x = qf n A y := qf_congr (fun _ _ _ _ => rfl) g
lemma qf_mat {n A B x} (h : ∀ i < n, ∀ j < n, A i j = B i j) : qf n A x = qf n B x := qf_congr h fun _ _ => rfl
lemma qf_ind (n x) : qf n (fun i j => ind i j) x = ∑ i ∈ range n, x i^2 := rsum fun i hi => by simp [ind, hi, sq]
lemma qf_tr (n A x) : qf n (fun i j => A j i) x = qf n A x := by rw [qf, sum_comm, qf]; sring
lemma qf_tri (n) (A : ℕ → ℕ → ℝ) (x) (h : ∀ i j, A i j = A j i) : qf n (fun i j => if i < j then 0 else tri i j * A i j) x = qf n A x := by
  have := qf_tr n (fun i j => if i < j then 0 else tri i j * A i j) x
  --> this : qf n (fun i j => if j < i then 0 else tri j i * A j i) x = qf n (fun i j => if i < j then 0 else tri i j * A i j) x
  have e : qf n (fun i j => (if i < j then 0 else tri i j * A i j) + (if j < i then 0 else tri j i * A j i)) x = qf n (fun i j => 2 * A i j) x :=
    qf_mat fun i _ j _ => by rw [h j i]; unfold tri; /-> i : ℕ;  x✝¹ : i < n;  j : ℕ;  x✝ : j < n  ⊢ ((if i < j then 0 else (if i = j then 1 else 2) * A i j) + if j < i then 0 else (if j = i then 1 else 2) * A i j) = 2 * A i j -/ split_ifs <;> first | omega | ring
  rw [qf_add, qf_mul] at e; /-> e : qf n (fun i j => if i < j then 0 else tri i j * A i j) x + qf n (fun i j => …) x = 2 * qf n A x -/ linarith
lemma sum_pos_map {n m : ℕ} (p l : ℕ → ℕ) (h1 : ∀ i < n, m ≤ p i ∨ l (p i) = i) (h2 : ∀ a < m, l a < n ∧ p (l a) = a) (F : ℕ → ℕ → ℝ) :
    ∑ i ∈ range n, (if p i < m then F i (p i) else 0) = ∑ a ∈ range m, F (l a) a := by
  rw [← sum_filter]
  --> ⊢ ∑ a ∈ range n with p a < m, F a (p a) = ∑ a ∈ range m, F (l a) a
  refine sum_nbij' p l ?_ ?_ ?_ ?_ ?_ <;> simp only [mem_filter, mem_range] <;> grind
lemma qf_pos {n m : ℕ} (p l : ℕ → ℕ) (h1 : ∀ i < n, m ≤ p i ∨ l (p i) = i) (h2 : ∀ a < m, l a < n ∧ p (l a) = a) (A : ℕ → ℕ → ℝ) (x) :
    qf n (fun i j => if p i < m ∧ p j < m then A (p i) (p j) else 0) x = qf m A fun a => x (l a) := by
  refine Eq.trans (rsum fun i _ => ?_) (sum_pos_map p l h1 h2 fun i a => ∑ b ∈ range m, x i * A a b * x (l b))
  --> i : ℕ;  x✝ : i < n
  --> ⊢ ∑ j ∈ range n, x i * … i j * x j = if p i < m then ∑ b ∈ range m, x i * A (p i) b * x (l b) else 0
  rw [← sum_pos_map p l h1 h2 fun j b => x i * A (p i) b * x j]
  --> ⊢ … = if p i < m then ∑ i_1 ∈ range n, if p i_1 < m then x i * A (p i) (p i_1) * x i_1 else 0 else 0
  by_cases h : p i < m <;> simp [h]
lemma qf_le {n m : ℕ} (h : m ≤ n) (A : ℕ → ℕ → ℝ) (x) : qf n (fun i j => if i < m ∧ j < m then A i j else 0) x = qf m A x :=
  qf_pos (fun i => i) (fun i => i) (by simp) (by grind) A x

def tailv (q : ℕ) (v : R3 → ℝ) (t : R3) : ℝ := v t - ∑ ν ∈ cube q, mm v ν * P3 ν t
def tailw (q : ℕ) (d : Fin 3) (v w : R3 → ℝ) (t : R3) : ℝ := w t - ∑ ν ∈ cube q, mm v ν * dP3 d ν t
lemma PD.tail {d v w} (h : PD d v w) (q) : PD d (tailv q v) (tailw q d v w) :=
  ⟨h.c.sub (by fun_prop), h.c'.sub (by fun_prop), fun t s => (h.der t s).sub (HasDerivAt.fun_sum fun ν _ => ((P3_PD d ν).der t s).const_mul _)⟩
lemma mm_sub {v} (hv : Continuous v) (s : Finset MI) (c : MI → ℝ) (F : MI → R3 → ℝ) (hF : ∀ i, Continuous (F i)) (μ) :
    mm (fun t => v t - ∑ ν ∈ s, c ν * F ν t) μ = mm v μ - ∑ ν ∈ s, c ν * mm (F ν) μ := by
  simp only [mm, mul_sub]; rw [I3_sub (by fun_prop) (by fun_prop)]; congr 1
  --> ⊢ (I3 fun t => P3 μ t * ∑ ν ∈ s, c ν * F ν t) = ∑ ν ∈ s, c ν * I3 fun t => P3 μ t * F ν t
  exact I3_lin _ _ _ (by fun_prop) fun t => by sexp
lemma mm_tailv {v} (hv : Continuous v) (q μ) : mm (tailv q v) μ = if μ ∈ cube q then 0 else mm v μ := by
  unfold tailv; rw [mm_sub hv _ _ _ P3_cont]; /-> ⊢ mm v μ - ∑ ν ∈ cube q, mm v ν * mm (P3 ν) μ = if μ ∈ cube q then 0 else mm v μ -/ split_ifs <;> simp [P3_orth, *]
abbrev gbx (q : ℕ) (d : Fin 3) := bx fun e => qd q d e
lemma gbx_le {q d μ} (h : μ ∈ gbx q d) : μ d ≤ q := by simpa [qd] using mem_bx.1 h d
lemma mm_tailw {d v w} (h : PD d v w) {q μ} (hμ : μ ∈ gbx q d) : mm (tailw q d v w) μ = mm w μ - ∑ k ∈ range q, Dm k (μ d) * mm v (update μ d k) := by
  unfold tailw; rw [mm_sub h.c' _ _ _ (dP3_cont d)]; congr 1
  --> ⊢ ∑ ν ∈ cube q, mm v ν * mm (dP3 d ν) μ = ∑ k ∈ range q, Dm k (μ d) * mm v (update μ d k)
  have a (ν) (hν : ν ∈ cube q) : mm (dP3 d ν) μ = ∑ k ∈ range q, if ν = update μ d k then Dm k (μ d) else 0 := by
    have h1 := mem_bx.1 hν d
    --> h1 : ν d < q
    have : mm (dP3 d ν) μ = ∑ k ∈ range (q+1), Dm (ν d) k * mm (P3 (update ν d k)) μ := I3_lin _ _ _ (by fun_prop) fun t => by
      --> t : R3  ⊢ P3 μ t * dP3 d ν t = ∑ i ∈ range (q + 1), Dm (ν d) i * (P3 μ t * P3 (update ν d i) t)
      rw [sum_congr rfl fun k _ => by rw [P3_upd], dP3, dp_exp (N := q+1) (by omega)]; /-> ⊢ P3 μ t * ((∑ k ∈ range (q + 1), Dm (ν d) k * pv k (t d)) * P3 (update ν d 0) t) = ∑ k ∈ range (q + 1), Dm (ν d) k * (P3 μ t * (pv k (t d) * P3 (update ν d 0) t)) -/ sexp
    simp only [this, P3_orth, Function.eq_update_iff, ite_and, mul_ite, mul_zero, mul_one, sum_ite_eq, mem_range, h1, Nat.lt_succ_of_le (gbx_le hμ), if_true]
    --> ⊢ (if ∀ (x : Fin 3), x ≠ d → μ x = ν x then Dm (ν d) (μ d) else 0) = if ∀ (x : Fin 3), x ≠ d → ν x = μ x then Dm (ν d) (μ d) else 0
    exact if_congr (by grind) rfl rfl
  rw [sum_congr rfl fun ν hν => by rw [a ν hν, mul_sum], sum_comm]
  --> ⊢ (∑ y ∈ range q, ∑ x ∈ cube q, mm v x * if x = update μ d y then Dm y (μ d) else 0) = …
  refine rsum fun k hk => ?_
  --> k : ℕ;  hk : k < q
  --> ⊢ (∑ x ∈ cube q, mm v x * if x = update μ d k then Dm k (μ d) else 0) = Dm k (μ d) * mm v (update μ d k)
  have : update μ d k ∈ cube q := mem_bx.2 fun e => by
    --> e : Fin 3  ⊢ update μ d k e < q
    by_cases he : e = d
    --> he : e = d
    · simp [he, hk]
    --> he : ¬e = d
    · simpa [qd, Fin.val_inj, he] using mem_bx.1 hμ e
  simp [this, mul_comm]
lemma kin_bound {d v w} (h : PD d v w) (q) {k θ : ℝ} (hk : θ ≤ k) :
    k * ∑ μ ∈ gbx q d, mm w μ^2 - θ * ∑ μ ∈ gbx q d, mm (tailw q d v w) μ^2 + θ * I3 (fun t => tailw q d v w t^2) ≤ k * I3 (fun t => w t^2) ∨ θ < 0 := by
  refine (le_or_gt 0 θ).imp (fun h0 => ?_) id
  --> h0 : 0 ≤ θ  ⊢ … ≤ k * I3 fun t => w t ^ 2
  have a := bessel_le (gbx q d) (fun i => i) (Set.injOn_id _) h.c'
  --> a : ∑ i ∈ gbx q d, mm w i ^ 2 ≤ I3 fun t => w t ^ 2
  have : ∑ ν ∈ cube q, mm v ν • dP3 d ν ∈ Submodule.span ℝ (P3 '' (gbx q d)) := by
    refine Submodule.sum_mem _ fun ν hν => Submodule.smul_mem _ _ ?_
    --> ν : MI;  hν : ν ∈ cube q  ⊢ dP3 d ν ∈ Submodule.span ℝ (P3 '' ↑(gbx q d))
    have : dP3 d ν = ∑ k ∈ range q, Dm (ν d) k • P3 (update ν d k) := by
      ext t; simp only [Finset.sum_apply, Pi.smul_apply, smul_eq_mul]
      --> t : R3  ⊢ dP3 d ν t = ∑ x ∈ range q, Dm (ν d) x * P3 (update ν d x) t
      rw [sum_congr rfl fun k _ => by rw [P3_upd], dP3, dp_exp (mem_bx.1 hν d).le]; /-> ⊢ (∑ k ∈ range q, Dm (ν d) k * pv k (t d)) * P3 (update ν d 0) t = ∑ k ∈ range q, Dm (ν d) k * (pv k (t d) * P3 (update ν d 0) t) -/ sexp
    rw [this]
    --> ⊢ ∑ k ∈ range q, Dm (ν d) k • P3 (update ν d k) ∈ Submodule.span ℝ (P3 '' ↑(gbx q d))
    refine Submodule.sum_mem _ fun k hk => Submodule.smul_mem _ _ (Submodule.subset_span ⟨_, mem_bx.2 fun e => ?_, rfl⟩)
    --> hk✝ : θ ≤ k✝;  k : ℕ;  hk : k ∈ range q;  e : Fin 3  ⊢ update ν d k e < qd q ↑d ↑e
    by_cases he : e = d
    --> he : e = d
    · simp [he, qd, (mem_range.1 hk).le]
    --> he : ¬e = d
    · simpa [qd, Fin.val_inj, he] using mem_bx.1 hν e
  obtain ⟨c, hc⟩ := (Submodule.mem_span_image_finset_iff_exists_fun' ℝ).1 this
  --> c : MI → ℝ;  hc : ∑ i ∈ gbx q d, c i • P3 i = ∑ ν ∈ cube q, mm v ν • dP3 d ν
  have b := bessel (gbx q d) (fun i => i) (Set.injOn_id _) h.c' c
  --> b : (I3 fun t => (w t - ∑ i ∈ gbx q d, c i * P3 i t) ^ 2) = (I3 fun t => w t ^ 2) - ∑ i ∈ gbx q d, c i * (2 * mm w i - c i)
  have e : tailw q d v w = fun t => w t - ∑ i ∈ gbx q d, c i * P3 i t := funext fun t => by simpa [tailw] using (congrFun hc t).symm
  have f : ∑ μ ∈ gbx q d, mm (tailw q d v w) μ^2 = ∑ μ ∈ gbx q d, mm w μ^2 - ∑ i ∈ gbx q d, c i * (2 * mm w i - c i) := by
    rw [← sum_sub_distrib]; refine sum_congr rfl fun μ hμ => ?_
    --> μ : MI;  hμ : μ ∈ gbx q d  ⊢ mm (tailw q d v w) μ ^ 2 = mm w μ ^ 2 - c μ * (2 * mm w μ - c μ)
    rw [e, mm_sub h.c' _ _ _ P3_cont]; simp [P3_orth, hμ]; /-> ⊢ (mm w μ - c μ) ^ 2 = mm w μ ^ 2 - c μ * (2 * mm w μ - c μ) -/ ring
  rw [f]; simp only [e, b]; /-> ⊢ k * ∑ μ ∈ gbx q d, mm w μ ^ 2 - θ * (∑ μ ∈ gbx q d, mm w μ ^ 2 - ∑ i ∈ gbx q d, c i * (2 * mm w i - c i)) + θ * ((I3 fun t => w t ^ 2) - ∑ i ∈ gbx q d, c i * (2 * mm w i - c i)) ≤ k * I3 fun t => w t ^ 2 -/ nlinarith only [a, hk]

lemma pot_bound {v V : R3 → ℝ} (hv : Continuous v) (hV : Continuous V) {q N : ℕ} (hN : q ≤ N) (y : MI → ℝ)
    (hy : ∀ t, V t * ∑ ν ∈ cube q, mm v ν * P3 ν t = ∑ μ ∈ cube N, y μ * P3 μ t) {m τ : ℝ} (hτ : 0 < τ) (hm : ∀ t : R3, (∀ d, 0 < t d ∧ t d < 1) → m ≤ V t) :
    ∑ μ ∈ cube q, y μ * mm v μ - (∑ μ ∈ cube N, (if μ ∈ cube q then 0 else y μ)^2) / τ + (m - τ) * I3 (fun t => tailv q v t^2) ≤ I3 fun t => V t * v t^2 := by
  have he : Continuous (tailv q v) := hv.sub (by fun_prop)
  have a : I3 (fun t => (∑ μ ∈ cube N, y μ * P3 μ t) * v t + (∑ μ ∈ cube N, y μ * P3 μ t) * tailv q v t + m * tailv q v t^2) ≤ I3 fun t => V t * v t^2 :=
    I3_mono (by fun_prop) (by fun_prop) fun t ht => by
      --> t : R3;  ht : ∀ (d : Fin 3), 0 < t d ∧ t d < 1
      --> ⊢ (∑ μ ∈ cube N, y μ * P3 μ t) * v t + (∑ μ ∈ cube N, y μ * P3 μ t) * tailv q v t + m * tailv q v t ^ 2 ≤ V t * v t ^ 2
      grw [hm t ht]; rw [← hy, tailv]; /-> ⊢ (V t * ∑ ν ∈ cube q, mm v ν * P3 ν t) * v t + (V t * ∑ ν ∈ cube q, mm v ν * P3 ν t) * (v t - ∑ ν ∈ cube q, mm v ν * P3 ν t) + V t * (v t - ∑ ν ∈ cube q, mm v ν * P3 ν t) ^ 2 ≤ V t * v t ^ 2 -/ exact le_of_eq (by ring)
  rw [I3_add (by fun_prop) (by fun_prop), I3_add (by fun_prop) (by fun_prop), I3_mul, mm_sum _ _ _ hv, mm_sum _ _ _ he] at a
  --> a : (∑ i ∈ cube N, y i * mm v i + ∑ i ∈ cube N, y i * mm (tailv q v) i + m * I3 fun t => tailv q v t ^ 2) ≤ I3 fun t => V t * v t ^ 2
  have b := mul_le_mul_of_nonneg_left (bessel_le (cube N) (fun i => i) (Set.injOn_id _) he) hτ.le
  --> b : τ * ∑ i ∈ cube N, mm (tailv q v) i ^ 2 ≤ τ * I3 fun t => tailv q v t ^ 2
  have c : ∑ μ ∈ cube N, ((if μ ∈ cube q then y μ * mm v μ else 0) - (if μ ∈ cube q then 0 else y μ)^2 / τ) ≤ ∑ μ ∈ cube N, (y μ * mm v μ + y μ * mm (tailv q v) μ + τ * mm (tailv q v) μ^2) :=
    sum_le_sum fun μ _ => by
      --> μ : MI;  x✝ : μ ∈ cube N
      --> ⊢ (if μ ∈ cube q then y μ * mm v μ else 0) - (if μ ∈ cube q then 0 else y μ) ^ 2 / τ ≤ y μ * mm v μ + y μ * mm (tailv q v) μ + τ * mm (tailv q v) μ ^ 2
      rw [mm_tailv hv]; split_ifs
      --> h✝ : μ ∈ cube q  ⊢ y μ * mm v μ - 0 ^ 2 / τ ≤ y μ * mm v μ + y μ * 0 + τ * 0 ^ 2
      · simp
      --> h✝ : μ ∉ cube q  ⊢ 0 - y μ ^ 2 / τ ≤ y μ * mm v μ + y μ * mm v μ + τ * mm v μ ^ 2
      · linarith only [amgm hτ (mm v μ) (y μ)]
  rw [sum_sub_distrib, sum_add_distrib, sum_add_distrib, ← mul_sum, ← sum_div, sum_ite_mem, inter_eq_right.2 fun μ h => mem_bx.2 fun d => (mem_bx.1 h d).trans_le hN] at c
  --> c : ∑ i ∈ bx fun d => q, y i * mm v i - (∑ i ∈ cube N, (if i ∈ cube q then 0 else y i) ^ 2) / τ ≤ ∑ x ∈ cube N, y x * mm v x + ∑ x ∈ cube N, y x * mm (tailv q v) x + τ * ∑ i ∈ cube N, mm (tailv q v) i ^ 2
  linarith

def Vp (t c : ℕ) (x : R3) : ℝ := ∑ κ ∈ cube (LD t c), V3 t c (κ 0) (κ 1) (κ 2) * P3 κ x
@[fun_prop] lemma Vp_cont (t c) : Continuous (Vp t c) := by unfold Vp; /-> ⊢ Continuous fun x => ∑ κ ∈ cube (LD t c), V3 t c (κ 0) (κ 1) (κ 2) * P3 κ x -/ fun_prop
def Mx (t c : ℕ) (ν μ : MI) : ℝ := ∑ κ ∈ cube (LD t c), V3 t c (κ 0) (κ 1) (κ 2) * ∏ d, T3 (κ d) (ν d) (μ d)
lemma M3_eq {t c : ℕ} (hD : 0 < LD t c) {i} (hi : i < cub (nq t c)) (j) : M3 t c i j = Mx t c (dc3 (nq t c) i) (dc3 (LN t c) j) := by
  have hq : 0 < nq t c := (Nat.zero_le _).trans_lt (mem_bx.1 (dc3_mem hi) 0)
  have hN : 0 < LN t c := by unfold LN; /-> ⊢ 0 < LD t c + nq t c - 1 -/ omega
  simp only [M3, Mx, sum_bx]
  --> ⊢ ∑ a ∈ range (LD t c), get2 t c (i % (nq t c * nq t c)) (j % (LN t c * LN t c)) a * T3 a (dec (nq t c) i 0) (dec (LN t c) j 0) = ∑ a ∈ range (LD t c), ∑ b ∈ range (LD t c), ∑ c_1 ∈ range (LD t c), V3 t c (v3 a b c_1 0) (v3 a b c_1 1) (v3 a b c_1 2) * ∏ d, T3 (v3 a b c_1 d) (dc3 (nq t c) i d) (dc3 (LN t c) j d)
  refine rsum fun a ha => ?_
  --> a : ℕ;  ha : a < LD t c
  --> ⊢ get2 t c (i % (nq t c * nq t c)) (j % (LN t c * LN t c)) a * T3 a (dec (nq t c) i 0) (dec (LN t c) j 0) = ∑ b ∈ range (LD t c), ∑ c_1 ∈ range (LD t c), V3 t c (v3 a b c_1 0) (v3 a b c_1 1) (v3 a b c_1 2) * ∏ d, T3 (v3 a b c_1 d) (dc3 (nq t c) i d) (dc3 (LN t c) j d)
  have g (i j) (hj : j < LN t c * LN t c) : get2 t c i j a = M2 t c i j a := by
    simp only [get2]; split_ifs with h
    --> h : ow2 ((pt2 t c + ((i * (LN t c * LN t c) + j) * LD t c + a)) / 512) 0 = t ∧ ow2 ((pt2 t c + ((i * (LN t c * LN t c) + j) * LD t c + a)) / 512) 1 = c
    --> ⊢ tab2 (pt2 t c + ((i * (LN t c * LN t c) + j) * LD t c + a)) = M2 t c i j a
    · simp only [tab2, h.1, h.2, Nat.add_sub_cancel_left, fdiv ha, fmod ha, fdiv hj, fmod hj]
    --> h : ¬(ow2 ((pt2 t c + ((i * (LN t c * LN t c) + j) * LD t c + a)) / 512) 0 = t ∧ ow2 ((pt2 t c + ((i * (LN t c * LN t c) + j) * LD t c + a)) / 512) 1 = c)
    --> ⊢ M2 t c i j a = M2 t c i j a
    · rfl
  rw [g _ _ (Nat.mod_lt _ (by positivity)), M2, sum_mul]
  --> ⊢ ∑ i_1 ∈ range (LD t c), M1 t c a (i % (nq t c * nq t c) % nq t c) (j % (LN t c * LN t c) % LN t c) i_1 * T3 i_1 (i % (nq t c * nq t c) / nq t c % nq t c) (j % (LN t c * LN t c) / LN t c % LN t c) * … = …
  refine rsum fun b hb => ?_
  --> b : ℕ;  hb : b < LD t c
  --> ⊢ M1 t c a (i % (nq t c * nq t c) % nq t c) (j % (LN t c * LN t c) % LN t c) b * T3 b … … * … = …
  simp [M1, ha, hb, Nat.mod_lt _ hq, Nat.mod_lt _ hN, Fin.prod_univ_three, dc3, dec, Nat.mod_mul_right_div_self]
  --> ⊢ (∑ x ∈ range (LD t c), V3 t c a b x * T3 x (i % nq t c) (j % LN t c)) * T3 b (i / nq t c % nq t c) (j / LN t c % LN t c) * T3 a (i / nq t c / nq t c) (j / LN t c / LN t c) = ∑ c_1 ∈ range (LD t c), V3 t c a b c_1 * (T3 a (i / nq t c / nq t c) (j / LN t c / LN t c) * T3 b (i / nq t c % nq t c) (j / LN t c % LN t c) * T3 c_1 (i % nq t c) (j % LN t c))
  sexp
lemma HP_eq {t c : ℕ} (hD : 0 < LD t c) (ho : ∀ r < cub (nq t c) * cub (LN t c), ow3 ((pt3 t c + r)/512) 0 = t ∧ ow3 ((pt3 t c + r)/512) 1 = c) (m : MI → ℝ) :
    qf (cub (nq t c)) (HP t c) (fun i => m (dc3 (nq t c) i)) = ∑ μ ∈ cube (nq t c), (∑ ν ∈ cube (nq t c), Mx t c ν μ * m ν) * m μ + Lsh t c * ∑ μ ∈ cube (nq t c), m μ^2
    - 1 / Lt t c * ∑ μ ∈ cube (LN t c), (if μ ∈ cube (nq t c) then 0 else ∑ ν ∈ cube (nq t c), Mx t c ν μ * m ν)^2 := by
  unfold HP
  --> ⊢ (qf (cub (nq t c)) (fun i j => M3 t c i ((dec (nq t c) j 0 * LN t c + dec (nq t c) j 1) * LN t c + dec (nq t c) j 2) + Lsh t c * ind i j - 1 / Lt t c * if i < j then 0 else tri i j * MG t c i j) fun i => m (dc3 (nq t c) i)) = …
  rw [qf_sub, qf_add, qf_mul, qf_mul, qf_ind, qf_tri _ _ _ fun i j => by simp only [MG]; /-> i j : ℕ  ⊢ ∑ m ∈ range (cub (LN t c)), tab3 (pt3 t c + i * cub (LN t c) + m) * tab3 (pt3 t c + j * cub (LN t c) + m) = ∑ m ∈ range (cub (LN t c)), tab3 (pt3 t c + j * cub (LN t c) + m) * tab3 (pt3 t c + i * cub (LN t c) + m) -/ sring]
  --> ⊢ ((qf (cub (nq t c)) (fun i j => …) fun i => m (dc3 (nq t c) i)) + Lsh t c * ∑ i ∈ range (cub (nq t c)), m (dc3 (nq t c) i) ^ 2 - 1 / Lt t c * qf (cub (nq t c)) (MG t c) fun i => m (dc3 (nq t c) i)) = …
  simp only [sum_cube]; congr 2
  --> ⊢ … = ∑ i ∈ range (cub (nq t c)), (∑ i_1 ∈ range (cub (nq t c)), Mx t c (dc3 (nq t c) i_1) (dc3 (nq t c) i) * m (dc3 (nq t c) i_1)) * m (dc3 (nq t c) i)
  · rw [qf, sum_comm]; refine rsum fun j hj => ?_
    --> j : ℕ;  hj : j < cub (nq t c)
    --> ⊢ ∑ x ∈ range (cub (nq t c)), m (dc3 (nq t c) x) * M3 t c x … * m (dc3 (nq t c) j) = (∑ i ∈ range (cub (nq t c)), Mx t c (dc3 (nq t c) i) (dc3 (nq t c) j) * m (dc3 (nq t c) i)) * m (dc3 (nq t c) j)
    rw [sum_mul]; refine rsum fun i hi => ?_
    --> i : ℕ;  hi : i < cub (nq t c)
    --> ⊢ m (dc3 (nq t c) i) * M3 t c i … * m (dc3 (nq t c) j) = … * m (dc3 (nq t c) j)
    have : dc3 (LN t c) ((dec (nq t c) j 0 * LN t c + dec (nq t c) j 1) * LN t c + dec (nq t c) j 2) = dc3 (nq t c) j :=
      dc3_enc (ν := dc3 (nq t c) j) (mem_bx.2 fun d => (mem_bx.1 (dc3_mem hj) d).trans_le (by unfold LN; /-> d : Fin 3  ⊢ nq t c ≤ LD t c + nq t c - 1 -/ omega))
    rw [M3_eq hD hi, this]; /-> ⊢ m (dc3 (nq t c) i) * … * m (dc3 (nq t c) j) = Mx t c (dc3 (nq t c) i) (dc3 (nq t c) j) * m (dc3 (nq t c) i) * m (dc3 (nq t c) j) -/ ring
  --> ⊢ (qf (cub (nq t c)) (MG t c) fun i => m (dc3 (nq t c) i)) = ∑ i ∈ range (cub (LN t c)), (if dc3 (LN t c) i ∈ cube (nq t c) then 0 else ∑ i_1 ∈ range (cub (nq t c)), Mx t c (dc3 (nq t c) i_1) (dc3 (LN t c) i) * m (dc3 (nq t c) i_1)) ^ 2
  have a {i m} (hi : i < cub (nq t c)) (hm : m < cub (LN t c)) : tab3 (pt3 t c + i * cub (LN t c) + m) = M4 t c i m := by
    simp only [tab3, add_assoc, ho _ (flt hi hm), Nat.add_sub_cancel_left, fdiv hm, fmod hm, Nat.mod_eq_of_lt hi]
  rw [qf_mat (B := fun i j => ∑ m ∈ range (cub (LN t c)), M4 t c i m * M4 t c j m) fun i hi j hj => by simp only [MG]; exact rsum fun m hm => by rw [a hi hm, a hj hm], qf_sum]
  --> ⊢ (∑ k ∈ range (cub (LN t c)), qf (cub (nq t c)) (fun i j => M4 t c i k * M4 t c j k) fun i => m (dc3 (nq t c) i)) = …
  refine rsum fun k hk => ?_
  --> k : ℕ;  hk : k < cub (LN t c)
  --> ⊢ (qf (cub (nq t c)) … fun i => m (dc3 (nq t c) i)) = (if dc3 (LN t c) k ∈ cube (nq t c) then 0 else ∑ i ∈ range (cub (nq t c)), Mx t c (dc3 (nq t c) i) (dc3 (LN t c) k) * m (dc3 (nq t c) i)) ^ 2
  rw [qf_rk, ← sq]; congr 1
  --> ⊢ ∑ i ∈ range (cub (nq t c)), M4 t c i k * m (dc3 (nq t c) i) = if dc3 (LN t c) k ∈ cube (nq t c) then 0 else …
  have : dc3 (LN t c) k ∈ cube (nq t c) ↔ dec (LN t c) k 0 < nq t c ∧ dec (LN t c) k 1 < nq t c ∧ dec (LN t c) k 2 < nq t c := mem_bx.trans all3
  simp only [M4, this]; split_ifs
  --> h✝ : dec (LN t c) k 0 < nq t c ∧ dec (LN t c) k 1 < nq t c ∧ dec (LN t c) k 2 < nq t c
  --> ⊢ ∑ x ∈ range (cub (nq t c)), 0 * m (dc3 (nq t c) x) = 0
  · simp
  --> h✝ : ¬(dec (LN t c) k 0 < nq t c ∧ dec (LN t c) k 1 < nq t c ∧ dec (LN t c) k 2 < nq t c)
  --> ⊢ ∑ x ∈ range (cub (nq t c)), M3 t c x k * m (dc3 (nq t c) x) = …
  · exact rsum fun i hi => by rw [M3_eq hD hi]
lemma Vmin_le (t c) (x : R3) (hx : ∀ d, 0 < x d ∧ x d < 1) : Vmin t c ≤ Vp t c x := by
  rw [Vmin, Vp, sum_bx]
  --> ⊢ (∑ a ∈ range (LD t c), ∑ b ∈ range (LD t c), ∑ k ∈ range (LD t c), if a + b + k = 0 then V3 t c a b k else -(|V3 t c a b k| * (sn a * sn b * sn k))) ≤ ∑ a ∈ range (LD t c), ∑ b ∈ range (LD t c), ∑ c_1 ∈ range (LD t c), V3 t c (v3 a b c_1 0) (v3 a b c_1 1) (v3 a b c_1 2) * P3 (v3 a b c_1) x
  refine rle fun a _ => rle fun b _ => rle fun k _ => ?_
  --> a : ℕ;  x✝² : a < LD t c;  b : ℕ;  x✝¹ : b < LD t c;  k : ℕ;  x✝ : k < LD t c
  --> ⊢ (if a + b + k = 0 then V3 t c a b k else …) ≤ V3 t c (v3 a b k 0) (v3 a b k 1) (v3 a b k 2) * P3 (v3 a b k) x
  simp only [P3, Fin.prod_univ_three, v3_0, v3_1, v3_2]
  --> ⊢ … ≤ V3 t c a b k * (pv a (x 0) * pv b (x 1) * pv k (x 2))
  split_ifs with h
  --> h : a + b + k = 0  ⊢ V3 t c a b k ≤ V3 t c a b k * (pv a (x 0) * pv b (x 1) * pv k (x 2))
  · obtain ⟨rfl, rfl, rfl⟩ : a = 0 ∧ b = 0 ∧ k = 0 := by omega
    --> ⊢ V3 t c 0 0 0 ≤ V3 t c 0 0 0 * (pv 0 (x 0) * pv 0 (x 1) * pv 0 (x 2))
    simp
  --> h : ¬a + b + k = 0
  --> ⊢ -(|V3 t c a b k| * (sn a * sn b * sn k)) ≤ V3 t c a b k * (pv a (x 0) * pv b (x 1) * pv k (x 2))
  refine neg_le_of_abs_le ?_
  --> ⊢ |V3 t c a b k * (pv a (x 0) * pv b (x 1) * pv k (x 2))| ≤ |V3 t c a b k| * (sn a * sn b * sn k)
  have := sn_pos a; have := sn_pos b
  --> this✝ : 0 < sn a;  this : 0 < sn b
  simp only [abs_mul]; /-> ⊢ |V3 t c a b k| * (|pv a (x 0)| * |pv b (x 1)| * |pv k (x 2)|) ≤ |V3 t c a b k| * (sn a * sn b * sn k) -/ gcongr <;> exact pv_bound _ (hx _).1.le (hx _).2.le

def locv (q : ℕ) (v : R3 → ℝ) (i : ℕ) : ℝ := mm (fun t => v fun e => if lk q i e = 0 then 0 else if lk q i e = 1 then 1 else t e) fun e => ln q i e
variable [hF : Fact Facts]
lemma grow_eq {q d μ} (hq : q < 6) (hμ : μ ∈ gbx q d) {v w} (h : PD d v w) (z : ℕ) :
    ∑ i ∈ range (nloc q), grow q d z i (μ 0) (μ 1) (μ 2) * locv q v i = mm w μ - z * ∑ k ∈ range q, Dm k (μ d) * mm v (update μ d k) := by
  have f := F_idx q hq d d.2 _ (mem_bx.1 hμ 0) _ (mem_bx.1 hμ 1) _ (mem_bx.1 hμ 2)
  --> f : ∀ s < 3, ∀ k < nk q s, idx q (↑d) s k (μ 0) (μ 1) (μ 2) < nloc q ∧ ∀ e < 3, (lk q (idx q (↑d) s k (μ 0) (μ 1) (μ 2)) e = if e = ↑d then s else 2) ∧ ln q (idx q (↑d) s k (μ 0) (μ 1) (μ 2)) e = if e = ↑d then k else n3 (μ 0) (μ 1) (μ 2) e
  trans ∑ s ∈ range 3, ∑ k ∈ range (nk q s), gco z (μ d) s k * mm (fun t => v (update t d (if s = 0 then 0 else if s = 1 then 1 else t d))) (update μ d k)
  --> ⊢ … = ∑ s ∈ range 3, ∑ k ∈ range (nk q s), gco z (μ d) s k * mm (fun t => v (update t d (if s = 0 then 0 else if s = 1 then 1 else t d))) (update μ d k)
  · simp only [grow, sum_mul]; rw [sum_comm]; refine rsum fun s hs => ?_
    --> s : ℕ;  hs : s < 3
    --> ⊢ ∑ x ∈ range (nloc q), ∑ i ∈ range (nk q s), (if x = idx q (↑d) s i (μ 0) (μ 1) (μ 2) then gco z (n3 (μ 0) (μ 1) (μ 2) ↑d) s i else 0) * locv q v x = …
    rw [sum_comm]; refine rsum fun k hk => ?_
    --> k : ℕ;  hk : k < nk q s
    --> ⊢ ∑ x ∈ range (nloc q), (if x = idx q (↑d) s k (μ 0) (μ 1) (μ 2) then gco z (n3 (μ 0) (μ 1) (μ 2) ↑d) s k else 0) * locv q v x = …
    obtain ⟨a, b⟩ := f s hs k hk
    --> a : idx q (↑d) s k (μ 0) (μ 1) (μ 2) < nloc q
    --> b : ∀ e < 3, (lk q (idx q (↑d) s k (μ 0) (μ 1) (μ 2)) e = if e = ↑d then s else 2) ∧ ln q (idx q (↑d) s k (μ 0) (μ 1) (μ 2)) e = if e = ↑d then k else n3 (μ 0) (μ 1) (μ 2) e
    simp only [ite_mul, zero_mul, sum_ite_eq', mem_range, a, if_true, n3_eta]
    --> ⊢ gco z (μ d) s k * locv q v (idx q (↑d) s k (μ 0) (μ 1) (μ 2)) = …
    simp only [locv, fun e : Fin 3 => b e e.2, Fin.val_inj]
    --> ⊢ (gco z (μ d) s k * mm (fun t => v fun e => if (if e = d then s else 2) = 0 then 0 else if (if e = d then s else 2) = 1 then 1 else t e) fun e => if e = d then k else n3 (μ 0) (μ 1) (μ 2) ↑e) = …
    congr 2
    --> ⊢ … = fun t => …
    · ext t; congr 1; ext e; /-> t : R3;  e : Fin 3  ⊢ (if (if e = d then s else 2) = 0 then 0 else …) = update t d … e -/ by_cases he : e = d <;> simp [he]
    --> ⊢ (fun e => if e = d then k else n3 (μ 0) (μ 1) (μ 2) ↑e) = update μ d k
    · ext e; /-> e : Fin 3  ⊢ (if e = d then k else n3 (μ 0) (μ 1) (μ 2) ↑e) = update μ d k e -/ by_cases he : e = d <;> simp [he]
  --> ⊢ ∑ s ∈ range 3, ∑ k ∈ range (nk q s), gco z (μ d) s k * mm (fun t => v (update t d (if s = 0 then 0 else if s = 1 then 1 else t d))) (update μ d k) = …
  rw [h.mom (gbx_le hμ)]
  --> ⊢ … = pv (μ d) 1 * mm (fun t => v (update t d 1)) (update μ d 0) - pv (μ d) 0 * mm (fun t => v (update t d 0)) (update μ d 0) - ∑ k ∈ range q, Dm (μ d) k * mm v (update μ d k) - …
  simp [sum_range_succ, nk, gco, sub_mul, mul_assoc, ← mul_sum]; /-> ⊢ -(pv (μ d) 0 * …) + pv (μ d) 1 * mm (fun t => v (update t d 1)) (update μ d 0) + (-∑ x ∈ range q, Dm (μ d) x * mm (fun t => v t) (update μ d x) - ↑z * ∑ x ∈ range q, Dm x (μ d) * mm (fun t => v t) (update μ d x)) = pv (μ d) 1 * mm (fun t => v (update t d 1)) (update μ d 0) - pv (μ d) 0 * mm (fun t => v (update t d 0)) (update μ d 0) - … - … -/ ring
lemma KM_eq (q : ℕ) (d : Fin 3) (z x) : qf (nloc q) (KM q d z) x = ∑ μ ∈ gbx q d, (∑ i ∈ range (nloc q), grow q d z i (μ 0) (μ 1) (μ 2) * x i)^2 := by
  unfold KM; simp only [qf_sum, qf_rk, sum_bx, sq]; rfl
lemma leaf_ref {t c} (ht : t < nty) (hc : c < nlf) {v} {w : Fin 3 → R3 → ℝ} (h : ∀ d, PD d v (w d)) :
    qf (nloc (nq t c)) (HL t c) (locv (nq t c) v) ≤ ∑ d : Fin 3, kd t c d * I3 (fun x => w d x^2) + I3 (fun x => Vp t c x * v x^2) + Lsh t c * I3 fun x => v x^2 := by
  obtain ⟨hD, -, hq, hτ, hθ, hk, -, hL⟩ := F_par t ht c hc
  --> hD : 0 < LD t c;  hq : nq t c < 6;  hτ : 0 < Lt t c;  hθ : 0 ≤ Lth t c
  --> hk : ∀ d < 3, Lth t c ≤ kd t c d
  --> hL : Lt t c ≤ Lth t c * ↑(4 * nq t c * (nq t c + 1)) + Vmin t c + Lsh t c
  have hv := (h 0).c
  --> hv : Continuous v
  have a := pot_bound hv (Vp_cont t c) (q := nq t c) (N := LN t c) (by unfold LN; omega) (fun μ => ∑ ν ∈ cube (nq t c), Mx t c ν μ * mm v ν) (fun x => by
    --> x : R3
    --> ⊢ Vp t c x * ∑ ν ∈ cube (nq t c), mm v ν * P3 ν x = ∑ μ ∈ cube (LN t c), (∑ ν ∈ cube (nq t c), Mx t c ν μ * mm v ν) * P3 μ x
    simp only [sum_mul, mul_sum]; rw [sum_comm]; refine sum_congr rfl fun ν hν => ?_
    --> ν : MI;  hν : ν ∈ cube (nq t c)
    --> ⊢ Vp t c x * (mm v ν * P3 ν x) = ∑ x_1 ∈ cube (LN t c), Mx t c ν x_1 * mm v ν * P3 x_1 x
    simp only [Vp, Mx, sum_mul]; rw [sum_comm]; refine sum_congr rfl fun κ hκ => ?_
    --> κ : MI;  hκ : κ ∈ cube (LD t c)
    --> ⊢ V3 t c (κ 0) (κ 1) (κ 2) * P3 κ x * (mm v ν * P3 ν x) = ∑ x_1 ∈ cube (LN t c), (V3 t c (κ 0) (κ 1) (κ 2) * ∏ d, T3 (κ d) (ν d) (x_1 d)) * mm v ν * P3 x_1 x
    rw [mul_mul_mul_comm, P3_mul (N := fun _ => LN t c) fun d => by have := mem_bx.1 hν d; have := mem_bx.1 hκ d; unfold LN; /-> d : Fin 3;  this✝ : ν d < nq t c;  this : κ d < LD t c  ⊢ κ d + ν d < LD t c + nq t c - 1 -/ omega]
    --> ⊢ V3 t c (κ 0) (κ 1) (κ 2) * mm v ν * ∑ ν_1 ∈ bx fun x => LN t c, (∏ d, T3 (κ d) (ν d) (ν_1 d)) * P3 ν_1 x = …
    sexp) hτ (Vmin_le t c)
  --> a : (∑ μ ∈ cube (nq t c), (∑ ν ∈ cube (nq t c), Mx t c ν μ * mm v ν) * mm v μ - (∑ μ ∈ cube (LN t c), (if μ ∈ cube (nq t c) then 0 else ∑ ν ∈ cube (nq t c), Mx t c ν μ * mm v ν) ^ 2) / Lt t c + (Vmin t c - Lt t c) * I3 fun t_1 => tailv (nq t c) v t_1 ^ 2) ≤ I3 fun t_1 => Vp t c t_1 * v t_1 ^ 2
  have b := mul_le_mul_of_nonneg_left (poincare (fun d => (h d).tail (nq t c)) (nq t c) fun ν hν => by simp [mm_tailv hv, hν]) hθ
  --> b : Lth t c * (4 * ↑(nq t c) * (↑(nq t c) + 1) * I3 fun t_1 => tailv (nq t c) v t_1 ^ 2) ≤ Lth t c * ∑ d, I3 fun t_1 => tailw (nq t c) d v (w d) t_1 ^ 2
  have e : I3 (fun x => tailv (nq t c) v x^2) = _ := bessel_eq (cube (nq t c)) (fun i => i) (Set.injOn_id _) hv
  --> e : (I3 fun x => tailv (nq t c) v x ^ 2) = (I3 fun t => v t ^ 2) - ∑ i ∈ cube (nq t c), mm v i ^ 2
  have f := mul_le_mul_of_nonneg_right hL (I3_nonneg fun x _ => sq_nonneg (tailv (nq t c) v x))
  --> f : (Lt t c * I3 fun x => tailv (nq t c) v x ^ 2) ≤ (Lth t c * ↑(4 * nq t c * (nq t c + 1)) + Vmin t c + Lsh t c) * I3 fun x => tailv (nq t c) v x ^ 2
  have k (d : Fin 3) : kd t c d * qf (nloc (nq t c)) (KM (nq t c) d 0) (locv (nq t c) v) - Lth t c * qf (nloc (nq t c)) (KM (nq t c) d 1) (locv (nq t c) v) + Lth t c * I3 (fun x => tailw (nq t c) d v (w d) x^2) ≤ kd t c d * I3 (fun x => w d x^2) := by
    refine le_trans (le_of_eq ?_) ((kin_bound (h d) (nq t c) (hk d d.2)).resolve_right hθ.not_gt)
    --> ⊢ … = kd t c ↑d * ∑ μ ∈ gbx (nq t c) d, mm (w d) μ ^ 2 - Lth t c * ∑ μ ∈ gbx (nq t c) d, mm (tailw (nq t c) d v (w d)) μ ^ 2 + Lth t c * I3 fun t_1 => tailw (nq t c) d v (w d) t_1 ^ 2
    rw [KM_eq, KM_eq]
    --> ⊢ (kd t c ↑d * ∑ μ ∈ gbx (nq t c) d, (∑ i ∈ range (nloc (nq t c)), grow (nq t c) (↑d) 0 i (μ 0) (μ 1) (μ 2) * locv (nq t c) v i) ^ 2 - Lth t c * ∑ μ ∈ gbx (nq t c) d, (∑ i ∈ range (nloc (nq t c)), grow (nq t c) (↑d) 1 i (μ 0) (μ 1) (μ 2) * locv (nq t c) v i) ^ 2 + …) = …
    congr 3 <;> refine sum_congr rfl fun μ hμ => ?_ <;> simp [grow_eq hq hμ (h d), mm_tailw (h d) hμ]
  unfold HL
  --> ⊢ qf (nloc (nq t c)) (fun i j => ∑ d ∈ range 3, (kd t c d * KM (nq t c) d 0 i j - Lth t c * KM (nq t c) d 1 i j) + if i < cub (nq t c) ∧ j < cub (nq t c) then HP t c i j else 0) (locv (nq t c) v) ≤ …
  rw [qf_add, qf_le (by simp [nloc]), qf_vec (n := cub (nq t c)) (y := fun i => mm v (dc3 (nq t c) i)) fun i hi => by unfold dc3; simp [locv, lk, ln, hi], HP_eq hD (F_ow3 t ht c hc), qf_sum, sum_range]
  --> ⊢ ∑ i, qf (nloc (nq t c)) (fun i_1 j => kd t c ↑i * KM (nq t c) (↑i) 0 i_1 j - Lth t c * KM (nq t c) (↑i) 1 i_1 j) (locv (nq t c) v) + (∑ μ ∈ cube (nq t c), (∑ ν ∈ cube (nq t c), Mx t c ν μ * mm v ν) * mm v μ + Lsh t c * ∑ μ ∈ cube (nq t c), mm v μ ^ 2 - 1 / Lt t c * ∑ μ ∈ cube (LN t c), (if μ ∈ cube (nq t c) then 0 else ∑ ν ∈ cube (nq t c), Mx t c ν μ * mm v ν) ^ 2) ≤ …
  simp only [qf_sub, qf_mul, Fin.sum_univ_three] at b ⊢
  --> b : … ≤ Lth t c * (((I3 fun t_1 => tailw (nq t c) 0 v (w 0) t_1 ^ 2) + I3 fun t_1 => tailw (nq t c) 1 v (w 1) t_1 ^ 2) + I3 fun t_1 => tailw (nq t c) 2 v (w 2) t_1 ^ 2)
  --> ⊢ (long)
  push_cast at f
  --> f : … ≤ (Lth t c * (4 * ↑(nq t c) * (↑(nq t c) + 1)) + Vmin t c + Lsh t c) * I3 fun x => tailv (nq t c) v x ^ 2
  --> ⊢ (long)
  linear_combination a + b + f + k 0 + k 1 + k 2 + Lsh t c * e

/-! ## Boxes in space -/
def aff (o h t : R3) : R3 := fun d => o d + h d * t d
@[fun_prop] lemma aff_cont (o h) : Continuous (aff o h) := by unfold aff; /-> ⊢ Continuous fun t d => o d + h d * t d -/ fun_prop
lemma PD.aff {d v w} (p : PD d v w) (o h) : PD d (fun t => v (aff o h t)) fun t => h d * w (aff o h t) := by
  have := p.c; have := p.c'
  --> this✝ : Continuous v;  this : Continuous w
  refine ⟨by fun_prop, by fun_prop, fun t s => ?_⟩
  --> t : Fin 3 → ℝ;  s : ℝ
  --> ⊢ HasDerivAt (fun s => v (Sol.aff o h (update t d s))) (h d * w (Sol.aff o h (update t d s))) s
  have e (s) : Sol.aff o h (update t d s) = update (Sol.aff o h t) d (o d + h d * s) := by ext e; /-> e : Fin 3  ⊢ Sol.aff o h (update t d s) e = update (Sol.aff o h t) d (o d + h d * s) e -/ by_cases he : e = d <;> simp [Sol.aff, he]
  simp only [e]
  --> ⊢ HasDerivAt (fun s => v (update (Sol.aff o h t) d (o d + h d * s))) (h d * w (update (Sol.aff o h t) d (o d + h d * s))) s
  exact ((p.der _ _).comp s (((hasDerivAt_id' s).const_mul (h d)).const_add (o d))).congr_deriv (by ring)
def G3 (a : ℝ) (c x : R3) : ℝ := ∏ d, g1 a (c d) (x d)
@[fun_prop] lemma G3_cont (a c) : Continuous (G3 a c) := by unfold G3; /-> ⊢ Continuous fun x => ∏ d, g1 a (c d) (x d) -/ fun_prop
lemma G3_pos (a c x) : 0 < G3 a c x := prod_pos fun _ _ => g1_pos ..
lemma un_pos (d) : 0 < un d := by unfold un; /-> ⊢ 0 < (if d = 2 then 1 else √2) / 120000 -/ positivity
def cen (l s : ℕ) (p : ℕ → ℝ) : R3 := fun d => un d * rel l s d (p d)
def bo (c : ℕ) : R3 := fun d => io d (li c d)
def bw (c : ℕ) : R3 := fun d => iw d (li c d)
abbrev lf (c : ℕ) := aff (bo c) (bw c)
lemma bw_pos {c} (hc : c < nlf) (d) : 0 < bw c d := mul_pos (un_pos _) (sub_pos.2 (F_iv d d.2 _ (F_box c hc d d.2).1))
lemma g1_aff {h : ℝ} (hh : 0 < h) (a c o t) : g1 a c (o + h*t) = g1 (a*h^2) ((c-o)/h) t := by unfold g1; congr 1; field_simp; /-> ⊢ -(a * (o + h * t - c) ^ 2) = -(a * (h * t - (c - o)) ^ 2) -/ ring
def Match (g : ℕ → ℕ) (a : ℝ) (l s : ℕ) (p : ℕ → ℝ) : Prop := ∀ d < 3, g d < ng d ∧ gex d (g d) = a ∧ gce d (g d) = rel l s d (p d)
lemma Match.eq {g a l s p c} (h : Match g a l s p) (hc : c < nlf) (x) : G3 a (cen l s p) (lf c x) = ∏ d : Fin 3, g1 (ra d (g d) (li c d)) (rc d (g d) (li c d)) (x d) :=
  prod_congr rfl fun d _ => by simp only [ra, rc, h d d.2]; /-> ⊢ g1 a (cen l s p d) (lf c x d) = g1 (a * iw (↑d) (li c ↑d) ^ 2) ((un ↑d * rel l s (↑d) (p ↑d) - io (↑d) (li c ↑d)) / iw (↑d) (li c ↑d)) (x d) -/ exact g1_aff (bw_pos hc d) ..
lemma Match.pos {g a l s p c} (h : Match g a l s p) (hc : c < nlf) (d : Fin 3) : 0 < ra d (g d) (li c d) :=
  mul_pos (F_gex d d.2 _ (h d d.2).1) (pow_pos (bw_pos hc d) 2)
def Vg (c : ℕ → ℕ → ℝ) (x : R3) : ℝ := ∑ o ∈ range 67, ∑ i ∈ range NT, c o i * G3 (tex i) (cen o 33 (tce i)) x
@[fun_prop] lemma Vg_cont (c) : Continuous (Vg c) := by unfold Vg; /-> ⊢ Continuous fun x => ∑ o ∈ range 67, ∑ i ∈ range NT, c o i * G3 (tex i) (cen o 33 (tce i)) x -/ fun_prop
lemma sum_rot {α β γ : Type*} (s : Finset α) (t : Finset β) (u : Finset γ) (F : α → β → γ → ℝ) : ∑ a ∈ s, ∑ b ∈ t, ∑ c ∈ u, F a b c = ∑ c ∈ u, ∑ a ∈ s, ∑ b ∈ t, F a b c :=
  (sum_congr rfl fun _ _ => sum_comm).trans sum_comm
lemma Vp_le {t c} (ht : t < nty) (hc : c < nlf) (x : R3) (hx : ∀ d, 0 < x d ∧ x d < 1) : Vp t c x - Verr t c ≤ Vg (cb t) (lf c x) := by
  have a (x) : Vg (cb t) x = ∑ w ∈ range (yo (zo nz)), cw t w * G3 (tex (wi w)) (cen (wo w) 33 (tce (wi w))) x := by
    simp only [Vg, cb, cnt, Nat.cast_sum, sum_mul]; rw [sum_rot]
    --> ⊢ ∑ c ∈ range (yo (zo nz)), ∑ a ∈ range 67, ∑ b ∈ range NT, ↑(if wo c = a ∧ wi c = b then 1 else 0) * ca (rep t) a b * G3 (tex b) (cen a 33 (tce b)) x = …
    refine rsum fun w hw => ?_
    --> w : ℕ;  hw : w < yo (zo nz)
    --> ⊢ ∑ a ∈ range 67, ∑ b ∈ range NT, ↑(if wo w = a ∧ wi w = b then 1 else 0) * ca (rep t) a b * G3 (tex b) (cen a 33 (tce b)) x = …
    simp [ite_and, F_wo w hw, cw]
  have b : Vp t c x = ∑ z ∈ range nz, ∑ y ∈ range (zn z), ∑ w ∈ range (yn (zo z + y)), cw t (yo (zo z + y) + w) * ∏ d : Fin 3, ∑ n ∈ range (LD t c), co d (gW z y w d) (li c d) n * pv n (x d) := by
    simp only [prod_exp (fun _ => LD t c), mul_sum]
    --> ⊢ Vp t c x = ∑ x_1 ∈ range nz, ∑ x_2 ∈ range (zn x_1), ∑ x_3 ∈ range (yn (zo x_1 + x_2)), ∑ i ∈ bx fun x => LD t c, cw t (yo (zo x_1 + x_2) + x_3) * ((∏ d, co (↑d) (gW x_1 x_2 x_3 ↑d) (li c ↑d) (i d)) * P3 i x)
    simp only [sum_comm (s := range _) (t := bx _)]
    --> ⊢ Vp t c x = ∑ y ∈ bx fun x => LD t c, ∑ x_1 ∈ range nz, ∑ x_2 ∈ range (zn x_1), ∑ x_3 ∈ range (yn (zo x_1 + x_2)), cw t (yo (zo x_1 + x_2) + x_3) * ((∏ d, co (↑d) (gW x_1 x_2 x_3 ↑d) (li c ↑d) (y d)) * P3 y x)
    refine sum_congr rfl fun κ hκ => ?_
    --> κ : MI;  hκ : κ ∈ bx fun x => LD t c
    --> ⊢ V3 t c (κ 0) (κ 1) (κ 2) * P3 κ x = ∑ x_1 ∈ range nz, ∑ x_2 ∈ range (zn x_1), ∑ x_3 ∈ range (yn (zo x_1 + x_2)), cw t (yo (zo x_1 + x_2) + x_3) * ((∏ d, co (↑d) (gW x_1 x_2 x_3 ↑d) (li c ↑d) (κ d)) * P3 κ x)
    simp [V3, mem_bx.1 hκ _, V2, V1, F_xy c hc, Fin.prod_univ_three, gW, n3]; sexp
  rw [a, b, sum_off F_zo.2.2.1 F_zo.2.2.2, sum_off F_zo.1 F_zo.2.1, Verr]
  simp only [← sum_sub_distrib, prod_range]
  refine rle fun z hz => rle fun y hy => rle fun w hw => ?_
  --> z : ℕ;  hz : z < nz;  y : ℕ;  hy : y < zn z;  w : ℕ;  hw : w < yn (zo z + y)
  --> ⊢ cw t (yo (zo z + y) + w) * ∏ d, ∑ n ∈ range (LD t c), co (↑d) (gW z y w ↑d) (li c ↑d) n * pv n (x d) - |cw t (yo (zo z + y) + w)| * (∏ i, (gs (↑i) (gW z y w ↑i) (li c ↑i) + er (↑i) (gW z y w ↑i) (li c ↑i) (LD t c)) - ∏ i, gs (↑i) (gW z y w ↑i) (li c ↑i)) ≤ cw t (yo (zo z + y) + w) * G3 (tex (wi (yo (zo z + y) + w))) (cen (wo (yo (zo z + y) + w)) 33 (tce (wi (yo (zo z + y) + w)))) (lf c x)
  have m : Match (gW z y w) _ _ 33 (tce _) := F_gW z hz y hy w hw
  --> m : Match (gW z y w) (tex (wi (yo (zo z + y) + w))) (wo (yo (zo z + y) + w)) 33 (tce (wi (yo (zo z + y) + w)))
  rw [m.eq hc, sub_le_comm, ← mul_sub]
  --> ⊢ cw t (yo (zo z + y) + w) * (… - ∏ d, g1 (ra (↑d) (gW z y w ↑d) (li c ↑d)) (rc (↑d) (gW z y w ↑d) (li c ↑d)) (x d)) ≤ …
  refine (le_abs_self _).trans ?_
  --> ⊢ |cw t (yo (zo z + y) + w) * (∏ d, ∑ n ∈ range (LD t c), co (↑d) (gW z y w ↑d) (li c ↑d) n * pv n (x d) - ∏ d, g1 (ra (↑d) (gW z y w ↑d) (li c ↑d)) (rc (↑d) (gW z y w ↑d) (li c ↑d)) (x d))| ≤ |cw t (yo (zo z + y) + w)| * (∏ i, (gs (↑i) (gW z y w ↑i) (li c ↑i) + er (↑i) (gW z y w ↑i) (li c ↑i) (LD t c)) - ∏ i, gs (↑i) (gW z y w ↑i) (li c ↑i))
  rw [abs_mul]
  --> ⊢ |cw t (yo (zo z + y) + w)| * |… - …| ≤ …
  exact mul_le_mul_of_nonneg_left (prod_err (fun d => approx1 (m.pos hc d).le (F_par t ht c hc).2.1 (hx d).1.le (hx d).2.le)
    fun d => (abs_of_pos (g1_pos ..)).trans_le (le_gsup (m.pos hc d).le (hx d).1.le (hx d).2.le)) (abs_nonneg _)

def Mom (u : R3 → ℝ) (a b : R3) (ν : MI) : ℝ := mm (fun t => u fun d => un d * a d + un d * (b d - a d) * t d) ν
def val0 (u : R3 → ℝ) (f : ℕ) : ℝ := Mom u (fun d => dlo f d) (fun d => dhi f d) fun d => dn f d
def dval (u : R3 → ℝ) (g k : ℕ) : ℝ := ∑ f ∈ Ico (dbase g) (dl g + dlen g), dw f k * val0 u f
def vl (u : R3 → ℝ) (f : ℕ) : ℝ := if f < nde then val0 u f else dval u ((f - nde) / nK) ((f - nde) % nK)
lemma vl_lt {f} (h : f < nde) (u) : vl u f = val0 u f := if_pos h
lemma vl_dv {k} (h : k < nK) (u g) : vl u (dv g k) = dval u g k := by
  rw [vl, dv, if_neg (by omega), Nat.add_sub_cancel_left, fdiv h, fmod h]
def form (u : R3 → ℝ) (B : ℕ) : ℝ := qf (bdim B) (QB B) fun a => vl u (bvar B a)
def Rm (u : R3 → ℝ) (c : ℕ) : ℝ := vol c * (WP c * (I3 (fun x => u (lf c x)^2) - ∑ n ∈ range (nd c), val0 u (off c + n)^2) + 0.0001 * I3 fun x => u (lf c x)^2)
def dens (u : R3 → ℝ) (w : Fin 3 → R3 → ℝ) (t c : ℕ) (x : R3) : ℝ := (1/2 - Leps t c) * ∑ d, w d x^2 + (Vg (cb t) x + kap - LC t c - mis t) * u x^2
def En (u : R3 → ℝ) (w : Fin 3 → R3 → ℝ) (t c : ℕ) : ℝ := vol c * I3 (fun x => dens u w t c (lf c x)) - Rm u c
lemma vol_eq (c) : vol c = ∏ d, bw c d := prod_range _
lemma vol_pos {c} (hc : c < nlf) : 0 < vol c := vol_eq c ▸ prod_pos fun d _ => bw_pos hc d
lemma leaf_block {u} {w : Fin 3 → R3 → ℝ} (h : ∀ d, PD d u (w d)) {B} (h0 : ¬ B < nR) (h1 : B < nLb) : form u B ≤ En u w (bt B) (b0 B) := by
  obtain ⟨ht, hc, -, hn, ho, p1, p2⟩ := (F_lf B h1).resolve_left h0
  --> ht : bt B < nty;  hc : b0 B < nlf;  hn : nd (b0 B) ≤ bdim B
  --> ho : ∀ a < nd (b0 B), bvar B a = off (b0 B) + a
  --> p1 : ∀ i < nloc (nq (bt B) (b0 B)), bdim B ≤ lpos B i ∨ lix (bp B + lpos B i) = i
  --> p2 : ∀ a < bdim B, lix (bp B + a) < nloc (nq (bt B) (b0 B)) ∧ lpos B (lix (bp B + a)) = a ∧ bvar B a < nde ∧ ∀ d < 3, dlo (bvar B a) d = llo (bt B) (b0 B) (lix (bp B + a)) d ∧ dhi (bvar B a) d = lhi (bt B) (b0 B) (lix (bp B + a)) d ∧ dn (bvar B a) d = ln (nq (bt B) (b0 B)) (lix (bp B + a)) d
  have a : 0 ≤ qf _ _ _ := (F_lfpsd B h1).resolve_left h0 (locv (nq (bt B) (b0 B)) fun x => u (lf (b0 B) x))
  --> a : 0 ≤ qf (nloc (nq (bt B) (b0 B))) (fun i j => vol (b0 B) * HL (bt B) (b0 B) i j - if lpos B i < bdim B ∧ lpos B j < bdim B then QL B (lpos B i) (lpos B j) else 0) (locv (nq (bt B) (b0 B)) fun x => u (lf (b0 B) x))
  rw [qf_sub, qf_mul, qf_pos (lpos B) (fun a => lix (bp B + a)) p1 (fun a ha => ⟨(p2 a ha).1, (p2 a ha).2.1⟩),
    qf_vec (n := bdim B) (y := fun a => vl u (bvar B a)) fun a ha => by
      --> a✝ : 0 ≤ vol (b0 B) * qf (nloc (nq (bt B) (b0 B))) (HL (bt B) (b0 B)) (locv (nq (bt B) (b0 B)) fun x => u (lf (b0 B) x)) - qf (bdim B) (QL B) fun a => locv (nq (bt B) (b0 B)) (fun x => u (lf (b0 B) x)) (lix (bp B + a))
      --> a : ℕ;  ha : a < bdim B
      --> ⊢ locv (nq (bt B) (b0 B)) (fun x => u (lf (b0 B) x)) (lix (bp B + a)) = vl u (bvar B a)
      obtain ⟨-, -, e, f⟩ := p2 a ha
      --> e : bvar B a < nde
      --> f : ∀ d < 3, dlo (bvar B a) d = llo (bt B) (b0 B) (lix (bp B + a)) d ∧ dhi (bvar B a) d = lhi (bt B) (b0 B) (lix (bp B + a)) d ∧ dn (bvar B a) d = ln (nq (bt B) (b0 B)) (lix (bp B + a)) d
      simp only [vl_lt e, val0, Mom, locv, fun d : Fin 3 => f d d.2]
      congr 1; ext x; congr 1; ext d
      --> x : R3;  d : Fin 3
      --> ⊢ lf (b0 B) (fun e => if lk (nq (bt B) (b0 B)) (lix (bp B + a)) ↑e = 0 then 0 else if lk (nq (bt B) (b0 B)) (lix (bp B + a)) ↑e = 1 then 1 else x e) d = un ↑d * llo (bt B) (b0 B) (lix (bp B + a)) ↑d + un ↑d * (lhi (bt B) (b0 B) (lix (bp B + a)) ↑d - llo (bt B) (b0 B) (lix (bp B + a)) ↑d) * x d
      simp only [aff, bo, bw, io, iw, llo, lhi, blo, bhi]; split_ifs <;> first | omega | ring] at a
  --> a : 0 ≤ vol (b0 B) * qf (nloc (nq (bt B) (b0 B))) (HL (bt B) (b0 B)) … - qf (bdim B) (QL B) fun a => vl u (bvar B a)
  unfold QL at a
  --> a : 0 ≤ … - qf (bdim B) (fun a b => QB B a b - vol (b0 B) * WP (b0 B) * if a < nd (b0 B) ∧ b < nd (b0 B) then ind a b else 0) fun a => vl u (bvar B a)
  rw [qf_sub, qf_mul, qf_le hn, qf_ind, rsum (g := fun n => val0 u (off (b0 B) + n)^2) fun n h => by rw [vl_lt (p2 n (by omega)).2.2.1, ho n h]] at a
  --> a : 0 ≤ … - ((qf (bdim B) (QB B) fun a => vl u (bvar B a)) - vol (b0 B) * WP (b0 B) * ∑ i ∈ range (nd (b0 B)), val0 u (off (b0 B) + i) ^ 2)
  clear p1 p2 ho hn
  generalize b0 B = c at *; generalize bt B = t at *
  --> c : ℕ;  hc : c < nlf;  t : ℕ;  ht : t < nty
  --> a : 0 ≤ vol c * qf (nloc (nq t c)) (HL t c) (locv (nq t c) fun x => u (lf c x)) - (… - vol c * WP c * ∑ i ∈ range (nd c), val0 u (off c + i) ^ 2)
  --> ⊢ form u B ≤ En u w t c
  have := (h 0).c; have := fun d => (h d).c'
  --> this✝ : Continuous u;  this : ∀ (d : Fin 3), Continuous (w d)
  have b : qf (nloc (nq t c)) (HL t c) (locv (nq t c) fun x => u (lf c x)) ≤ I3 (fun x => dens u w t c (lf c x) - (WP c + 0.0001) * u (lf c x)^2) := by
    refine (leaf_ref ht hc fun d => (h d).aff _ _).trans ?_
    --> ⊢ (((∑ d, kd t c ↑d * I3 fun x => (bw c d * w d (aff (bo c) (bw c) x)) ^ 2) + I3 fun x => Vp t c x * u (aff (bo c) (bw c) x) ^ 2) + Lsh t c * I3 fun x => u (aff (bo c) (bw c) x) ^ 2) ≤ …
    simp only [← I3_mul, dens]
    --> ⊢ (((∑ x, I3 fun t_1 => kd t c ↑x * (bw c x * w x (aff (bo c) (bw c) t_1)) ^ 2) + …) + I3 fun t_1 => Lsh t c * u (aff (bo c) (bw c) t_1) ^ 2) ≤ I3 fun x => (1 / 2 - Leps t c) * ∑ d, w d (lf c x) ^ 2 + (Vg (cb t) (lf c x) + kap - LC t c - mis t) * u (lf c x) ^ 2 - (WP c + 1e-4) * u (lf c x) ^ 2
    rw [← I3_sum _ (by fun_prop), ← I3_add (by fun_prop) (by fun_prop), ← I3_add (by fun_prop) (by fun_prop)]
    --> ⊢ (I3 fun t_1 => ∑ i, kd t c ↑i * (bw c i * w i (aff (bo c) (bw c) t_1)) ^ 2 + Vp t c t_1 * u (aff (bo c) (bw c) t_1) ^ 2 + …) ≤ …
    refine I3_mono (by fun_prop) (by fun_prop) fun x hx => ?_
    --> x : R3;  hx : ∀ (d : Fin 3), 0 < x d ∧ x d < 1
    --> ⊢ ∑ i, kd t c ↑i * (bw c i * w i (aff (bo c) (bw c) x)) ^ 2 + Vp t c x * u (aff (bo c) (bw c) x) ^ 2 + Lsh t c * u (aff (bo c) (bw c) x) ^ 2 ≤ …
    have e : ∑ d : Fin 3, kd t c d * (bw c d * w d (lf c x))^2 = (1/2 - Leps t c) * ∑ d, w d (lf c x)^2 := by
      rw [mul_sum]; refine sum_congr rfl fun d _ => ?_
      --> d : Fin 3;  x✝ : d ∈ univ
      --> ⊢ kd t c ↑d * (bw c d * w d (lf c x)) ^ 2 = (1 / 2 - Leps t c) * w d (lf c x) ^ 2
      have := bw_pos hc d; unfold kd; unfold bw at this ⊢; /-> this : 0 < iw (↑d) (li c ↑d)  ⊢ (1 / 2 - Leps t c) / iw (↑d) (li c ↑d) ^ 2 * (iw (↑d) (li c ↑d) * w d (lf c x)) ^ 2 = … -/ field_simp
    linear_combination e + u (lf c x)^2 * (Vp_le ht hc x hx + (F_par t ht c hc).2.2.2.2.2.2.1)
  rw [I3_sub (by unfold dens; fun_prop) (by fun_prop), I3_mul] at b
  --> b : … ≤ (I3 fun x => dens u w t c (lf c x)) - (WP c + 1e-4) * I3 fun x => u (lf c x) ^ 2
  have := vol_pos hc
  --> this : 0 < vol c
  unfold form En Rm; /-> ⊢ (qf (bdim B) (QB B) fun a => vl u (bvar B a)) ≤ (vol c * I3 fun x => dens u w t c (lf c x)) - vol c * (WP c * ((I3 fun x => u (lf c x) ^ 2) - ∑ n ∈ range (nd c), val0 u (off c + n) ^ 2) + 1e-4 * I3 fun x => u (lf c x) ^ 2) -/ linear_combination a + vol c * b
end

section
/-! ## Gluing the boxes of a slab -/
open Function (update)
variable [hF : Fact Facts]
lemma den_block (u) {g} (hg : g < 21) : qf (bdim g) (Qden g) (fun a => vl u (bvar g a)) = 0 := by
  unfold Qden
  --> ⊢ (qf (bdim g) (fun a b => if a < bdim g ∧ b < bdim g then if a < b then 0 else tri a b * ∑ k ∈ range (dr g), Lr g a k * Lr g b k else 0) fun a => vl u (bvar g a)) = 0
  rw [qf_le le_rfl, qf_tri _ _ _ fun _ _ => by sring, qf_sum]
  --> ⊢ (∑ k ∈ range (dr g), qf (bdim g) (fun a b => Lr g a k * Lr g b k) fun a => vl u (bvar g a)) = 0
  refine sum_eq_zero fun k hk => ?_
  --> k : ℕ;  hk : k ∈ range (dr g)
  --> ⊢ (qf (bdim g) (fun a b => Lr g a k * Lr g b k) fun a => vl u (bvar g a)) = 0
  rw [mem_range] at hk
  --> hk : k < dr g
  obtain ⟨h1, h2, h3, h4, h5, h6⟩ := F_den g hg
  --> h1 : dr g ≤ nK;  h2 : dlen g + dr g ≤ bdim g;  h3 : dl g + dlen g ≤ nde
  --> h4 : ∀ a < dlen g, bvar g a = dl g + a;  h5 : ∀ k < dr g, bvar g (dlen g + k) = dv g k
  --> h6 : dbase g = dl g ∨ dbase (g - 1) = dbase g ∧ dbase g ≤ dl g ∧ dl g = dl (g - 1) + dlen (g - 1) ∧ dlen g + dr g + dr g ≤ bdim g ∧ ∀ k < dr g, bvar g (dlen g + dr g + k) = dv (g - 1) k
  rw [qf_rk, mul_self_eq_zero]
  --> ⊢ ∑ i ∈ range (bdim g), Lr g i k * vl u (bvar g i) = 0
  simp only [Lr, add_mul, sub_mul, sum_add_distrib, sum_sub_distrib, ite_mul, zero_mul]
  --> ⊢ ((∑ x ∈ range (bdim g), if x < dlen g then dw (dl g + x) k * vl u (bvar g x) else 0) - ∑ x ∈ range (bdim g), ind x (dlen g + k) * vl u (bvar g x) + ∑ x ∈ range (bdim g), if dbase g = dl g then 0 else ind x (dlen g + dr g + k) * vl u (bvar g x)) = 0
  rw [sum_ind (by omega), sum_pos_map (fun i => i) (fun i => i) (by simp) (by intros; omega) (fun i _ => dw (dl g + i) k * vl u (bvar g i)),
    rsum (n := dlen g) (g := fun i => dw (dl g + i) k * val0 u (dl g + i)) fun i hi => by rw [h4 i hi, vl_lt (by omega)], h5 k hk, vl_dv (by omega), dval]
  --> ⊢ (∑ i ∈ range (dlen g), dw (dl g + i) k * val0 u (dl g + i) - ∑ f ∈ Ico (dbase g) (dl g + dlen g), dw f k * val0 u f + …) = 0
  split_ifs with h
  --> h : dbase g = dl g  ⊢ … + ∑ x ∈ range (bdim g), 0 = 0
  · simp [h, sum_Ico_eq_sum_range]
  --> h : ¬dbase g = dl g  ⊢ … + ∑ x ∈ range (bdim g), … = 0
  obtain ⟨a, b, c, d, e⟩ := h6.resolve_left h
  --> a : dbase (g - 1) = dbase g;  b : dbase g ≤ dl g;  c : dl g = dl (g - 1) + dlen (g - 1)
  --> d : dlen g + dr g + dr g ≤ bdim g;  e : ∀ k < dr g, bvar g (dlen g + dr g + k) = dv (g - 1) k
  rw [sum_ind (by omega), e k hk, vl_dv (by omega), dval, ← c]
  --> ⊢ … + ∑ f ∈ Ico (dbase (g - 1)) (dl g), dw f k * val0 u f = 0
  rw [a, ← sum_Ico_consecutive _ b (Nat.le_add_right (dl g) (dlen g))]
  --> ⊢ … - (∑ i ∈ Ico (dbase g) (dl g), dw i k * val0 u i + ∑ i ∈ Ico (dl g) (dl g + dlen g), dw i k * val0 u i) + ∑ f ∈ Ico (dbase g) (dl g), dw f k * val0 u f = 0
  simp [sum_Ico_eq_sum_range]

def Rule (n : ℕ) (a b : ℝ) (T : ℕ) (c : ℕ → ℝ) (m : ℕ → ℕ) (x y : ℕ → ℝ) : Prop :=
  ∀ g : ℝ → ℝ, Continuous g → I1 (fun s => pv n s * g (a + (b-a)*s)) = ∑ t ∈ range T, c t * I1 fun s => pv (m t) s * g (x t + (y t - x t)*s)
lemma split_rule {B d} (h : scn B d = 0 ∨ sb B d 0 < sb B d (scn B d) ∧ sb B d 0 = dlo (bvar B 0) d ∧ sb B d (scn B d) = dhi (bvar B 0) d) :
    Rule (dn (bvar B 0) d) (dlo (bvar B 0) d) (dhi (bvar B 0) d) (stn B d) (sco B d) (sdn B d) (slo B d) (shi B d) := by
  intro g hg
  --> g : ℝ → ℝ;  hg : Continuous g
  --> ⊢ (I1 fun s => pv (dn (bvar B 0) d) s * g (dlo (bvar B 0) d + (dhi (bvar B 0) d - dlo (bvar B 0) d) * s)) = ∑ t ∈ range (stn B d), sco B d t * I1 fun s => pv (sdn B d t) s * g (slo B d t + (shi B d t - slo B d t) * s)
  by_cases h0 : scn B d = 0
  --> h0 : scn B d = 0
  · simp [stn, sco, sdn, slo, shi, h0]
  --> h0 : ¬scn B d = 0
  obtain ⟨h1, h2, h3⟩ := h.resolve_left h0
  --> h1 : sb B d 0 < sb B d (scn B d);  h2 : sb B d 0 = dlo (bvar B 0) d
  --> h3 : sb B d (scn B d) = dhi (bvar B 0) d
  replace h1 := (sub_pos.2 h1).ne'
  --> h1 : sb B d (scn B d) - sb B d 0 ≠ 0
  simp only [stn, sco, sdn, slo, shi, h0, if_false, ← h2, ← h3]
  --> ⊢ (I1 fun s => pv (dn (bvar B 0) d) s * g (sb B d 0 + (sb B d (scn B d) - sb B d 0) * s)) = ∑ x ∈ range (scn B d * tn B d), (sfr B d (x / tn B d + 1) - sfr B d (x / tn B d)) * Sh (dn (bvar B 0) d) (x % tn B d) (sfr B d (x / tn B d)) (sfr B d (x / tn B d + 1) - sfr B d (x / tn B d)) * I1 fun s => pv (x % tn B d) s * g (sb B d (x / tn B d) + (sb B d (x / tn B d + 1) - sb B d (x / tn B d)) * s)
  set F := fun s => pv (dn (bvar B 0) d) s * g (sb B d 0 + (sb B d (scn B d) - sb B d 0) * s)
  --> ⊢ I1 F = ∑ x ∈ range (scn B d * tn B d), (sfr B d (x / tn B d + 1) - sfr B d (x / tn B d)) * Sh (dn (bvar B 0) d) (x % tn B d) (sfr B d (x / tn B d)) (sfr B d (x / tn B d + 1) - sfr B d (x / tn B d)) * I1 fun s => pv (x % tn B d) s * g (sb B d (x / tn B d) + (sb B d (x / tn B d + 1) - sb B d (x / tn B d)) * s)
  have hc : Continuous F := by fun_prop
  have := intervalIntegral.sum_integral_adjacent_intervals (μ := volume) (a := sfr B d) (n := scn B d) fun _ _ => hc.intervalIntegrable _ _
  --> this : ∑ k ∈ range (scn B d), ∫ (x : ℝ) in sfr B d k..sfr B d (k + 1), F x = ∫ (x : ℝ) in sfr B d 0..sfr B d (scn B d), F x
  rw [show sfr B d 0 = 0 by simp [sfr], show sfr B d (scn B d) = 1 from div_self h1] at this
  --> this : ∑ k ∈ range (scn B d), ∫ (x : ℝ) in sfr B d k..sfr B d (k + 1), F x = ∫ (x : ℝ) in 0..1, F x
  rw [I1, ← this, sum_flat]
  refine rsum fun i _ => ?_
  --> i : ℕ;  x✝ : i < scn B d  ⊢ (long)
  have := intervalIntegral.smul_integral_comp_add_mul (a := 0) (b := 1) F (sfr B d (i+1) - sfr B d i) (sfr B d i)
  --> this : (sfr B d (i + 1) - sfr B d i) • ∫ (x : ℝ) in 0..1, F (sfr B d i + (sfr B d (i + 1) - sfr B d i) * x) = ∫ (x : ℝ) in sfr B d i + (sfr B d (i + 1) - sfr B d i) * 0..sfr B d i + (sfr B d (i + 1) - sfr B d i) * 1, F x
  --> ⊢ (long)
  simp only [mul_zero, add_zero, mul_one, add_sub_cancel, smul_eq_mul] at this
  --> this : (sfr B d (i + 1) - sfr B d i) * … = ∫ (x : ℝ) in sfr B d i..sfr B d (i + 1), F x  ⊢ (long)
  rw [← this, ← I1, ← I1_mul, rsum fun k hk => by rw [fdiv hk, fmod hk]]
  --> ⊢ (I1 fun t => (sfr B d (i + 1) - sfr B d i) * F (sfr B d i + (sfr B d (i + 1) - sfr B d i) * t)) = ∑ i_1 ∈ range (tn B d), (sfr B d (i + 1) - sfr B d i) * Sh (dn (bvar B 0) d) i_1 (sfr B d i) (sfr B d (i + 1) - sfr B d i) * I1 fun s => pv i_1 s * g (sb B d i + (sb B d (i + 1) - sb B d i) * s)
  refine I1_lin _ _ _ (by fun_prop) fun s => ?_
  --> s : ℝ
  --> ⊢ (sfr B d (i + 1) - sfr B d i) * F (sfr B d i + (sfr B d (i + 1) - sfr B d i) * s) = ∑ i_1 ∈ range (tn B d), … * (pv i_1 s * …)
  simp only [F]
  --> ⊢ (sfr B d (i + 1) - sfr B d i) * (pv (dn (bvar B 0) d) … * g (sb B d 0 + (sb B d (scn B d) - sb B d 0) * (sfr B d i + (sfr B d (i + 1) - sfr B d i) * s))) = …
  rw [sh_exp, show sb B d 0 + (sb B d (scn B d) - sb B d 0) * (sfr B d i + (sfr B d (i + 1) - sfr B d i) * s) = sb B d i + (sb B d (i+1) - sb B d i) * s by unfold sfr; field_simp; ring, tn]
  --> ⊢ (sfr B d (i + 1) - sfr B d i) * ((∑ k ∈ range (dn (bvar B 0) d + 1), Sh (dn (bvar B 0) d) k (sfr B d i) (sfr B d (i + 1) - sfr B d i) * pv k s) * …) = ∑ i_1 ∈ range (dn (bvar B 0) d + 1), (sfr B d (i + 1) - sfr B d i) * Sh (dn (bvar B 0) d) i_1 (sfr B d i) (sfr B d (i + 1) - sfr B d i) * (pv i_1 s * g (sb B d i + (sb B d (i + 1) - sb B d i) * s))
  sexp
lemma Rule.mom {u} (hu : Continuous u) (d : Fin 3) {ν : MI} {a b : R3} {T c m x y} (h : Rule (ν d) (a d) (b d) T c m x y) :
    Mom u a b ν = ∑ t ∈ range T, c t * Mom u (update a d (x t)) (update b d (y t)) (update ν d (m t)) := by
  simp only [Mom, mm, ← I3_mul]
  --> ⊢ (I3 fun t => P3 ν t * u fun d => un ↑d * a d + un ↑d * (b d - a d) * t d) = ∑ t ∈ range T, I3 fun t_1 => c t * (P3 (update ν d (m t)) t_1 * u fun d_1 => un ↑d_1 * update a d (x t) d_1 + un ↑d_1 * (update b d (y t) d_1 - update a d (x t) d_1) * t_1 d_1)
  rw [← I3_sum _ (by fun_prop), I3_axis (by fun_prop) d]; symm; rw [I3_axis (by fun_prop) d]
  --> ⊢ (I3 fun t => I1 fun s => ∑ i ∈ range T, c i * (P3 (update ν d (m i)) (update t d s) * u fun d_1 => un ↑d_1 * update a d (x i) d_1 + un ↑d_1 * (update b d (y i) d_1 - update a d (x i) d_1) * update t d s d_1)) = I3 fun t => I1 fun s => P3 ν (update t d s) * u fun d_1 => un ↑d_1 * a d_1 + un ↑d_1 * (b d_1 - a d_1) * update t d s d_1
  refine I3_congr fun t => ?_
  --> t : R3
  --> ⊢ (I1 fun s => ∑ i ∈ range T, c i * (P3 (update ν d (m i)) (update t d s) * u fun d_1 => un ↑d_1 * update a d (x i) d_1 + un ↑d_1 * (update b d (y i) d_1 - update a d (x i) d_1) * update t d s d_1)) = I1 fun s => P3 ν (update t d s) * u fun d_1 => un ↑d_1 * a d_1 + un ↑d_1 * (b d_1 - a d_1) * update t d s d_1
  let g (z : ℝ) := P3 (update ν d 0) t * u (update (fun e : Fin 3 => un e * a e + un e * (b e - a e) * t e) d (un d * z))
  have e (m x y s) : P3 (update ν d m) (update t d s) * u (fun e => un e * update a d x e + un e * (update b d y e - update a d x e) * update t d s e) = pv m s * g (x + (y-x)*s) := by
    rw [P3_upd, P3_rest, Function.update_self, mul_assoc]; simp only [g]
    --> ⊢ pv m s * (P3 (update ν d 0) t * …) = pv m s * (P3 (update ν d 0) t * u (update (fun e => un ↑e * a e + un ↑e * (b e - a e) * t e) d (un ↑d * (x + (y - x) * s))))
    congr 3; ext e; by_cases he : e = d <;> simp [he]; /-> e : Fin 3;  he : e = d  ⊢ un ↑d * x + un ↑d * (y - x) * s = un ↑d * (x + (y - x) * s) -/ ring
  have e' := e (ν d) (a d) (b d)
  --> e' : ∀ (s : ℝ), (P3 (update ν d (ν d)) (update t d s) * u fun e => un ↑e * update a d (a d) e + un ↑e * (update b d (b d) e - update a d (a d) e) * update t d s e) = pv (ν d) s * g (a d + (b d - a d) * s)
  simp only [Function.update_eq_self] at e'
  --> e' : ∀ (s : ℝ), (P3 ν (update t d s) * u fun e => un ↑e * a e + un ↑e * (b e - a e) * update t d s e) = …
  have hg : Continuous g := by fun_prop
  simp only [e, e']
  --> ⊢ (I1 fun s => ∑ x_1 ∈ range T, c x_1 * (pv (m x_1) s * g (x x_1 + (y x_1 - x x_1) * s))) = I1 fun s => pv (ν d) s * g (a d + (b d - a d) * s)
  rw [h g hg]; /-> ⊢ … = ∑ t ∈ range T, c t * I1 fun s => pv (m t) s * g (x t + (y t - x t) * s) -/ exact I1_lin _ _ _ (by fun_prop) fun _ => rfl
lemma rel_block {u} (hu : Continuous u) {B} (h : B < nR) : form u B = 0 := by
  unfold form QB; simp only [h, if_true, qf_mul]
  --> ⊢ (100000000000000000 * qf (bdim B) (fun i j => if B < 21 then Qden B i j else Sr B i * Sr B j) fun a => vl u (bvar B a)) = 0
  refine mul_eq_zero_of_right _ ?_
  --> ⊢ (qf (bdim B) (fun i j => if B < 21 then Qden B i j else Sr B i * Sr B j) fun a => vl u (bvar B a)) = 0
  split_ifs with h5
  --> h5 : B < 21  ⊢ (qf (bdim B) (fun i j => Qden B i j) fun a => vl u (bvar B a)) = 0
  · exact den_block u h5
  --> h5 : ¬B < 21  ⊢ (qf (bdim B) (fun i j => Sr B i * Sr B j) fun a => vl u (bvar B a)) = 0
  obtain ⟨h0, h1, h2, h3⟩ := (F_spl B h).resolve_left h5
  --> h0 : 0 < bdim B;  h1 : bvar B 0 < nde
  --> h2 : ∀ d < 3, scn B d = 0 ∨ sb B d 0 < sb B d (scn B d) ∧ sb B d 0 = dlo (bvar B 0) d ∧ sb B d (scn B d) = dhi (bvar B 0) d
  --> h3 : ∀ x < stn B 0, ∀ y < stn B 1, ∀ z < stn B 2, six B x y z < bdim B ∧ bvar B (six B x y z) < nde ∧ ∀ d < 3, dlo (bvar B (six B x y z)) d = slo B d (n3 x y z d) ∧ dhi (bvar B (six B x y z)) d = shi B d (n3 x y z d) ∧ dn (bvar B (six B x y z)) d = sdn B d (n3 x y z d)
  rw [qf_rk, mul_self_eq_zero]
  --> ⊢ ∑ i ∈ range (bdim B), Sr B i * vl u (bvar B i) = 0
  simp only [Sr, h5, if_false, sub_mul, sum_sub_distrib, sum_mul]
  --> ⊢ ∑ x ∈ range (bdim B), ∑ x_1 ∈ range (stn B 0), ∑ x_2 ∈ range (stn B 1), ∑ i ∈ range (stn B 2), (if x = six B x_1 x_2 i then sco B 0 x_1 * sco B 1 x_2 * sco B 2 i else 0) * vl u (bvar B x) - ∑ x ∈ range (bdim B), ind x 0 * vl u (bvar B x) = 0
  rw [sum_ind h0, sub_eq_zero, vl_lt h1, val0, Rule.mom hu 0 (by exact split_rule (h2 0 (by omega))), sum_comm]
  --> ⊢ ∑ y ∈ range (stn B 0), ∑ x ∈ range (bdim B), ∑ x_1 ∈ range (stn B 1), ∑ i ∈ range (stn B 2), (if x = six B y x_1 i then sco B 0 y * sco B 1 x_1 * sco B 2 i else 0) * vl u (bvar B x) = ∑ t ∈ range (stn B ↑0), sco B (↑0) t * Mom u (update (fun d => dlo (bvar B 0) ↑d) 0 (slo B (↑0) t)) (update (fun d => dhi (bvar B 0) ↑d) 0 (shi B (↑0) t)) (update (fun d => dn (bvar B 0) ↑d) 0 (sdn B (↑0) t))
  refine rsum fun x hx => ?_
  --> x : ℕ;  hx : x < stn B 0
  --> ⊢ ∑ x_1 ∈ range (bdim B), ∑ x_2 ∈ range (stn B 1), ∑ i ∈ range (stn B 2), (if x_1 = six B x x_2 i then sco B 0 x * sco B 1 x_2 * sco B 2 i else 0) * vl u (bvar B x_1) = sco B (↑0) x * Mom u (update (fun d => dlo (bvar B 0) ↑d) 0 (slo B (↑0) x)) (update (fun d => dhi (bvar B 0) ↑d) 0 (shi B (↑0) x)) (update (fun d => dn (bvar B 0) ↑d) 0 (sdn B (↑0) x))
  rw [Rule.mom hu 1 (by exact split_rule (h2 1 (by omega))), sum_comm, mul_sum]
  --> ⊢ ∑ y ∈ range (stn B 1), ∑ x_1 ∈ range (bdim B), ∑ i ∈ range (stn B 2), (if x_1 = six B x y i then sco B 0 x * sco B 1 y * sco B 2 i else 0) * vl u (bvar B x_1) = ∑ i ∈ range (stn B ↑1), sco B (↑0) x * (sco B (↑1) i * Mom u (update … 1 (slo B (↑1) i)) (update … 1 (shi B (↑1) i)) (update … 1 (sdn B (↑1) i)))
  refine rsum fun y hy => ?_
  --> y : ℕ;  hy : y < stn B 1
  --> ⊢ … = sco B (↑0) x * (sco B (↑1) y * Mom u (update … 1 (slo B (↑1) y)) (update … 1 (shi B (↑1) y)) (update … 1 (sdn B (↑1) y)))
  rw [Rule.mom hu 2 (by exact split_rule (h2 2 (by omega))), sum_comm, mul_sum, mul_sum]
  --> ⊢ ∑ y_1 ∈ range (stn B 2), ∑ x_1 ∈ range (bdim B), (if x_1 = six B x y y_1 then sco B 0 x * sco B 1 y * sco B 2 y_1 else 0) * vl u (bvar B x_1) = ∑ i ∈ range (stn B ↑2), sco B (↑0) x * (sco B (↑1) y * (sco B (↑2) i * Mom u (update … 2 (slo B (↑2) i)) (update … 2 (shi B (↑2) i)) (update … 2 (sdn B (↑2) i))))
  refine rsum fun z hz => ?_
  --> z : ℕ;  hz : z < stn B 2
  --> ⊢ ∑ x_1 ∈ range (bdim B), (if x_1 = six B x y z then sco B 0 x * sco B 1 y * sco B 2 z else 0) * vl u (bvar B x_1) = sco B (↑0) x * (sco B (↑1) y * (sco B (↑2) z * Mom u (update … 2 (slo B (↑2) z)) (update … 2 (shi B (↑2) z)) (update … 2 (sdn B (↑2) z))))
  obtain ⟨a, b, c⟩ := h3 x hx y hy z hz
  --> a : six B x y z < bdim B;  b : bvar B (six B x y z) < nde
  --> c : ∀ d < 3, dlo (bvar B (six B x y z)) d = slo B d (n3 x y z d) ∧ dhi (bvar B (six B x y z)) d = shi B d (n3 x y z d) ∧ dn (bvar B (six B x y z)) d = sdn B d (n3 x y z d)
  simp only [ite_mul, zero_mul, sum_ite_eq', mem_range, a, if_true, vl_lt b, val0, fun d : Fin 3 => c d d.2, mul_assoc]
  --> ⊢ sco B 0 x * (sco B 1 y * (sco B 2 z * Mom u (fun d => slo B (↑d) (n3 x y z ↑d)) (fun d => shi B (↑d) (n3 x y z ↑d)) fun d => sdn B (↑d) (n3 x y z ↑d))) = …
  congr 4 <;> ext d <;> fin_cases d <;> rfl

lemma all_blocks {u} {w : Fin 3 → R3 → ℝ} (h : ∀ d, PD d u (w d)) (B) (hB : B < nB) :
    form u B ≤ ∑ c ∈ range nlf, ((if b0 B ≤ c ∧ c < b1 B then 1 else 0 : ℕ) : ℝ) * En u w (bt B) c := by
  induction B using Nat.strong_induction_on with | _ B ih
  --> ih : ∀ m < B, m < nB → form u m ≤ ∑ c ∈ range nlf, ↑(if b0 m ≤ c ∧ c < b1 m then 1 else 0) * En u w (bt m) c
  by_cases h0 : B < nR
  --> h0 : B < nR
  · simp [rel_block (h 0).c h0, F_sizes.2.1 B h0]
  --> h0 : ¬B < nR
  by_cases h1 : B < nLb
  --> h1 : B < nLb
  · obtain ⟨-, hc, e, -⟩ := (F_lf B h1).resolve_left h0
    --> hc : b0 B < nlf;  e : b1 B = b0 B + 1
    have this (c) : b0 B ≤ c ∧ c < b1 B ↔ c = b0 B := by omega
    simpa [this, hc] using leaf_block h h0 h1
  --> h1 : ¬B < nLb
  obtain ⟨n, rfl⟩ := Nat.exists_eq_add_of_le (not_lt.1 h1)
  --> n : ℕ
  --> ih : ∀ m < nLb + n, m < nB → form u m ≤ ∑ c ∈ range nlf, ↑(if b0 m ≤ c ∧ c < b1 m then 1 else 0) * En u w (bt m) c
  --> hB : nLb + n < nB;  h0 : ¬nLb + n < nR;  h1 : ¬nLb + n < nLb
  --> ⊢ form u (nLb + n) ≤ ∑ c ∈ range nlf, ↑(if b0 (nLb + n) ≤ c ∧ c < b1 (nLb + n) then 1 else 0) * En u w (bt (nLb + n)) c
  have hn : n < nB - nLb := by omega
  obtain ⟨a0, a1, a2, a3⟩ := F_nd1 n hn
  --> a0 : 0 < ns n;  a1 : blk n 0 = nLb + n
  --> a2 : ∀ s < ns n - 1, blk n (s + 1) < nLb + n ∧ (b1 (blk n (s + 1)) = 0 ∨ bt (blk n (s + 1)) = bt (nLb + n))
  --> a3 : ∀ c < nlf, (∑ s ∈ range (ns n - 1), if b0 (blk n (s + 1)) ≤ c ∧ c < b1 (blk n (s + 1)) then 1 else 0) = if b0 (nLb + n) ≤ c ∧ c < b1 (nLb + n) then 1 else 0
  have p : 0 ≤ qf _ _ _ := F_ndpsd (n/7) (by have := F_sizes.1; omega) (n%7) (by omega) fun i => vl u (uid n i)
  --> p : 0 ≤ qf (nv (7 * (n / 7) + n % 7)) (fun i j => ∑ x ∈ range (ni (7 * (n / 7) + n % 7) i), NE (7 * (n / 7) + n % 7) (inc (7 * (n / 7) + n % 7) i x) i j) fun i => vl u (uid n i)
  rw [Nat.div_add_mod, qf_mat (B := fun i j => ∑ s ∈ range (ns n), NE n s i j) fun i hi j _ => by
      --> p : 0 ≤ qf (nv n) (fun i j => ∑ x ∈ range (ni n i), NE n (inc n i x) i j) fun i => vl u (uid n i)
      --> i : ℕ;  hi : i < nv n;  j : ℕ;  x✝ : j < nv n
      --> ⊢ ∑ x ∈ range (ni n i), NE n (inc n i x) i j = ∑ s ∈ range (ns n), NE n s i j
      trans ∑ s ∈ range (ns n), ((∑ t ∈ range (ni n i), if inc n i t = s then 1 else 0 : ℕ) : ℝ) * NE n s i j
      --> ⊢ … = ∑ s ∈ range (ns n), ↑(∑ t ∈ range (ni n i), if inc n i t = s then 1 else 0) * NE n s i j
      · simp only [Nat.cast_sum, sum_mul]; rw [sum_comm]
        --> ⊢ … = ∑ y ∈ range (ni n i), ∑ x ∈ range (ns n), ↑(if inc n i y = x then 1 else 0) * NE n x i j
        exact rsum fun t ht => by simp [F_nd3 n hn i hi t ht]
      --> ⊢ ∑ s ∈ range (ns n), ↑(∑ t ∈ range (ni n i), if inc n i t = s then 1 else 0) * NE n s i j = ∑ s ∈ range (ns n), NE n s i j
      refine rsum fun s hs => ?_
      --> s : ℕ;  hs : s < ns n
      --> ⊢ ↑(∑ t ∈ range (ni n i), if inc n i t = s then 1 else 0) * NE n s i j = NE n s i j
      rw [(F_nd2 n hn s hs).2.2 i hi]; split_ifs with h
      --> h : npos n s i < bdim (blk n s)  ⊢ ↑1 * NE n s i j = NE n s i j
      · simp
      --> h : ¬npos n s i < bdim (blk n s)  ⊢ ↑0 * NE n s i j = NE n s i j
      · simp [NE, h],
    qf_sum, rsum (g := fun s => (if s = 0 then -1 else 1) * form u (blk n s)) fun s hs => by
      --> p : 0 ≤ ∑ k ∈ range (ns n), qf (nv n) (NE n k) fun i => vl u (uid n i);  s : ℕ;  hs : s < ns n
      --> ⊢ (qf (nv n) (NE n s) fun i => vl u (uid n i)) = (if s = 0 then -1 else 1) * form u (blk n s)
      obtain ⟨p1, p2, -⟩ := F_nd2 n hn s hs
      --> p1 : ∀ i < nv n, bdim (blk n s) ≤ npos n s i ∨ loc (Numerics.lp n s + npos n s i) = i
      --> p2 : ∀ a < bdim (blk n s), loc (Numerics.lp n s + a) < nv n ∧ npos n s (loc (Numerics.lp n s + a)) = a ∧ uid n (loc (Numerics.lp n s + a)) = bvar (blk n s) a
      refine (qf_pos (npos n s) (fun a => loc (Numerics.lp n s + a)) p1 (fun a ha => ⟨(p2 a ha).1, (p2 a ha).2.1⟩) (fun a b => (if s = 0 then -1 else 1) * QB (blk n s) a b) _).trans ?_
      --> ⊢ (qf (bdim (blk n s)) (fun a b => (if s = 0 then -1 else 1) * QB (blk n s) a b) fun a => vl u (uid n (loc (Numerics.lp n s + a)))) = …
      rw [qf_mul, form]; congr 1
      --> ⊢ (qf (bdim (blk n s)) (QB (blk n s)) …) = qf (bdim (blk n s)) (QB (blk n s)) fun a => vl u (bvar (blk n s) a)
      exact qf_vec fun a ha => by rw [(p2 a ha).2.2],
    show ns n = ns n - 1 + 1 by omega, sum_range_succ'] at p
  --> p : 0 ≤ ∑ k ∈ range (ns n - 1), (if k + 1 = 0 then -1 else 1) * form u (blk n (k + 1)) + (if 0 = 0 then -1 else 1) * form u (blk n 0)
  simp [a1] at p
  --> p : form u (nLb + n) ≤ ∑ x ∈ range (ns n - 1), form u (blk n (x + 1))
  refine p.trans ((rle fun s hs => ih _ (a2 s hs).1 ((a2 s hs).1.trans hB)).trans_eq ?_)
  --> ⊢ ∑ i ∈ range (ns n - 1), ∑ c ∈ range nlf, ↑(if b0 (blk n (i + 1)) ≤ c ∧ c < b1 (blk n (i + 1)) then 1 else 0) * En u w (bt (blk n (i + 1))) c = …
  rw [sum_comm]; refine rsum fun c hc => ?_
  --> c : ℕ;  hc : c < nlf
  --> ⊢ ∑ x ∈ range (ns n - 1), ↑(if b0 (blk n (x + 1)) ≤ c ∧ c < b1 (blk n (x + 1)) then 1 else 0) * En u w (bt (blk n (x + 1))) c = …
  rw [← a3 c hc, Nat.cast_sum, sum_mul]; refine rsum fun s hs => ?_
  --> s : ℕ;  hs : s < ns n - 1
  --> ⊢ ↑(if b0 (blk n (s + 1)) ≤ c ∧ c < b1 (blk n (s + 1)) then 1 else 0) * En u w (bt (blk n (s + 1))) c = ↑(if b0 (blk n (s + 1)) ≤ c ∧ c < b1 (blk n (s + 1)) then 1 else 0) * En u w (bt (nLb + n)) c
  rcases (a2 s hs).2 with e | e <;> simp [e]
def zv (u : R3 → ℝ) (a : ℕ) : ℝ := if a < nK then dval u 6 a else if a < nK + nM then dval u 13 (a - nK) else dval u 20 (a - nK - nM)
lemma type_bound {u} {w : Fin 3 → R3 → ℝ} (h : ∀ d, PD d u (w d)) {t} (ht : t < nty) : qf (nK + 2*nM) (QB (topB t)) (zv u) ≤ ∑ c ∈ range nlf, En u w t c := by
  obtain ⟨a, b, c, d, e⟩ := F_top t ht
  --> a : bt (topB t) = t;  b : b0 (topB t) = 0;  c : b1 (topB t) = nlf;  d : bdim (topB t) = nK + 2 * nM
  --> e : ∀ a < nK + 2 * nM, bvar (topB t) a = if a < nK then dv 6 a else if a < nK + nM then dv 13 (a - nK) else dv 20 (a - nK - nM)
  have := F_sizes.1; have := F_sizes.2.2.2.2.2
  --> this✝ : nB = nLb + 7 * nty;  this : nM ≤ nK
  refine le_trans (le_of_eq ?_) ((all_blocks h (topB t) (by unfold topB; omega)).trans_eq (rsum fun i hi => by simp [a, b, c, hi]))
  --> ⊢ qf (nK + 2 * nM) (QB (topB t)) (zv u) = form u (topB t)
  rw [form, d]; refine qf_vec fun i hi => ?_
  --> i : ℕ;  hi : i < nK + 2 * nM  ⊢ zv u i = vl u (bvar (topB t) i)
  rw [e i hi, zv]; /-> ⊢ (if i < nK then dval u 6 i else if i < nK + nM then dval u 13 (i - nK) else dval u 20 (i - nK - nM)) = vl u (if i < nK then dv 6 i else if i < nK + nM then dv 13 (i - nK) else dv 20 (i - nK - nM)) -/ split_ifs <;> rw [vl_dv (by omega)]

/-! ## Changes of variable, and tilings -/
lemma aff_map (o : R3) {h : R3} (hh : ∀ d, h d ≠ 0) : Measure.map (aff o h) volume = ENNReal.ofReal |(∏ d, h d)⁻¹| • volume := by
  have : aff o h = (o + ·) ∘ Matrix.toLin' (Matrix.diagonal h) := by ext x d; /-> x : R3;  d : Fin 3  ⊢ aff o h x d = ((fun x => o + x) ∘ ⇑(Matrix.toLin' (Matrix.diagonal h))) x d -/ simp [aff, Matrix.mulVec_diagonal]
  rw [this, ← Measure.map_map (by fun_prop) (LinearMap.continuous_on_pi _).measurable, Real.map_matrix_volume_pi_eq_smul_volume_pi (by simp [prod_eq_zero_iff, hh]), Measure.map_smul, map_add_left_eq_self, Matrix.det_diagonal]
lemma aff_emb (o : R3) {h : R3} (hh : ∀ d, h d ≠ 0) : MeasurableEmbedding (aff o h) :=
  (aff_cont o h).measurableEmbedding fun x y e => funext fun d => by simpa [aff, hh] using congrFun e d
lemma int_aff (o : R3) {h : R3} (hh : ∀ d, h d ≠ 0) (F : R3 → ℝ) : ∫ x, F x = |∏ d, h d| * ∫ x, F (aff o h x) := by
  rw [← (aff_emb o hh).integral_map, aff_map o hh]
  --> ⊢ ∫ (x : R3), F x = |∏ d, h d| * ∫ (y : R3), F y ∂ENNReal.ofReal |(∏ d, h d)⁻¹| • volume
  simp [prod_eq_zero_iff, hh]
lemma set_aff (o : R3) {h : R3} (hh : ∀ d, h d ≠ 0) (F : R3 → ℝ) {a b a' b' : R3} (e : ∀ d x, a d < o d + h d * x ∧ o d + h d * x < b d ↔ a' d < x ∧ x < b' d) :
    ∫ x in obox a b, F x = |∏ d, h d| * ∫ x in obox a' b', F (aff o h x) := by
  classical
  rw [← integral_indicator (obox_meas ..), ← integral_indicator (obox_meas ..), int_aff o hh]
  --> ⊢ |∏ d, h d| * ∫ (x : R3), (obox a b).indicator F (aff o h x) = |∏ d, h d| * ∫ (x : R3), (obox a' b').indicator (fun x => F (aff o h x)) x ∂volume
  simp only [Set.indicator_apply, mem_obox, aff, e]
def ubox (a b : R3) := obox (fun d => un d * a d) fun d => un d * b d
lemma ubox_vol {a b : R3} (h : ∀ d, a d ≤ b d) : volume (ubox a b) = ENNReal.ofReal (∏ d : Fin 3, un d) * ENNReal.ofReal (∏ d, (b d - a d)) := by
  rw [ubox, obox, Real.volume_pi_Ioo, ENNReal.ofReal_prod_of_nonneg fun _ _ => (un_pos _).le, ENNReal.ofReal_prod_of_nonneg fun d _ => sub_nonneg.2 (h d), ← prod_mul_distrib]
  --> ⊢ ∏ i, ENNReal.ofReal (un ↑i * b i - un ↑i * a i) = ∏ x, ENNReal.ofReal (un ↑x) * ENNReal.ofReal (b x - a x)
  simp only [← mul_sub, ENNReal.ofReal_mul (un_pos _).le]
lemma tiling (n : ℕ) (a b : ℕ → R3) (A B : R3) (h0 : ∀ d, A d ≤ B d) (h1 : ∀ c < n, ∀ d, A d ≤ a c d ∧ a c d ≤ b c d ∧ b c d ≤ B d)
    (h2 : ∀ c < n, ∀ e < n, c ≠ e → ∃ d, b c d ≤ a e d ∨ b e d ≤ a c d) (h3 : ∑ c ∈ range n, ∏ d, (b c d - a c d) = ∏ d, (B d - A d)) {F : R3 → ℝ} (hi : Integrable F) :
    ∑ c ∈ range n, ∫ x in ubox (a c) (b c), F x = ∫ x in ubox A B, F x := by
  have dj : Set.PairwiseDisjoint (range n : Set ℕ) fun c => ubox (a c) (b c) := fun c hc e he hn => Set.disjoint_left.2 fun x p q => by
    --> c : ℕ;  hc : c ∈ ↑(range n);  e : ℕ;  he : e ∈ ↑(range n);  hn : c ≠ e;  x : R3
    --> p : x ∈ (fun c => ubox (a c) (b c)) c;  q : x ∈ (fun c => ubox (a c) (b c)) e  ⊢ False
    obtain ⟨d, hd⟩ := h2 c (mem_range.1 hc) e (mem_range.1 he) hn
    --> d : Fin 3;  hd : b c d ≤ a e d ∨ b e d ≤ a c d
    obtain ⟨_, _⟩ := mem_obox.1 p d; obtain ⟨_, _⟩ := mem_obox.1 q d; have := un_pos d
    --> left✝¹ : un ↑d * a c d < x d;  right✝¹ : x d < un ↑d * b c d;  left✝ : un ↑d * a e d < x d
    --> right✝ : x d < un ↑d * b e d;  this : 0 < un ↑d
    rcases hd with h | h <;> nlinarith
  rw [← integral_biUnion_finset (s := fun c => ubox (a c) (b c)) _ (fun _ _ => obox_meas ..) dj fun _ _ => hi.integrableOn]
  --> ⊢ ∫ (x : R3) in ⋃ i ∈ range n, ubox (a i) (b i), F x ∂volume = ∫ (x : R3) in ubox A B, F x
  refine setIntegral_congr_set (ae_eq_of_subset_of_measure_ge (Set.iUnion₂_subset fun c hc x p => mem_obox.2 fun d => ?_) ?_ (Finset.measurableSet_biUnion _ fun _ _ => obox_meas ..).nullMeasurableSet (by rw [ubox_vol h0]; /-> ⊢ ENNReal.ofReal (∏ d, un ↑d) * ENNReal.ofReal (∏ d, (B d - A d)) ≠ ⊤ -/ finiteness))
  --> c : ℕ;  hc : c ∈ range n;  x : R3;  p : x ∈ ubox (a c) (b c);  d : Fin 3
  --> ⊢ un ↑d * A d < x d ∧ x d < un ↑d * B d
  · obtain ⟨_, _⟩ := mem_obox.1 p d; obtain ⟨_, _, _⟩ := h1 c (mem_range.1 hc) d; have := un_pos d
    --> left✝² : un ↑d * a c d < x d;  right✝¹ : x d < un ↑d * b c d;  left✝¹ : A d ≤ a c d
    --> left✝ : a c d ≤ b c d;  right✝ : b c d ≤ B d;  this : 0 < un ↑d
    constructor <;> nlinarith
  --> ⊢ volume (ubox A B) ≤ volume (⋃ i ∈ range n, ubox (a i) (b i))
  rw [measure_biUnion_finset dj fun _ _ => obox_meas .., ubox_vol h0, sum_congr rfl fun c hc => ubox_vol fun d => (h1 c (mem_range.1 hc) d).2.1, ← mul_sum, ← h3,
    ENNReal.ofReal_sum_of_nonneg fun c hc => prod_nonneg fun d _ => sub_nonneg.2 (h1 c (mem_range.1 hc) d).2.1]
def lbox (c : ℕ) := ubox (fun d => blo c d) fun d => bhi c d
lemma lf_iff {c} (hc : c < nlf) (d : Fin 3) (x : ℝ) : un d * blo c d < bo c d + bw c d * x ∧ bo c d + bw c d * x < un d * bhi c d ↔ 0 < x ∧ x < 1 := by
  rw [show un d * blo c d = bo c d from rfl, show un d * bhi c d = bo c d + bw c d by simp only [bo, bw, io, iw, bhi]; /-> ⊢ un ↑d * ivh (↑d) (li c ↑d) = un ↑d * ivl (↑d) (li c ↑d) + un ↑d * (ivh (↑d) (li c ↑d) - ivl (↑d) (li c ↑d)) -/ ring]
  --> ⊢ bo c d < bo c d + bw c d * x ∧ bo c d + bw c d * x < bo c d + bw c d ↔ 0 < x ∧ x < 1
  simp [bw_pos hc d]
lemma int_lbox {c} (hc : c < nlf) (F : R3 → ℝ) : ∫ x in lbox c, F x = vol c * I3 fun x => F (lf c x) := by
  rw [lbox, ubox, set_aff (a' := 0) (b' := 1) (bo c) (fun d => (bw_pos hc d).ne') F (lf_iff hc), ← vol_eq, abs_of_pos (vol_pos hc), I3, mu3]
def so (s : ℕ) : R3 := fun d => if d = 0 then s * 200400 else 0
def sh (m s : ℕ) : R3 := fun d => if d = 0 then sg m else if d = 1 then 1 else sg s
abbrev pl (m s : ℕ) := aff (fun d => un d * so s d) (sh m s)
lemma sh_or (m s d) : sh m s d = 1 ∨ sh m s d = -1 := by unfold sh; /-> ⊢ (if d = 0 then sg m else if d = 1 then 1 else sg s) = 1 ∨ (if d = 0 then sg m else if d = 1 then 1 else sg s) = -1 -/ split_ifs <;> simp [sg_or]
lemma sh_ne (m s d) : sh m s d ≠ 0 := by rcases sh_or m s d with h | h <;> simp [h]
lemma sh_abs (m s) : |∏ d, sh m s d| = 1 := by
  rw [abs_prod]; /-> ⊢ ∏ x, |sh m s x| = 1 -/ exact prod_eq_one fun d _ => by rcases sh_or m s d with h | h <;> simp [h]
def sbox (s : ℕ) := ubox (fun d => so s d - half d) fun d => so s d + half d
lemma int_comp (o : R3) {h : R3} (hh : ∀ d, h d ≠ 0) {F : R3 → ℝ} (hi : Integrable F) : Integrable fun x => F (aff o h x) :=
  (aff_emb o hh).integrable_map_iff.1 (by rw [aff_map o hh]; /-> ⊢ Integrable F (ENNReal.ofReal |(∏ d, h d)⁻¹| • volume) -/ exact hi.smul_measure (by simp))
lemma int_sbox (m s) {F : R3 → ℝ} (hi : Integrable F) : ∑ c ∈ range nlf, vol c * I3 (fun x => F (pl m s (lf c x))) = ∫ x in sbox s, F x := by
  rw [sbox, ubox, set_aff (a' := fun d => un d * -half d) (b' := fun d => un d * half d) (fun d => un d * so s d) (sh_ne m s) F (fun d x => by
    --> d : Fin 3;  x : ℝ
    --> ⊢ un ↑d * (so s d - half ↑d) < un ↑d * so s d + sh m s d * x ∧ un ↑d * so s d + sh m s d * x < un ↑d * (so s d + half ↑d) ↔ un ↑d * -half ↑d < x ∧ x < un ↑d * half ↑d
    rcases sh_or m s d with h | h <;> rw [h] <;> constructor <;> rintro ⟨_, _⟩ <;> constructor <;> linarith), sh_abs, one_mul]
  --> ⊢ … = ∫ (x : R3) in obox (fun d => un ↑d * -half ↑d) fun d => un ↑d * half ↑d, F (aff (fun d => un ↑d * so s d) (sh m s) x)
  refine Eq.trans (rsum fun c hc => (int_lbox hc fun x => F (pl m s x)).symm) (tiling nlf _ _ _ _ (fun d => by linarith [F_vol.2.1 d d.2]) (fun c hc d => ?_) (fun c hc e he h => ?_) ?_ (int_comp _ (sh_ne m s) hi))
  --> c : ℕ;  hc : c < nlf;  d : Fin 3  ⊢ -half ↑d ≤ blo c ↑d ∧ blo c ↑d ≤ bhi c ↑d ∧ bhi c ↑d ≤ half ↑d
  · have := F_box c hc d d.2; /-> this : li c ↑d < niv ∧ -half ↑d ≤ blo c ↑d ∧ bhi c ↑d ≤ half ↑d -/ exact ⟨this.2.1, (F_iv d d.2 _ this.1).le, this.2.2⟩
  --> c : ℕ;  hc : c < nlf;  e : ℕ;  he : e < nlf;  h : c ≠ e
  --> ⊢ ∃ d, bhi c ↑d ≤ blo e ↑d ∨ bhi e ↑d ≤ blo c ↑d
  · simpa [Fin.exists_fin_succ, h, or_assoc] using F_disj c hc e he
  --> ⊢ ∑ c ∈ range nlf, ∏ d, (bhi c ↑d - blo c ↑d) = ∏ d, (half ↑d - -half ↑d)
  · simpa [prod_range, two_mul] using F_vol.2.2
def big := ubox (fun d => -half d) fun d => so 33 d + half d
lemma int_big {F : R3 → ℝ} (hi : Integrable F) : ∑ s ∈ range 34, ∫ x in sbox s, F x = ∫ x in big, F x := by
  refine tiling 34 _ _ _ _ (fun d => ?_) (fun c hc d => ?_) (fun c hc e he h => ⟨0, ?_⟩) ?_ hi
  --> d : Fin 3  ⊢ -half ↑d ≤ so 33 d + half ↑d
  · have := F_vol.2.1 d d.2; unfold so; /-> this : 0 < half ↑d  ⊢ -half ↑d ≤ (if d = 0 then ↑33 * 200400 else 0) + half ↑d -/ split_ifs <;> push_cast <;> linarith
  --> c : ℕ;  hc : c < 34;  d : Fin 3
  --> ⊢ -half ↑d ≤ so c d - half ↑d ∧ so c d - half ↑d ≤ so c d + half ↑d ∧ so c d + half ↑d ≤ so 33 d + half ↑d
  · have := F_vol.2.1 d d.2; have : (c:ℝ) ≤ 33 := by norm_cast; /-> this : 0 < half ↑d  ⊢ c ≤ 33 -/ omega
    have := c.cast_nonneg (α := ℝ)
    --> this : 0 ≤ ↑c
    unfold so; /-> ⊢ -half ↑d ≤ (if d = 0 then ↑c * 200400 else 0) - half ↑d ∧ (if d = 0 then ↑c * 200400 else 0) - half ↑d ≤ (if d = 0 then ↑c * 200400 else 0) + half ↑d ∧ (if d = 0 then ↑c * 200400 else 0) + half ↑d ≤ (if d = 0 then ↑33 * 200400 else 0) + half ↑d -/ split_ifs <;> push_cast <;> refine ⟨?_, ?_, ?_⟩ <;> linarith
  --> c : ℕ;  hc : c < 34;  e : ℕ;  he : e < 34;  h : c ≠ e
  --> ⊢ so c 0 + half ↑0 ≤ so e 0 - half ↑0 ∨ so e 0 + half ↑0 ≤ so c 0 - half ↑0
  · have : (c:ℝ) + 1 ≤ e ∨ (e:ℝ) + 1 ≤ c := by norm_cast; /-> ⊢ c + 1 ≤ e ∨ e + 1 ≤ c -/ omega
    simp only [so, if_true, Fin.val_zero, F_vol.1]; /-> ⊢ ↑c * 200400 + 100200 ≤ ↑e * 200400 - 100200 ∨ ↑e * 200400 + 100200 ≤ ↑c * 200400 - 100200 -/ apply this.imp <;> intro <;> linarith
  --> ⊢ ∑ c ∈ range 34, ∏ d, (so c d + half ↑d - (so c d - half ↑d)) = ∏ d, (so 33 d + half ↑d - -half ↑d)
  · simp [Fin.prod_univ_three, so, F_vol.1]; /-> ⊢ 34 * ((100200 + 100200) * (half 1 + half 1) * (half 2 + half 2)) = (33 * 200400 + 100200 + 100200) * (half 1 + half 1) * (half 2 + half 2) -/ ring

def us (u : R3 → ℝ) (m s : ℕ) (x : R3) : ℝ := u (pl m s x)
lemma I3_flip (d : Fin 3) (F : R3 → ℝ) : I3 F = I3 fun t => F (update t d (1 - t d)) := by
  simp only [I3, mu3]
  --> ⊢ ∫ (t : Fin 3 → ℝ) in obox 0 1, F t ∂volume = ∫ (t : Fin 3 → ℝ) in obox 0 1, F (update t d (1 - t d)) ∂volume
  rw [set_aff (a' := 0) (b' := 1) (fun e => if e = d then 1 else 0) (h := fun e => if e = d then -1 else 1) (fun e => by split_ifs <;> simp) F fun e x => by split_ifs <;> simp [and_comm]]
  --> ⊢ |∏ d_1, if d_1 = d then -1 else 1| * ∫ (x : R3) in obox 0 1, F (aff (fun e => if e = d then 1 else 0) (fun e => if e = d then -1 else 1) x) = …
  simp only [prod_ite_eq', mem_univ, if_true, abs_neg, abs_one, one_mul]
  --> ⊢ ∫ (x : R3) in obox 0 1, F (aff (fun e => if e = d then 1 else 0) (fun d_1 => if d_1 = d then -1 else 1) x) = …
  congr 1; ext t; congr 1; ext e; /-> t : R3;  e : Fin 3  ⊢ aff (fun e => if e = d then 1 else 0) (fun d_1 => if d_1 = d then -1 else 1) t e = update t d (1 - t d) e -/ by_cases h : e = d <;> simp [aff, h, sub_eq_add_neg]
lemma Mom_flip (d : Fin 3) (u a b ν) : Mom u a b ν = sg (ν d) * Mom u (update a d (b d)) (update b d (a d)) ν := by
  simp only [Mom, mm]; rw [I3_flip d, ← I3_mul]
  --> ⊢ (I3 fun t => P3 ν (update t d (1 - t d)) * u fun d_1 => un ↑d_1 * a d_1 + un ↑d_1 * (b d_1 - a d_1) * update t d (1 - t d) d_1) = I3 fun t => sg (ν d) * (P3 ν t * u fun d_1 => un ↑d_1 * update a d (b d) d_1 + un ↑d_1 * (update b d (a d) d_1 - update a d (b d) d_1) * t d_1)
  refine I3_congr fun t => ?_
  --> t : R3  ⊢ (P3 ν (update t d (1 - t d)) * …) = …
  rw [P3_split ν d, P3_rest, P3_split ν d, Function.update_self, pv_flip, sub_sub_cancel]; simp only [← mul_assoc]
  --> ⊢ (sg (ν d) * pv (ν d) (t d) * P3 (update ν d 0) t * …) = sg (ν d) * pv (ν d) (t d) * P3 (update ν d 0) t * …
  congr 2; ext e; by_cases h : e = d <;> simp [h]; /-> e : Fin 3;  h : e = d  ⊢ un ↑d * a d + un ↑d * (b d - a d) * (1 - t d) = un ↑d * b d + un ↑d * (a d - b d) * t d -/ ring
lemma Mom_us (u m s a b ν) : Mom (us u m s) a b ν = Mom u (aff (so s) (sh m s) a) (aff (so s) (sh m s) b) ν := by
  simp only [Mom, us]; congr 1; ext t; congr 1; ext d; simp only [aff]; /-> t : R3;  d : Fin 3  ⊢ un ↑d * so s d + sh m s d * (un ↑d * a d + un ↑d * (b d - a d) * t d) = un ↑d * (so s d + sh m s d * a d) + un ↑d * (so s d + sh m s d * b d - (so s d + sh m s d * a d)) * t d -/ ring
lemma dval2 (u k) : dval u 6 k = ∑ f ∈ range NC, dw f k * val0 u f := by simp [dval, F_base, F_sizes.2.2.1]
lemma dval3 (u k) : dval u 13 k = ∑ f ∈ range nF, dw (dbase 13 + f) k * val0 u (dbase 13 + f) := by simp [dval, F_base, F_sizes.2.2.2.1, sum_Ico_eq_sum_range]
lemma dval4 (u k) : dval u 20 k = ∑ f ∈ range nF, dw (dbase 20 + f) k * val0 u (dbase 20 + f) := by simp [dval, F_base, F_sizes.2.2.2.2.1, sum_Ico_eq_sum_range]
lemma iface (u s) {k} (hk : k < nM) : dval (us u 0 s) 20 k = dval (us u 0 (s+1)) 13 k := by
  rw [dval3, dval4]; refine rsum fun f hf => ?_
  --> f : ℕ;  hf : f < nF
  --> ⊢ dw (dbase 20 + f) k * val0 (us u 0 s) (dbase 20 + f) = dw (dbase 13 + f) k * val0 (us u 0 (s + 1)) (dbase 13 + f)
  obtain ⟨a0, a1, a2, a3, a4, a5, a6, a7, b, c⟩ := F_face f hf
  --> a0 : dlo (dbase 13 + f) 0 = -100200;  a1 : dhi (dbase 13 + f) 0 = -100200
  --> a2 : dlo (dbase 20 + f) 0 = 100200;  a3 : dhi (dbase 20 + f) 0 = 100200
  --> a4 : dlo (dbase 20 + f) 1 = dlo (dbase 13 + f) 1;  a5 : dhi (dbase 20 + f) 1 = dhi (dbase 13 + f) 1
  --> a6 : dlo (dbase 20 + f) 2 = -dhi (dbase 13 + f) 2;  a7 : dhi (dbase 20 + f) 2 = -dlo (dbase 13 + f) 2
  --> b : ∀ d < 3, dn (dbase 20 + f) d = dn (dbase 13 + f) d
  --> c : ∀ k < nM, dw (dbase 20 + f) k = sg (dn (dbase 13 + f) 2) * dw (dbase 13 + f) k
  simp only [c k hk, val0, fun d : Fin 3 => b d d.2, Mom_us]
  --> ⊢ (sg (dn (dbase 13 + f) 2) * dw (dbase 13 + f) k * Mom u (aff (so s) (sh 0 s) fun d => dlo (dbase 20 + f) ↑d) (aff (so s) (sh 0 s) fun d => dhi (dbase 20 + f) ↑d) fun d => dn (dbase 13 + f) ↑d) = dw (dbase 13 + f) k * Mom u (aff (so (s + 1)) (sh 0 (s + 1)) fun d => dlo (dbase 13 + f) ↑d) (aff (so (s + 1)) (sh 0 (s + 1)) fun d => dhi (dbase 13 + f) ↑d) fun d => dn (dbase 13 + f) ↑d
  symm; rw [Mom_flip 2, mul_left_comm, mul_assoc]
  congr 3 <;> ext d <;> fin_cases d <;> simp [aff, so, sh, sg_eq, a0, a1, a2, a3, a4, a5, a6, a7] <;> ring
lemma sum_inv {n} (p : ℕ → ℕ) (h : ∀ i < n, p i < n ∧ p (p i) = i) (F : ℕ → ℝ) : ∑ i ∈ range n, F i = ∑ i ∈ range n, F (p i) := by
  refine sum_nbij' p p ?_ ?_ ?_ ?_ ?_ <;> simp +contextual [h]
lemma mir_face (u s) {m m'} (hm : sg m' = -sg m) {k} (hk : k < nM) : dval (us u m s) 13 k = sg (pM k) * dval (us u m' s) 20 k := by
  rw [dval3, dval4, sum_inv fmi fun f hf => ⟨(F_fmi f hf).1, (F_fmi f hf).2.1⟩, mul_sum]; refine rsum fun f hf => ?_
  --> f : ℕ;  hf : f < nF
  --> ⊢ dw (dbase 13 + fmi f) k * val0 (us u m s) (dbase 13 + fmi f) = sg (pM k) * (dw (dbase 20 + f) k * val0 (us u m' s) (dbase 20 + f))
  obtain ⟨h, -, a4, a5, a6, a7, b, c⟩ := F_fmi f hf
  --> h : fmi f < nF;  a4 : dlo (dbase 13 + fmi f) 1 = dlo (dbase 20 + f) 1
  --> a5 : dhi (dbase 13 + fmi f) 1 = dhi (dbase 20 + f) 1
  --> a6 : dlo (dbase 13 + fmi f) 2 = dlo (dbase 20 + f) 2
  --> a7 : dhi (dbase 13 + fmi f) 2 = dhi (dbase 20 + f) 2
  --> b : ∀ d < 3, dn (dbase 13 + fmi f) d = dn (dbase 20 + f) d
  --> c : ∀ k < nM, dw (dbase 13 + fmi f) k = sg (pM k) * dw (dbase 20 + f) k
  obtain ⟨-, -, a2, a3, -⟩ := F_face f hf
  --> a2 : dlo (dbase 20 + f) 0 = 100200;  a3 : dhi (dbase 20 + f) 0 = 100200
  obtain ⟨a0, a1, -⟩ := F_face _ h
  --> a0 : dlo (dbase 13 + fmi f) 0 = -100200;  a1 : dhi (dbase 13 + fmi f) 0 = -100200
  simp only [c k hk, val0, fun d : Fin 3 => b d d.2, Mom_us, mul_assoc]
  --> ⊢ sg (pM k) * (dw (dbase 20 + f) k * Mom u (aff (so s) (sh m s) fun d => dlo (dbase 13 + fmi f) ↑d) (aff (so s) (sh m s) fun d => dhi (dbase 13 + fmi f) ↑d) fun d => dn (dbase 20 + f) ↑d) = sg (pM k) * (dw (dbase 20 + f) k * Mom u (aff (so s) (sh m' s) fun d => dlo (dbase 20 + f) ↑d) (aff (so s) (sh m' s) fun d => dhi (dbase 20 + f) ↑d) fun d => dn (dbase 20 + f) ↑d)
  congr 3 <;> ext d <;> fin_cases d <;> simp [aff, so, sh, hm, a0, a1, a2, a3, a4, a5, a6, a7]
def dν (f : ℕ) : MI := fun d => dn f d
lemma val0_dof {f} (hf : f < NC) (u) : val0 u f = mm (fun t => u (lf (fc f) t)) (dν f) := by
  simp only [val0, fun d : Fin 3 => (F_dof f hf).2.2 d d.2]; /-> ⊢ (Mom u (fun d => blo (fc f) ↑d) (fun d => bhi (fc f) ↑d) fun d => dn f ↑d) = … -/ rfl
lemma val0_off {c n} (hc : c < nlf) (hn : n < nd c) (u) : val0 u (off c + n) = mm (fun t => u (lf c t)) (dν (off c + n)) := by
  rw [val0_dof (F_fc c hc n hn).1, (F_fc c hc n hn).2]
lemma mir_pt {c} (hc : c < nlf) (s t) : pl 1 s (lf (mir c) (update t 0 (1 - t 0))) = pl 0 s (lf c t) := by
  obtain ⟨-, -, -, -, a, b, e, f, -⟩ := F_mir c hc
  --> a : blo (mir c) 0 = -bhi c 0;  b : bhi (mir c) 0 = -blo c 0;  e : li (mir c) 1 = li c 1
  --> f : li (mir c) 2 = li c 2
  unfold blo bhi at a b
  --> a : ivl 0 (li (mir c) 0) = -ivh 0 (li c 0);  b : ivh 0 (li (mir c) 0) = -ivl 0 (li c 0)
  ext d; fin_cases d <;> simp [aff, bo, bw, io, iw, sh, sg, a, b, e, f]; /-> ⊢ -(un 0 * (-ivl 0 (li c 0) + ivh 0 (li c 0)) * (1 - t 0)) + un 0 * ivh 0 (li c 0) = un 0 * ivl 0 (li c 0) + un 0 * (ivh 0 (li c 0) - ivl 0 (li c 0)) * t 0 -/ ring
lemma mir_val {c n} (hc : c < nlf) (hn : n < nd c) (u s) : val0 (us u 1 s) (off (mir c) + n) = sg (dn (off c + n) 0) * val0 (us u 0 s) (off c + n) := by
  obtain ⟨a, -, b, -, -, -, -, -, e⟩ := F_mir c hc
  --> a : mir c < nlf;  b : nd (mir c) = nd c
  --> e : ∀ n < nd c, (∀ d < 3, dn (off (mir c) + n) d = dn (off c + n) d) ∧ ∀ k < nK, dw (off (mir c) + n) k * sg (dn (off c + n) 0) = sg (pK k) * dw (off c + n) k
  rw [val0_off hc hn, val0_off a (by omega), mm, mm, I3_flip 0, ← I3_mul]
  --> ⊢ (I3 fun t => P3 (dν (off (mir c) + n)) (update t 0 (1 - t 0)) * us u 1 s (lf (mir c) (update t 0 (1 - t 0)))) = I3 fun t => sg (dn (off c + n) 0) * (P3 (dν (off c + n)) t * us u 0 s (lf c t))
  refine I3_congr fun t => ?_
  --> t : R3
  --> ⊢ P3 (dν (off (mir c) + n)) (update t 0 (1 - t 0)) * us u 1 s (lf (mir c) (update t 0 (1 - t 0))) = sg (dn (off c + n) 0) * (P3 (dν (off c + n)) t * us u 0 s (lf c t))
  rw [us, us, mir_pt hc, show dν (off (mir c) + n) = dν (off c + n) from funext fun d => (e n hn).1 d d.2, P3_split _ 0, P3_rest, P3_split (dν _) 0, pv_flip]
  --> ⊢ sg (dν (off c + n) 0) * pv (dν (off c + n) 0) (1 - update t 0 (1 - t 0) 0) * P3 (update (dν (off c + n)) 0 0) t * u (pl 0 s (lf c t)) = sg (dn (off c + n) 0) * (pv (dν (off c + n) 0) (t 0) * P3 (update (dν (off c + n)) 0 0) t * u (pl 0 s (lf c t)))
  simp [dν, mul_assoc]
lemma sum_mir (F : ℕ → ℝ) : ∑ c ∈ range nlf, F c = ∑ c ∈ range nlf, F (mir c) := sum_inv mir (fun c hc => ⟨(F_mir c hc).1, (F_mir c hc).2.1⟩) F
lemma sum_dof (F : ℕ → ℝ) : ∑ f ∈ range NC, F f = ∑ c ∈ range nlf, ∑ n ∈ range (nd c), F (off c + n) := sum_off F_off.1 F_off.2 F
lemma mir_Rm (u s) : ∑ c ∈ range nlf, Rm (us u 1 s) c = ∑ c ∈ range nlf, Rm (us u 0 s) c := by
  rw [sum_mir]; refine rsum fun c hc => ?_
  --> c : ℕ;  hc : c < nlf  ⊢ Rm (us u 1 s) (mir c) = Rm (us u 0 s) c
  obtain ⟨-, -, h1, h2, a, b, e, f, -⟩ := F_mir c hc
  --> h1 : nd (mir c) = nd c;  h2 : WP (mir c) = WP c;  a : blo (mir c) 0 = -bhi c 0
  --> b : bhi (mir c) 0 = -blo c 0;  e : li (mir c) 1 = li c 1;  f : li (mir c) 2 = li c 2
  unfold blo bhi at a b
  --> a : ivl 0 (li (mir c) 0) = -ivh 0 (li c 0);  b : ivh 0 (li (mir c) 0) = -ivl 0 (li c 0)
  have : vol (mir c) = vol c := by simp only [vol, prod_range_succ, prod_range_zero, iw, a, b, e, f]; /-> ⊢ 1 * (un 0 * (-ivl 0 (li c 0) - -ivh 0 (li c 0))) * (un 1 * (ivh 1 (li c 1) - ivl 1 (li c 1))) * (un 2 * (ivh 2 (li c 2) - ivl 2 (li c 2))) = 1 * (un 0 * (ivh 0 (li c 0) - ivl 0 (li c 0))) * (un 1 * (ivh 1 (li c 1) - ivl 1 (li c 1))) * (un 2 * (ivh 2 (li c 2) - ivl 2 (li c 2))) -/ ring
  rw [Rm, this, h1, h2, I3_flip 0, rsum fun n hn => by rw [mir_val hc hn, mul_pow, sq, sg_sq, one_mul]]
  --> ⊢ vol c * (WP c * ((I3 fun t => us u 1 s (lf (mir c) (update t 0 (1 - t 0))) ^ 2) - ∑ i ∈ range (nd c), val0 (us u 0 s) (off c + i) ^ 2) + 1e-4 * I3 fun t => us u 1 s (lf (mir c) (update t 0 (1 - t 0))) ^ 2) = Rm (us u 0 s) c
  simp only [Rm, us, mir_pt hc]
lemma mir_zv (u s) {a} (ha : a < nK + 2*nM) : zv (us u 1 s) a = ms a * zv (us u 0 s) (mp a) := by
  rw [zv, ms, mp]; split_ifs with h1 h2
  --> h1 : a < nK  ⊢ dval (us u 1 s) 6 a = sg (pK a) * zv (us u 0 s) a
  · rw [zv, if_pos h1, dval2, dval2, sum_dof, sum_dof, sum_mir]; simp only [mul_sum]
    --> ⊢ ∑ c ∈ range nlf, ∑ n ∈ range (nd (mir c)), dw (off (mir c) + n) a * val0 (us u 1 s) (off (mir c) + n) = ∑ x ∈ range nlf, ∑ i ∈ range (nd x), sg (pK a) * (dw (off x + i) a * val0 (us u 0 s) (off x + i))
    refine rsum fun c hc => ?_
    --> c : ℕ;  hc : c < nlf
    --> ⊢ … = ∑ i ∈ range (nd c), sg (pK a) * (dw (off c + i) a * val0 (us u 0 s) (off c + i))
    obtain ⟨-, -, b, -, -, -, -, -, e⟩ := F_mir c hc
    --> b : nd (mir c) = nd c
    --> e : ∀ n < nd c, (∀ d < 3, dn (off (mir c) + n) d = dn (off c + n) d) ∧ ∀ k < nK, dw (off (mir c) + n) k * sg (dn (off c + n) 0) = sg (pK k) * dw (off c + n) k
    rw [b]; refine rsum fun n hn => ?_
    --> n : ℕ;  hn : n < nd c  ⊢ … = sg (pK a) * (dw (off c + n) a * val0 (us u 0 s) (off c + n))
    rw [mir_val hc hn, ← mul_assoc, (e n hn).2 a h1, mul_assoc]
  --> h1 : ¬a < nK;  h2 : a < nK + nM
  --> ⊢ dval (us u 1 s) 13 (a - nK) = sg (pM (a - nK)) * zv (us u 0 s) (a + nM)
  · rw [zv, if_neg (by omega), if_neg (by omega), mir_face u s (m' := 0) (by simp [sg]) (by omega)]; congr 2; /-> ⊢ a - nK = a + nM - nK - nM -/ omega
  --> h1 : ¬a < nK;  h2 : ¬a < nK + nM
  --> ⊢ dval (us u 1 s) 20 (a - nK - nM) = sg (pM (a - nK - nM)) * zv (us u 0 s) (a - nM)
  · rw [zv, if_neg (by omega), if_pos (by omega), mir_face u s (m' := 1) (by simp [sg]) (by omega), Nat.sub_right_comm, ← mul_assoc, sg_sq, one_mul]
lemma slab_bound {u} {w : Fin 3 → R3 → ℝ} (h : ∀ d, PD d u (w d)) {s} (hs : s < 34) {F : R3 → ℝ} (hi : Integrable F)
    (hle : ∀ c < nlf, ∀ x ∈ lbox c, dens (us u (fx s) s) (fun d => us (w d) (fx s) s) (ty s) c x ≤ F (pl (fx s) s x)) :
    qf (nK + 2*nM) (QS s) (zv (us u 0 s)) + ∑ c ∈ range nlf, Rm (us u 0 s) c ≤ ∫ x in sbox s, F x := by
  obtain ⟨ht, hx, -⟩ := F_mis s hs
  --> ht : ty s < nty;  hx : fx s < 2
  trans qf (nK + 2*nM) (QB (topB (ty s))) (zv (us u (fx s) s)) + ∑ c ∈ range nlf, Rm (us u (fx s) s) c
  --> ⊢ … ≤ qf (nK + 2 * nM) (QB (topB (ty s))) (zv (us u (fx s) s)) + ∑ c ∈ range nlf, Rm (us u (fx s) s) c
  · unfold QS
    --> ⊢ qf (nK + 2 * nM) (fun a b => if fx s = 0 then QB (topB (ty s)) a b else ms (mp a) * QB (topB (ty s)) (mp a) (mp b) * ms (mp b)) (zv (us u 0 s)) + ∑ c ∈ range nlf, Rm (us u 0 s) c ≤ …
    obtain e | e : fx s = 0 ∨ fx s = 1 := by omega
    · simp [e]
    have m (a) (ha : a < nK + 2*nM) : mp a < nK + 2*nM ∧ mp (mp a) = a := by unfold mp; split_ifs <;> omega
    rw [e, mir_Rm, add_le_add_iff_right, qf, sum_inv mp m]; refine rle fun a ha => ?_
    --> a : ℕ;  ha : a < nK + 2 * nM
    --> ⊢ ∑ j ∈ range (nK + 2 * nM), (zv (us u 0 s) (mp a) * if 1 = 0 then QB (topB (ty s)) (mp a) j else ms (mp (mp a)) * QB (topB (ty s)) (mp (mp a)) (mp j) * ms (mp j)) * zv (us u 0 s) j ≤ ∑ j ∈ range (nK + 2 * nM), zv (us u 1 s) a * QB (topB (ty s)) a j * zv (us u 1 s) j
    rw [sum_inv mp m]; refine rle fun b hb => le_of_eq ?_
    --> b : ℕ;  hb : b < nK + 2 * nM
    --> ⊢ (zv (us u 0 s) (mp a) * if 1 = 0 then QB (topB (ty s)) (mp a) (mp b) else ms (mp (mp a)) * QB (topB (ty s)) (mp (mp a)) (mp (mp b)) * ms (mp (mp b))) * zv (us u 0 s) (mp b) = zv (us u 1 s) a * QB (topB (ty s)) a b * zv (us u 1 s) b
    simp only [one_ne_zero, if_false, m a ha, m b hb, mir_zv u s ha, mir_zv u s hb]; /-> ⊢ zv (us u 0 s) (mp a) * (ms a * QB (topB (ty s)) a b * ms b) * zv (us u 0 s) (mp b) = ms a * zv (us u 0 s) (mp a) * QB (topB (ty s)) a b * (ms b * zv (us u 0 s) (mp b)) -/ ring
  --> ⊢ qf (nK + 2 * nM) (QB (topB (ty s))) (zv (us u (fx s) s)) + ∑ c ∈ range nlf, Rm (us u (fx s) s) c ≤ ∫ (x : R3) in sbox s, F x
  grw [type_bound (u := us u (fx s) s) (fun d => (h d).aff _ _) ht]
  --> ⊢ ∑ c ∈ range nlf, En (us u (fx s) s) (fun d t => sh (fx s) s d * w d (aff (fun d => un ↑d * so s d) (sh (fx s) s) t)) (ty s) c + … ≤ ∫ (x : R3) in sbox s, F x
  rw [← int_sbox (fx s) s hi, ← sum_add_distrib]
  --> ⊢ ∑ x ∈ range nlf, (En (us u (fx s) s) … (ty s) x + Rm (us u (fx s) s) x) ≤ ∑ c ∈ range nlf, vol c * I3 fun x => F (pl (fx s) s (lf c x))
  refine rle fun c hc => ?_
  --> c : ℕ;  hc : c < nlf  ⊢ En (us u (fx s) s) … (ty s) c + Rm (us u (fx s) s) c ≤ …
  rw [En, sub_add_cancel]; refine mul_le_mul_of_nonneg_left ?_ (vol_pos hc).le
  --> ⊢ (I3 fun x => dens (us u (fx s) s) … (ty s) c (lf c x)) ≤ …
  simp only [I3, mu3]
  --> ⊢ ∫ (t : Fin 3 → ℝ) in obox 0 1, dens (us u (fx s) s) … (ty s) c (lf c t) ∂volume ≤ ∫ (t : Fin 3 → ℝ) in obox 0 1, F (pl (fx s) s (lf c t)) ∂volume
  have := (h 0).c; have := fun d => (h d).c'
  --> this✝ : Continuous u;  this : ∀ (d : Fin 3), Continuous (w d)
  refine setIntegral_mono_on (int_obox (by unfold dens us; fun_prop) _ _) (int_comp _ (fun d => (bw_pos hc d).ne') (int_comp _ (sh_ne _ _) hi)).integrableOn (obox_meas ..) fun x hx => ?_
  --> x : Fin 3 → ℝ;  hx : x ∈ obox 0 1
  --> ⊢ dens (us u (fx s) s) … (ty s) c (lf c x) ≤ F (pl (fx s) s (lf c x))
  refine le_trans (le_of_eq ?_) (hle c hc _ (mem_obox.2 fun d => (lf_iff hc d _).2 (mem_obox.1 hx d)))
  --> ⊢ … = dens (us u (fx s) s) (fun d => us (w d) (fx s) s) (ty s) c (lf c x)
  have e (d) : sh (fx s) s d ^ 2 = 1 := by simpa using sh_or _ _ d
  simp only [dens, us, mul_pow, e, one_mul]
end

section
/-! ## One-body operators on many-body states -/
open Function (update)
section
variable {α : Type} [MeasureSpace α]
structure IsBI (F : α → ℝ) : Prop where
  m : Measurable F
  b : ∃ C, ∀ x, ‖F x‖ ≤ C
  i : Integrable F
lemma IsBI.mul {F G : α → ℝ} (h : IsBI F) (m : Measurable G) (b : ∃ C, ∀ x, ‖G x‖ ≤ C) : IsBI fun x => G x * F x := by
  obtain ⟨C, hC⟩ := b; obtain ⟨D, hD⟩ := h.b
  --> C : ℝ;  hC : ∀ (x : α), ‖G x‖ ≤ C;  D : ℝ;  hD : ∀ (x : α), ‖F x‖ ≤ D
  exact ⟨m.mul h.m, ⟨C*D, fun x => norm_mul_le_of_le (hC x) (hD x)⟩, h.i.bdd_mul m.aestronglyMeasurable (.of_forall hC)⟩
def BIs (α : Type) [MeasureSpace α] : Submodule ℝ (α → ℝ) where
  carrier := {F | IsBI F}
  zero_mem' := ⟨measurable_const, ⟨0, by simp⟩, integrable_zero ..⟩
  add_mem' := fun ⟨a, ⟨C, b⟩, c⟩ ⟨d, ⟨D, e⟩, f⟩ => ⟨a.add d, ⟨C+D, fun x => norm_add_le_of_le (b x) (e x)⟩, c.add f⟩
  smul_mem' := fun c _ h => IsBI.mul h measurable_const ⟨‖c‖, fun _ => le_rfl⟩
def BI (α : Type) [MeasureSpace α] : Type := BIs α
instance : AddCommGroup (BI α) := inferInstanceAs (AddCommGroup (BIs α))
instance : Module ℝ (BI α) := inferInstanceAs (Module ℝ (BIs α))
def BI.f (F : BI α) : α → ℝ := Subtype.val F
def BI.mk (F : α → ℝ) (h : IsBI F) : BI α := ⟨F, h⟩
lemma BI.p (F : BI α) : IsBI F.f := Subtype.prop F
@[fun_prop] lemma BI.m (F : BI α) : Measurable F.f := F.p.m
@[ext] lemma BI.ext {F G : BI α} (h : ∀ x, F.f x = G.f x) : F = G := Subtype.ext (funext h)
@[simp] lemma BI.mk_f (F : α → ℝ) (h) : (BI.mk F h).f = F := rfl
@[simp] lemma BI.add_f (F G : BI α) (x) : (F+G).f x = F.f x + G.f x := rfl
@[simp] lemma BI.sub_f (F G : BI α) (x) : (F-G).f x = F.f x - G.f x := rfl
@[simp] lemma BI.smul_f (c : ℝ) (F : BI α) (x) : (c • F).f x = c * F.f x := rfl
@[simp] lemma BI.zero_f (x) : (0 : BI α).f x = 0 := rfl
@[simp] lemma BI.sum_f {ι : Type*} (s : Finset ι) (F : ι → BI α) (x) : (∑ i ∈ s, F i).f x = ∑ i ∈ s, (F i).f x := by
  classical
  induction s using Finset.induction_on <;> simp [*]
def mu : BI α →ₗ[ℝ] BI α →ₗ[ℝ] BI α := LinearMap.mk₂ ℝ (fun F G => .mk _ (G.p.mul F.m F.p.b))
  (by intros; ext; simp; ring) (by intros; ext; simp; ring) (by intros; ext; simp; ring) (by intros; ext; simp; /-> c✝ : ℝ;  m✝ n✝ : BI α;  x✝ : α  ⊢ m✝.f x✝ * (c✝ * n✝.f x✝) = c✝ * (m✝.f x✝ * n✝.f x✝) -/ ring)
@[simp] lemma mu_f (F G : BI α) (x) : (mu F G).f x = F.f x * G.f x := rfl
lemma mu_comm (F G : BI α) : mu F G = mu G F := by ext; /-> x✝ : α  ⊢ ((mu F) G).f x✝ = ((mu G) F).f x✝ -/ simp [mul_comm]
def itg : BI α →ₗ[ℝ] ℝ := ⟨⟨fun F => ∫ x, F.f x, fun F G => integral_add F.p.i G.p.i⟩, fun c F => integral_const_mul c F.f⟩
def ip : BI α →ₗ[ℝ] BI α →ₗ[ℝ] ℝ := mu.compr₂ itg
lemma ip_def (F G : BI α) : ip F G = ∫ x, F.f x * G.f x := rfl
lemma ip_comm (F G : BI α) : ip F G = ip G F := by simp [ip_def, mul_comm]
lemma ip_nn (F : BI α) : 0 ≤ ip F F := integral_nonneg fun _ => mul_self_nonneg _
lemma ip_am (F G : BI α) {k : ℝ} (h : 0 < k) : 0 ≤ k * ip F F + 2 * ip F G + ip G G / k := by
  refine (div_nonneg (ip_nn (k • F + G)) h.le).trans_eq ?_
  --> ⊢ (ip (k • F + G)) (k • F + G) / k = k * (ip F) F + 2 * (ip F) G + (ip G) G / k
  simp [ip_comm G F]; field_simp; /-> ⊢ k * (k * (ip F) F + (ip F) G) + (k * (ip F) G + (ip G) G) = k * (k * (ip F) F + (ip F) G * 2) + (ip G) G -/ ring
lemma ip_cs (F G : BI α) : ip F G ^ 2 ≤ ip F F * ip G G := by
  have := discrim_le_zero (a := ip F F) (b := 2 * ip F G) (c := ip G G) fun k => (ip_nn (k • F + G)).trans_eq (by simp [ip_comm G F]; /-> k : ℝ  ⊢ k * (k * (ip F) F + (ip F) G) + (k * (ip F) G + (ip G) G) = (ip F) F * (k * k) + 2 * (ip F) G * k + (ip G) G -/ ring)
  --> this : discrim ((ip F) F) (2 * (ip F) G) ((ip G) G) ≤ 0
  unfold discrim at this; /-> this : (2 * (ip F) G) ^ 2 - 4 * (ip F) F * (ip G) G ≤ 0 -/ linarith
lemma ip_sums {ι κ : Type*} (s : Finset ι) (t : Finset κ) (a : ι → ℝ) (b : κ → ℝ) (F : ι → BI α) (G : κ → BI α) :
    ip (∑ i ∈ s, a i • F i) (∑ j ∈ t, b j • G j) = ∑ i ∈ s, ∑ j ∈ t, a i * ip (F i) (G j) * b j := by
  rw [sum_comm]; simp; /-> ⊢ ∑ x ∈ t, b x * ∑ x_1 ∈ s, a x_1 * (ip (F x_1)) (G x) = ∑ y ∈ t, ∑ x ∈ s, a x * (ip (F x)) (G y) * b y -/ sexp
end
abbrev Cfg := Fin 242 → R3
abbrev Orb := BI R3
abbrev St := BI Cfg
lemma swp (i : Fin 242) : MeasurePreserving (fun p : Cfg × R3 => (update p.1 i p.2, p.1 i)) (volume.prod volume) (volume.prod volume) := swap_mp volume i
lemma swp_int (i) {F : Cfg → ℝ} {f : R3 → ℝ} (hF : Integrable F) (hf : Integrable f) : Integrable (fun p : Cfg × R3 => F (update p.1 i p.2) * f (p.1 i)) (volume.prod volume) :=
  (swp i).integrable_comp_of_integrable (hF.mul_prod hf)
lemma swp_eq (i) {G : Cfg × R3 → ℝ} (h : Integrable G (volume.prod volume)) : ∫ X, ∫ y, G (update X i y, X i) = ∫ X, ∫ y, G (X, y) := by
  rw [← integral_prod G h, ← (swp i).map_eq, integral_map (swp i).aemeasurable (by rw [(swp i).map_eq]; /-> ⊢ AEStronglyMeasurable G (volume.prod volume) -/ exact h.1)]
  --> ⊢ … = ∫ (x : Cfg × R3), G (update x.1 i x.2, x.1 i) ∂volume.prod volume
  exact (integral_prod _ ((swp i).integrable_comp_of_integrable h)).symm
lemma upd_int (g : Orb) (F : St) (X i) : Integrable fun y => g.f y * F.f (update X i y) := by
  obtain ⟨C, h⟩ := F.p.b
  --> C : ℝ;  h : ∀ (x : Cfg), ‖BI.f F x‖ ≤ C
  exact g.p.i.mul_bdd (Measurable.aestronglyMeasurable (by fun_prop)) (.of_forall fun _ => h _)
lemma E_int (i) (f g : Orb) (F : St) : Integrable (fun p : Cfg × R3 => f.f (p.1 i) * (g.f p.2 * F.f (update p.1 i p.2))) (volume.prod volume) := by
  obtain ⟨C, h⟩ := g.p.b
  --> C : ℝ;  h : ∀ (x : R3), ‖BI.f g x‖ ≤ C
  exact ((swp_int i F.p.i f.p.i).mul_bdd (g := fun p => g.f p.2) (Measurable.aestronglyMeasurable (by fun_prop)) (.of_forall fun _ => h _)).congr (.of_forall fun _ => by ring)
lemma E_BI (i) (f g : Orb) (F : St) : IsBI fun X : Cfg => f.f (X i) * ∫ y, g.f y * F.f (update X i y) := by
  obtain ⟨C, h⟩ := F.p.b; obtain ⟨D, k⟩ := f.p.b
  --> C : ℝ;  h : ∀ (x : Cfg), ‖BI.f F x‖ ≤ C;  D : ℝ;  k : ∀ (x : R3), ‖BI.f f x‖ ≤ D
  refine ⟨Measurable.mul (by fun_prop) (StronglyMeasurable.integral_prod_right' (f := fun p : Cfg × R3 => g.f p.2 * F.f (update p.1 i p.2)) (Measurable.stronglyMeasurable (by fun_prop))).measurable,
    ⟨_, fun X => norm_mul_le_of_le (k _) (norm_integral_le_of_norm_le (g.p.i.norm.mul_const C) (.of_forall fun _ => norm_mul_le_of_le le_rfl (h _)))⟩, ?_⟩
  --> ⊢ Integrable (fun X => BI.f f (X i) * ∫ (y : R3), BI.f g y * BI.f F (update X i y)) volume
  simpa only [integral_const_mul] using (E_int i f g F).integral_prod_left
def E0 (i : Fin 242) (f g : Orb) : St →ₗ[ℝ] St := ⟨⟨fun F => .mk _ (E_BI i f g F), by intros; ext; /-> x✝¹ y✝ : St;  x✝ : Cfg  ⊢ (BI.mk (fun X => BI.f f (X i) * ∫ (y : R3), BI.f g y * BI.f (x✝¹ + y✝) (update X i y)) ⋯).f x✝ = BI.f (BI.mk (fun X => BI.f f (X i) * ∫ (y : R3), BI.f g y * BI.f x✝¹ (update X i y)) ⋯ + BI.mk (fun X => BI.f f (X i) * ∫ (y : R3), BI.f g y * BI.f y✝ (update X i y)) ⋯) x✝ -/ simp [mul_add, integral_add (upd_int ..) (upd_int ..)]⟩,
  by intro c F; ext; /-> c : ℝ;  F : St;  x✝ : Cfg  ⊢ BI.f ({ toFun := fun F => BI.mk (fun X => BI.f f (X i) * ∫ (y : R3), BI.f g y * BI.f F (update X i y)) ⋯, map_add' := ⋯ }.toFun (c • F)) x✝ = BI.f ((RingHom.id ℝ) c • { toFun := fun F => BI.mk (fun X => BI.f f (X i) * ∫ (y : R3), BI.f g y * BI.f F (update X i y)) ⋯, map_add' := ⋯ }.toFun F) x✝ -/ simp [mul_left_comm _ c, integral_const_mul]⟩
def Ei (i : Fin 242) : Orb →ₗ[ℝ] Orb →ₗ[ℝ] St →ₗ[ℝ] St := LinearMap.mk₂ ℝ (E0 i) (by intros; ext; simp [E0, add_mul]) (by intros; ext; /-> c✝ : ℝ;  m✝ n✝ : Orb;  x✝¹ : St;  x✝ : Cfg  ⊢ BI.f ((E0 i (c✝ • m✝) n✝) x✝¹) x✝ = BI.f ((c✝ • E0 i m✝ n✝) x✝¹) x✝ -/ simp [E0, mul_assoc])
  (by intros; ext; simp [E0, add_mul, mul_add, integral_add (upd_int ..) (upd_int ..)]) (by intros; ext; simp [E0, mul_assoc, integral_const_mul]; /-> c✝ : ℝ;  m✝ n✝ : Orb;  x✝¹ : St;  x✝ : Cfg  ⊢ BI.f m✝ (x✝ i) * (c✝ * ∫ (a : R3), BI.f n✝ a * BI.f x✝¹ (update x✝ i a)) = c✝ * (BI.f m✝ (x✝ i) * ∫ (y : R3), BI.f n✝ y * BI.f x✝¹ (update x✝ i y)) -/ ring)
lemma Ei_f (i f g F X) : (Ei i f g F).f X = f.f (X i) * ∫ y, g.f y * F.f (update X i y) := rfl
def Mi (i : Fin 242) (f : Orb) : St →ₗ[ℝ] St := ⟨⟨fun F => .mk _ (F.p.mul (G := fun X => f.f (X i)) (by fun_prop) (f.p.b.imp fun _ h _ => h _)), by intros; ext; simp; ring⟩, by intros; ext; simp; /-> m✝ : ℝ;  x✝¹ : St;  x✝ : Cfg  ⊢ BI.f f (x✝ i) * (m✝ * BI.f x✝¹ x✝) = m✝ * (BI.f f (x✝ i) * BI.f x✝¹ x✝) -/ ring⟩
@[simp] lemma Mi_f (i f F X) : (Mi i f F).f X = f.f (X i) * F.f X := rfl
lemma EE (i f g h k F) : Ei i f g (Ei i h k F) = ip g h • Ei i f k F := by
  ext X; simp [Ei_f, ip_def, ← mul_assoc, integral_mul_const, -mul_eq_mul_right_iff]; /-> X : Cfg  ⊢ (BI.f f (X i) * ∫ (a : R3), BI.f g a * BI.f h a) * ∫ (y : R3), BI.f k y * BI.f F (update X i y) = (∫ (x : R3), BI.f g x * BI.f h x) * BI.f f (X i) * ∫ (y : R3), BI.f k y * BI.f F (update X i y) -/ ring
lemma EE_f {i j} (e : i ≠ j) (f g h k F X) : (Ei i f g (Ei j h k F)).f X = f.f (X i) * h.f (X j) * ∫ x, ∫ y, g.f x * k.f y * F.f (update (update X i x) j y) := by
  simp only [Ei_f, Function.update_of_ne e.symm, ← integral_const_mul]
  --> ⊢ ∫ (a : R3) (a_1 : R3), BI.f f (X i) * (BI.f g a * (BI.f h (X j) * (BI.f k a_1 * BI.f F (update (update X i a) j a_1)))) = ∫ (a : R3) (a_1 : R3), BI.f f (X i) * BI.f h (X j) * (BI.f g a * BI.f k a_1 * BI.f F (update (update X i a) j a_1))
  congr 1; ext; congr 1; ext; /-> x✝¹ x✝ : R3  ⊢ BI.f f (X i) * (BI.f g x✝¹ * (BI.f h (X j) * (BI.f k x✝ * BI.f F (update (update X i x✝¹) j x✝)))) = BI.f f (X i) * BI.f h (X j) * (BI.f g x✝¹ * BI.f k x✝ * BI.f F (update (update X i x✝¹) j x✝)) -/ ring
lemma EE_sw (i j) (g k : Orb) (F : St) (X) : ∫ x, ∫ y, g.f x * k.f y * F.f (update (update X i x) j y) = ∫ y, ∫ x, k.f y * g.f x * F.f (update (update X i x) j y) := by
  obtain ⟨C, h⟩ := F.p.b
  --> C : ℝ;  h : ∀ (x : Cfg), ‖BI.f F x‖ ≤ C
  simp only [mul_comm (k.f _) (g.f _)]
  --> ⊢ … = ∫ (y : R3) (x : R3), BI.f g x * BI.f k y * BI.f F (update (update X i x) j y)
  exact integral_integral_swap ((g.p.i.mul_prod k.p.i).mul_bdd (Measurable.aestronglyMeasurable (by fun_prop)) (.of_forall fun _ => h _))
lemma E_comm {i j} (e : i ≠ j) (f g h k F) : Ei i f g (Ei j h k F) = Ei j h k (Ei i f g F) := by
  ext X; rw [EE_f e, EE_f e.symm, EE_sw]; simp only [Function.update_comm e]; /-> X : Cfg  ⊢ BI.f f (X i) * BI.f h (X j) * ∫ (y : R3) (x : R3), BI.f k y * BI.f g x * BI.f F (update (update X j y) i x) = BI.f h (X j) * BI.f f (X i) * ∫ (y : R3) (x : R3), BI.f k y * BI.f g x * BI.f F (update (update X j y) i x) -/ ring
lemma E_adj (i f g F G) : ip (Ei i f g F) G = ip F (Ei i g f G) := by
  obtain ⟨C, h⟩ := G.p.b
  --> C : ℝ;  h : ∀ (x : Cfg), ‖G.f x‖ ≤ C
  simp only [ip_def, Ei_f, ← integral_const_mul, ← integral_mul_const]
  --> ⊢ ∫ (x : Cfg) (a : R3), BI.f f (x i) * (BI.f g a * BI.f F (update x i a)) * G.f x = ∫ (x : Cfg) (a : R3), BI.f F x * (BI.f g (x i) * (BI.f f a * G.f (update x i a)))
  refine (swp_eq i ((E_int i f g F).mul_bdd (g := fun p => G.f p.1) (Measurable.aestronglyMeasurable (by fun_prop)) (.of_forall fun _ => h _))).symm.trans ?_
  --> ⊢ ∫ (X : Fin 242 → R3) (y : R3), BI.f f ((update X i y, X i).1 i) * (BI.f g (update X i y, X i).2 * BI.f F (update (update X i y, X i).1 i (update X i y, X i).2)) * G.f (update X i y, X i).1 = …
  congr 1; ext; congr 1; ext; simp; /-> x✝¹ : Fin 242 → R3;  x✝ : R3  ⊢ BI.f f x✝ * (BI.f g (x✝¹ i) * BI.f F x✝¹) * G.f (update x✝¹ i x✝) = BI.f F x✝¹ * (BI.f g (x✝¹ i) * (BI.f f x✝ * G.f (update x✝¹ i x✝))) -/ ring
lemma M_adj (i f F G) : ip (Mi i f F) G = ip F (Mi i f G) := by simp only [ip_def, Mi_f]; congr 1; ext; /-> x✝ : Cfg  ⊢ BI.f f (x✝ i) * BI.f F x✝ * G.f x✝ = BI.f F x✝ * (BI.f f (x✝ i) * G.f x✝) -/ ring
lemma ME (i f g h F) : Mi i f (Ei i g h F) = Ei i (mu f g) h F := by ext; /-> x✝ : Cfg  ⊢ BI.f ((Mi i f) ((((Ei i) g) h) F)) x✝ = BI.f ((((Ei i) ((mu f) g)) h) F) x✝ -/ simp [Ei_f, mul_assoc]
lemma EM (i f g h F) : Ei i g h (Mi i f F) = Ei i g (mu f h) F := by rw [mu_comm]; ext; /-> x✝ : Cfg  ⊢ BI.f ((((Ei i) g) h) ((Mi i f) F)) x✝ = BI.f ((((Ei i) g) ((mu h) f)) F) x✝ -/ simp [Ei_f, mul_assoc]
lemma ME_comm {i j} (e : i ≠ j) (f g h F) : Mi i f (Ei j g h F) = Ei j g h (Mi i f F) := by
  ext; simp only [Ei_f, Mi_f, Function.update_of_ne e, ← integral_const_mul]; congr 1; ext; /-> x✝¹ : Cfg;  x✝ : R3  ⊢ BI.f f (x✝¹ i) * (BI.f g (x✝¹ j) * (BI.f h x✝ * BI.f F (update x✝¹ j x✝))) = BI.f g (x✝¹ j) * (BI.f h x✝ * (BI.f f (x✝¹ i) * BI.f F (update x✝¹ j x✝))) -/ ring
def Ds (S : Finset (Fin 242)) : Orb →ₗ[ℝ] Orb →ₗ[ℝ] St →ₗ[ℝ] St := ∑ i ∈ S, Ei i
lemma Ds_ap (S f g F) : Ds S f g F = ∑ i ∈ S, Ei i f g F := by simp [Ds]
lemma D_adj (S f g F G) : ip (Ds S f g F) G = ip F (Ds S g f G) := by simp [Ds_ap, E_adj]
lemma DD (S T f g h k F) : Ds S f g (Ds T h k F) = ∑ i ∈ S, ∑ j ∈ T, Ei i f g (Ei j h k F) := by rw [Ds_ap]; /-> ⊢ ∑ i ∈ S, (((Ei i) f) g) ((((Ds T) h) k) F) = ∑ i ∈ S, ∑ j ∈ T, (((Ei i) f) g) ((((Ei j) h) k) F) -/ simp [Ds_ap]
lemma D_comm {S T} (e : Disjoint S T) (f g h k F) : Ds S f g (Ds T h k F) = Ds T h k (Ds S f g F) := by
  rw [DD, DD, sum_comm]; /-> ⊢ ∑ y ∈ T, ∑ x ∈ S, (((Ei x) f) g) ((((Ei y) h) k) F) = ∑ i ∈ T, ∑ j ∈ S, (((Ei i) h) k) ((((Ei j) f) g) F) -/ exact sum_congr rfl fun i hi => sum_congr rfl fun j hj => E_comm (e.forall_ne_finset hj hi) ..
def N2 (S : Finset (Fin 242)) (f g h k : Orb) (F : St) : St := ∑ i ∈ S, ∑ j ∈ S, if i = j then 0 else Ei i f g (Ei j h k F)
lemma DN (S f g h k F) : Ds S f g (Ds S h k F) = ip g h • Ds S f k F + N2 S f g h k F := by
  rw [DD, Ds_ap, smul_sum, N2, ← sum_add_distrib]; refine sum_congr rfl fun i hi => ?_
  --> i : Fin 242;  hi : i ∈ S
  --> ⊢ ∑ j ∈ S, (((Ei i) f) g) ((((Ei j) h) k) F) = (ip g) h • (((Ei i) f) k) F + ∑ j ∈ S, if i = j then 0 else (((Ei i) f) g) ((((Ei j) h) k) F)
  rw [← add_sum_erase _ _ hi, EE]; /-> ⊢ (ip g) h • (((Ei i) f) k) F + ∑ x ∈ S.erase i, (((Ei i) f) g) ((((Ei x) h) k) F) = … -/ simp only [sum_ite, sum_const_zero, zero_add, filter_ne]
lemma N2_comm (S f g h k F) : N2 S f g h k F = N2 S h k f g F := by
  rw [N2, sum_comm]; refine sum_congr rfl fun i _ => sum_congr rfl fun j _ => ?_
  --> i : Fin 242;  x✝¹ : i ∈ S;  j : Fin 242;  x✝ : j ∈ S
  --> ⊢ (if j = i then 0 else (((Ei j) f) g) ((((Ei i) h) k) F)) = if i = j then 0 else (((Ei i) h) k) ((((Ei j) f) g) F)
  by_cases e : i = j
  --> e : i = j
  · simp [e]
  --> e : ¬i = j
  · simp [e, Ne.symm e, E_comm e]
lemma D_lie (S f g h k F) : ip (Ds S g f F) (Ds S h k F) = ip (Ds S k h F) (Ds S f g F) + ip g h * ip F (Ds S f k F) - ip k f * ip F (Ds S h g F) := by
  rw [D_adj, D_adj, DN, DN, N2_comm]; simp; /-> ⊢ … + (ip F) (N2 S h k f g F) = … + (ip F) (N2 S h k f g F) + (ip g) h * (ip F) ((((Ds S) f) k) F) - (ip k) f * (ip F) ((((Ds S) h) g) F) -/ ring
def Anti (S : Finset (Fin 242)) (F : St) : Prop := ∀ i ∈ S, ∀ j ∈ S, i ≠ j → ∀ X, F.f (X ∘ Equiv.swap i j) = -F.f X
lemma Anti.N2 {S F} (a : Anti S F) (f g h k) : N2 S f g h k F = -N2 S f k h g F := by
  simp only [Sol.N2, ← sum_neg_distrib]; refine sum_congr rfl fun i hi => sum_congr rfl fun j hj => ?_
  --> i : Fin 242;  hi : i ∈ S;  j : Fin 242;  hj : j ∈ S
  --> ⊢ (if i = j then 0 else (((Ei i) f) g) ((((Ei j) h) k) F)) = -if i = j then 0 else (((Ei i) f) k) ((((Ei j) h) g) F)
  split_ifs with e
  --> e : i = j  ⊢ 0 = -0
  · simp
  --> e : ¬i = j  ⊢ (((Ei i) f) g) ((((Ei j) h) k) F) = -(((Ei i) f) k) ((((Ei j) h) g) F)
  rw [eq_neg_iff_add_eq_zero]; ext X
  --> X : Cfg  ⊢ BI.f ((((Ei i) f) g) ((((Ei j) h) k) F) + (((Ei i) f) k) ((((Ei j) h) g) F)) X = BI.f 0 X
  have this (x y) : k.f y * g.f x * F.f (update (update X i x) j y) = -(k.f y * g.f x * F.f (update (update X i y) j x)) := by
    rw [← mul_neg, ← a i hi j hj e]; congr 2; funext l; simp only [Function.comp, Function.update_apply, Equiv.swap_apply_def]; /-> l : Fin 242  ⊢ (if l = j then y else if l = i then x else X l) = if (if l = i then j else if l = j then i else l) = j then x else if (if l = i then j else if l = j then i else l) = i then y else X (if l = i then j else if l = j then i else l) -/ grind
  rw [BI.add_f, EE_f e, EE_f e, EE_sw]
  --> ⊢ (BI.f f (X i) * BI.f h (X j) * ∫ (y : R3) (x : R3), BI.f k y * BI.f g x * BI.f F (update (update X i x) j y)) + BI.f f (X i) * BI.f h (X j) * ∫ (x : R3) (y : R3), BI.f k x * BI.f g y * BI.f F (update (update X i x) j y) = BI.f 0 X
  conv_lhs => enter [1, 2, 2, y, 2, x]; rw [this]
  --> ⊢ (BI.f f (X i) * BI.f h (X j) * ∫ (y : R3) (x : R3), -(BI.f k y * BI.f g x * BI.f F (update (update X i y) j x))) + … = BI.f 0 X
  simp [integral_neg]
def cutf (F : R3 → ℝ) (h : Continuous F) (a b : R3) : Orb := .mk ((obox a b).indicator F) ⟨h.measurable.indicator (obox_meas ..), by
  --> ⊢ ∃ C, ∀ (x : R3), ‖(obox a b).indicator F x‖ ≤ C
  obtain ⟨C, hC⟩ := (isCompact_Icc (a := a) (b := b)).exists_bound_of_continuousOn h.continuousOn
  --> C : ℝ;  hC : ∀ x ∈ Set.Icc a b, ‖F x‖ ≤ C
  refine ⟨max C 0, fun x => ?_⟩
  --> x : R3  ⊢ ‖(obox a b).indicator F x‖ ≤ max C 0
  by_cases hx : x ∈ obox a b
  --> hx : x ∈ obox a b
  · rw [Set.indicator_of_mem hx]; /-> ⊢ ‖F x‖ ≤ max C 0 -/ exact le_max_of_le_left (hC x ⟨fun d => (mem_obox.1 hx d).1.le, fun d => (mem_obox.1 hx d).2.le⟩)
  --> hx : x ∉ obox a b
  · simp [hx], (int_obox h a b).integrable_indicator (obox_meas ..)⟩
lemma ip_cutf (F h a b) (u : Orb) : ip (cutf F h a b) u = ∫ x in obox a b, F x * u.f x := by
  rw [← integral_indicator (obox_meas ..)]; /-> ⊢ (ip (cutf F h a b)) u = ∫ (x : R3), (obox a b).indicator (fun x => F x * BI.f u x) x ∂volume -/ simp [ip_def, cutf, Set.indicator_mul_left]
def o1 : Orb := cutf (fun _ => 1) continuous_const 0 1
lemma o1_ip : ip o1 o1 = 1 := by
  rw [o1, ip_cutf, setIntegral_congr_fun (g := fun _ => 1) (obox_meas ..) fun x hx => by simp [cutf, hx], ← mu3]; /-> ⊢ (∫ (x : R3), 1 ∂Measure.pi fun x => μ1) = 1 -/ simp
lemma N2_nn (S f g F) : 0 ≤ ip F (N2 S f f g g F) := by
  simp only [N2, map_sum]; refine sum_nonneg fun i _ => sum_nonneg fun j _ => ?_
  --> i : Fin 242;  x✝¹ : i ∈ S;  j : Fin 242;  x✝ : j ∈ S
  --> ⊢ 0 ≤ (ip F) (if i = j then 0 else (((Ei i) f) f) ((((Ei j) g) g) F))
  split_ifs with e
  --> e : i = j  ⊢ 0 ≤ (ip F) 0
  · simp
  --> e : ¬i = j  ⊢ 0 ≤ (ip F) ((((Ei i) f) f) ((((Ei j) g) g) F))
  have := ip_nn (Ei i o1 f (Ei j o1 g F))
  --> this : 0 ≤ (ip ((((Ei i) o1) f) ((((Ei j) o1) g) F))) ((((Ei i) o1) f) ((((Ei j) o1) g) F))
  rwa [E_adj, EE, o1_ip, one_smul, E_adj, ← E_comm e, EE, o1_ip, one_smul] at this
lemma Anti.DD {S F} (a : Anti S F) (f g h) : Ds S f g (Ds S h g F) = ip g h • Ds S f g F := by
  rw [DN]; /-> ⊢ (ip g) h • (((Ds S) f) g) F + Sol.N2 S f g h g F = (ip g) h • (((Ds S) f) g) F -/ linear_combination (norm := module) (1/2:ℝ) • a.N2 f g h g
lemma Anti.nrm {S F} (a : Anti S F) (f g) : ip (Ds S f g F) (Ds S f g F) = ip f f * ip F (Ds S g g F) - ip F (Sol.N2 S g g f f F) := by
  rw [D_adj, DN, a.N2]; /-> ⊢ (ip F) ((ip f) f • (((Ds S) g) g) F + -Sol.N2 S g g f f F) = … -/ simp [sub_eq_add_neg]
lemma Anti.part {S F} (a : Anti S F) (f g) : ip (Ds S f g F) (Ds S f g F) ≤ ip f f * ip F (Ds S g g F) := by
  rw [a.nrm]; /-> ⊢ (ip f) f * (ip F) ((((Ds S) g) g) F) - (ip F) (Sol.N2 S g g f f F) ≤ (ip f) f * (ip F) ((((Ds S) g) g) F) -/ exact sub_le_self _ (N2_nn ..)
lemma Anti.pauli {S F} (a : Anti S F) (f) : ip F (Ds S f f F) ≤ ip f f * ip F F := by
  have h := (ip_cs F (Ds S f f F)).trans (mul_le_mul_of_nonneg_left (a.part f f) (ip_nn F))
  --> h : (ip F) ((((Ds S) f) f) F) ^ 2 ≤ (ip F) F * ((ip f) f * (ip F) ((((Ds S) f) f) F))
  have := mul_nonneg (ip_nn f) (ip_nn F)
  --> this : 0 ≤ (ip f) f * (ip F) F
  by_contra! c; /-> c : (ip f) f * (ip F) F < (ip F) ((((Ds S) f) f) F)  ⊢ False -/ nlinarith
lemma two_holes {S T F} (a : Anti S F) (b : Anti T F) {f g} (hg : ip g g = 1) (c : ∀ G, Ds S f f (Ds T g g G) = Ds T g g (Ds S f f G)) :
    0 ≤ ip f f * (ip F F - ip F (Ds T g g F)) - ip F (Ds S f f F) + ip F (Ds S f f (Ds T g g F)) := by
  have h1 := ip_nn (ip f f • (F - Ds T g g F) - Ds S f f F + Ds S f f (Ds T g g F))
  --> h1 : 0 ≤ (ip ((ip f) f • (F - (((Ds T) g) g) F) - (((Ds S) f) f) F + (((Ds S) f) f) ((((Ds T) g) g) F))) ((ip f) f • (F - (((Ds T) g) g) F) - (((Ds S) f) f) F + (((Ds S) f) f) ((((Ds T) g) g) F))
  have h2 := ip_cs F (ip f f • (F - Ds T g g F) - Ds S f f F + Ds S f f (Ds T g g F))
  --> h2 : (ip F) ((ip f) f • (F - (((Ds T) g) g) F) - (((Ds S) f) f) F + (((Ds S) f) f) ((((Ds T) g) g) F)) ^ 2 ≤ (ip F) F * (ip ((ip f) f • (F - (((Ds T) g) g) F) - (((Ds S) f) f) F + (((Ds S) f) f) ((((Ds T) g) g) F))) ((ip f) f • (F - (((Ds T) g) g) F) - (((Ds S) f) f) F + (((Ds S) f) f) ((((Ds T) g) g) F))
  have d : Ds S f f (Ds S f f (Ds T g g F)) = ip f f • Ds S f f (Ds T g g F) := by simp [c, a.DD]
  simp [D_adj, ← c, d, a.DD, b.DD, hg] at h1 h2
  --> h1 : (ip f) f * ((ip F) ((((Ds S) f) f) F) - (ip F) ((((Ds S) f) f) ((((Ds T) g) g) F))) - (ip f) f * (ip F) ((((Ds S) f) f) F) + (ip f) f * (ip F) ((((Ds S) f) f) ((((Ds T) g) g) F)) ≤ (ip f) f * ((ip f) f * ((ip F) F - (ip F) ((((Ds T) g) g) F)) - (ip F) ((((Ds S) f) f) F) + (ip F) ((((Ds S) f) f) ((((Ds T) g) g) F)))
  by_contra! n
  --> n : (ip f) f * ((ip F) F - (ip F) ((((Ds T) g) g) F)) - (ip F) ((((Ds S) f) f) F) + (ip F) ((((Ds S) f) f) ((((Ds T) g) g) F)) < 0
  --> ⊢ False
  rcases (ip_nn f).eq_or_lt with e | e
  --> e : 0 = (ip f) f
  · rw [← e] at h2 n; nlinarith only [h2, mul_pos_of_neg_of_neg n n]
  --> e : 0 < (ip f) f
  · nlinarith only [h1, mul_neg_of_pos_of_neg e n]
lemma Anti.hole {S F} (a : Anti S F) {f g} (hg : ip g g = 1) (o : ip f g = 0) : ip (Ds S g f F) (Ds S g f F) ≤ ip f f * (ip F F - ip F (Ds S g g F)) := by
  have := two_holes a a (f := f) hg fun G => by simp [DN, o, ip_comm g f, N2_comm S f f]
  --> this : 0 ≤ (ip f) f * ((ip F) F - (ip F) ((((Ds S) g) g) F)) - (ip F) ((((Ds S) f) f) F) + (ip F) ((((Ds S) f) f) ((((Ds S) g) g) F))
  simp only [DN, o, zero_smul, zero_add] at this
  --> this : 0 ≤ … + (ip F) (Sol.N2 S f f g g F)
  rw [a.nrm, hg]; /-> ⊢ 1 * (ip F) ((((Ds S) f) f) F) - (ip F) (Sol.N2 S f f g g F) ≤ … -/ linarith
lemma Anti.bnd {S F} (a : Anti S F) (f) {g} (hg : ip g g = 1) : ip (Ds S f g F) (Ds S f g F) ≤ ip f f * ip F F :=
  (a.part f g).trans (mul_le_mul_of_nonneg_left (by simpa [hg] using a.pauli g) (ip_nn f))

structure Wf where
  F : St
  U : Finset (Fin 242)
  a : Anti U F
  b : Anti Uᶜ F
  d : ContDiff ℝ 1 F.f
  k : HasCompactSupport F.f
def Mu (f : Orb) (F : St) : St := ∑ i, Mi i f F
namespace Wf
variable (ψ : Wf)
def n0 : ℝ := ip ψ.F ψ.F
def γ : Orb →ₗ[ℝ] Orb →ₗ[ℝ] ℝ := LinearMap.mk₂ ℝ (fun f g => ip ψ.F (Ds univ f g ψ.F)) (by simp) (by simp) (by simp) (by simp)
lemma γ_def (f g) : ψ.γ f g = ip ψ.F (Ds univ f g ψ.F) := by simp [γ]
lemma γ_comm (f g) : ψ.γ f g = ψ.γ g f := by rw [γ_def, γ_def, ip_comm, D_adj]
lemma Du (f g F) : Ds univ f g F = Ds ψ.U f g F + Ds ψ.Uᶜ f g F := by simp only [Ds_ap, sum_add_sum_compl]
lemma pauli (f) : ψ.γ f f ≤ 2 * ip f f * ψ.n0 := by rw [γ_def, ψ.Du, map_add, n0]; /-> ⊢ (ip ψ.F) ((((Ds ψ.U) f) f) ψ.F) + (ip ψ.F) ((((Ds ψ.Uᶜ) f) f) ψ.F) ≤ 2 * (ip f) f * (ip ψ.F) ψ.F -/ linarith [ψ.a.pauli f, ψ.b.pauli f]
def pv (e φ : Orb) : St := Ds univ e φ ψ.F - Ds univ φ e ψ.F
def qv (e φ : Orb) : St := Ds univ e φ ψ.F + Ds univ φ e ψ.F
def CC (e φ e' φ' : Orb) : ℝ := ip e e' * ψ.γ φ φ' - ip φ φ' * ψ.γ e e'
lemma qp (e φ e' φ') : ip (ψ.qv e φ) (ψ.pv e' φ') + ip (ψ.qv e' φ') (ψ.pv e φ) = 2 * ψ.CC e φ e' φ' := by
  have := D_lie univ φ e e' φ' ψ.F
  --> this : (ip ((((Ds univ) e) φ) ψ.F)) ((((Ds univ) e') φ') ψ.F) = (ip ((((Ds univ) φ') e') ψ.F)) ((((Ds univ) φ) e) ψ.F) + (ip e) e' * (ip ψ.F) ((((Ds univ) φ) φ') ψ.F) - (ip φ') φ * (ip ψ.F) ((((Ds univ) e') e) ψ.F)
  simp only [← γ_def, ψ.γ_comm e'] at this
  --> this : … = … + (ip e) e' * (ψ.γ φ) φ' - (ip φ') φ * (ψ.γ e) e'
  simp only [qv, pv, CC, map_add, map_sub, LinearMap.add_apply, ip_comm] at this ⊢; /-> this : … = (ip ((((Ds univ) φ) e) ψ.F)) ((((Ds univ) φ') e') ψ.F) + (ip e) e' * (ψ.γ φ) φ' - (ip φ) φ' * (ψ.γ e) e'  ⊢ (long) -/ linarith
lemma diag {e φ} (h : ip φ φ = 1) (o : ip e φ = 0) (r : ℝ) :
    ip (ψ.qv e φ) (ψ.qv e φ) + r^2 * ip (ψ.pv e φ) (ψ.pv e φ) ≤ 4*(1+r^2) * ψ.γ e e + 2*(1+r^2-r) * ψ.CC e φ e φ := by
  have z {S} (a : Anti S ψ.F) : ip (Ds S φ e ψ.F) (Ds S e φ ψ.F) = 0 := by simp [D_adj, a.DD, ip_comm φ e, o]
  have c (f g h k) : ip (Ds ψ.U f g ψ.F) (Ds ψ.Uᶜ h k ψ.F) = ip (Ds ψ.U g f ψ.F) (Ds ψ.Uᶜ k h ψ.F) := by
    rw [D_adj, D_comm disjoint_compl_right, ← D_adj, ip_comm]
  have c1 := c e φ e φ
  --> c1 : (ip ((((Ds ψ.U) e) φ) ψ.F)) ((((Ds ψ.Uᶜ) e) φ) ψ.F) = (ip ((((Ds ψ.U) φ) e) ψ.F)) ((((Ds ψ.Uᶜ) φ) e) ψ.F)
  have z1 := z ψ.a; have z2 := z ψ.b
  --> z1 : (ip ((((Ds ψ.U) φ) e) ψ.F)) ((((Ds ψ.U) e) φ) ψ.F) = 0
  --> z2 : (ip ((((Ds ψ.Uᶜ) φ) e) ψ.F)) ((((Ds ψ.Uᶜ) e) φ) ψ.F) = 0
  have p1 := ψ.a.part φ e; have p2 := ψ.b.part φ e
  --> p1 : (ip ((((Ds ψ.U) φ) e) ψ.F)) ((((Ds ψ.U) φ) e) ψ.F) ≤ (ip φ) φ * (ip ψ.F) ((((Ds ψ.U) e) e) ψ.F)
  --> p2 : (ip ((((Ds ψ.Uᶜ) φ) e) ψ.F)) ((((Ds ψ.Uᶜ) φ) e) ψ.F) ≤ (ip φ) φ * (ip ψ.F) ((((Ds ψ.Uᶜ) e) e) ψ.F)
  have l1 := D_lie ψ.U φ e e φ ψ.F; have l2 := D_lie ψ.Uᶜ φ e e φ ψ.F
  --> l1 : (ip ((((Ds ψ.U) e) φ) ψ.F)) ((((Ds ψ.U) e) φ) ψ.F) = (ip ((((Ds ψ.U) φ) e) ψ.F)) ((((Ds ψ.U) φ) e) ψ.F) + (ip e) e * (ip ψ.F) ((((Ds ψ.U) φ) φ) ψ.F) - (ip φ) φ * (ip ψ.F) ((((Ds ψ.U) e) e) ψ.F)
  --> l2 : (ip ((((Ds ψ.Uᶜ) e) φ) ψ.F)) ((((Ds ψ.Uᶜ) e) φ) ψ.F) = (ip ((((Ds ψ.Uᶜ) φ) e) ψ.F)) ((((Ds ψ.Uᶜ) φ) e) ψ.F) + (ip e) e * (ip ψ.F) ((((Ds ψ.Uᶜ) φ) φ) ψ.F) - (ip φ) φ * (ip ψ.F) ((((Ds ψ.Uᶜ) e) e) ψ.F)
  clear z c
  simp only [qv, pv, CC, γ_def, ψ.Du, h, one_mul] at *
  --> h : True;  p1 : (ip ((((Ds ψ.U) φ) e) ψ.F)) ((((Ds ψ.U) φ) e) ψ.F) ≤ (ip ψ.F) ((((Ds ψ.U) e) e) ψ.F)
  --> p2 : (ip ((((Ds ψ.Uᶜ) φ) e) ψ.F)) ((((Ds ψ.Uᶜ) φ) e) ψ.F) ≤ (ip ψ.F) ((((Ds ψ.Uᶜ) e) e) ψ.F)
  --> l1 : … = … - (ip ψ.F) ((((Ds ψ.U) e) e) ψ.F);  l2 : … = … - (ip ψ.F) ((((Ds ψ.Uᶜ) e) e) ψ.F)
  --> ⊢ (long)
  generalize Ds ψ.U e φ ψ.F = y1 at *; generalize Ds ψ.Uᶜ e φ ψ.F = y2 at *
  --> y1 : St;  z1 : (ip ((((Ds ψ.U) φ) e) ψ.F)) y1 = 0;  l1 : (ip y1) y1 = …;  y2 : St
  --> z2 : (ip ((((Ds ψ.Uᶜ) φ) e) ψ.F)) y2 = 0;  l2 : (ip y2) y2 = …
  --> c1 : (ip y1) y2 = (ip ((((Ds ψ.U) φ) e) ψ.F)) ((((Ds ψ.Uᶜ) φ) e) ψ.F)  ⊢ (long)
  generalize Ds ψ.U φ e ψ.F = x1 at *; generalize Ds ψ.Uᶜ φ e ψ.F = x2 at *
  --> x1 : St;  p1 : (ip x1) x1 ≤ (ip ψ.F) ((((Ds ψ.U) e) e) ψ.F);  z1 : (ip x1) y1 = 0
  --> l1 : (ip y1) y1 = (ip x1) x1 + (ip e) e * (ip ψ.F) ((((Ds ψ.U) φ) φ) ψ.F) - (ip ψ.F) ((((Ds ψ.U) e) e) ψ.F)
  --> x2 : St;  p2 : (ip x2) x2 ≤ (ip ψ.F) ((((Ds ψ.Uᶜ) e) e) ψ.F);  z2 : (ip x2) y2 = 0
  --> l2 : (ip y2) y2 = (ip x2) x2 + (ip e) e * (ip ψ.F) ((((Ds ψ.Uᶜ) φ) φ) ψ.F) - (ip ψ.F) ((((Ds ψ.Uᶜ) e) e) ψ.F)
  --> c1 : (ip y1) y2 = (ip x1) x2
  --> ⊢ (ip (y1 + y2 + (x1 + x2))) (y1 + y2 + (x1 + x2)) + r ^ 2 * (ip (y1 + y2 - (x1 + x2))) (y1 + y2 - (x1 + x2)) ≤ 4 * (1 + r ^ 2) * (ip ψ.F) ((((Ds ψ.U) e) e) ψ.F + (((Ds ψ.Uᶜ) e) e) ψ.F) + 2 * (1 + r ^ 2 - r) * ((ip e) e * (ip ψ.F) ((((Ds ψ.U) φ) φ) ψ.F + (((Ds ψ.Uᶜ) φ) φ) ψ.F) - (ip ψ.F) ((((Ds ψ.U) e) e) ψ.F + (((Ds ψ.Uᶜ) e) e) ψ.F))
  have n := ip_nn ((1-r) • (y1-y2) + (1+r) • (x1-x2))
  --> n : 0 ≤ (ip ((1 - r) • (y1 - y2) + (1 + r) • (x1 - x2))) ((1 - r) • (y1 - y2) + (1 + r) • (x1 - x2))
  simp only [map_add, map_sub, map_smul, LinearMap.add_apply, LinearMap.sub_apply, LinearMap.smul_apply, smul_eq_mul, ip_comm y2 y1, ip_comm x2 x1, ip_comm y1 x1, ip_comm y1 x2, ip_comm y2 x1, ip_comm y2 x2, c1, z1, z2, l1, l2] at n ⊢
  linear_combination n + (4*(1+r^2)) * (p1 + p2)
lemma Mu_pv (f e φ) : ip (Mu f ψ.F) (ψ.pv e φ) = ψ.γ φ (mu f e) - ψ.γ e (mu f φ) := by
  rw [γ_comm, pv, map_sub, ← D_adj _ e φ]
  --> ⊢ (ip (Mu f ψ.F)) ((((Ds univ) e) φ) ψ.F) - (ip ((((Ds univ) e) φ) (Mu f ψ.F))) ψ.F = (ψ.γ ((mu f) e)) φ - (ψ.γ e) ((mu f) φ)
  simp only [Mu, Ds_ap, γ_def, map_sum, LinearMap.sum_apply, M_adj]
  --> ⊢ ∑ x, ∑ x_1, (ip ψ.F) ((Mi x_1 f) ((((Ei x) e) φ) ψ.F)) - ∑ x, ∑ d, (ip ((((Ei d) e) φ) ((Mi x f) ψ.F))) ψ.F = ∑ x, (ip ψ.F) ((((Ei x) ((mu f) e)) φ) ψ.F) - ∑ x, (ip ψ.F) ((((Ei x) e) ((mu f) φ)) ψ.F)
  conv_lhs => rhs; rw [sum_comm]
  --> ⊢ … - ∑ y, ∑ x, (ip ((((Ei y) e) φ) ((Mi x f) ψ.F))) ψ.F = …
  simp only [← sum_sub_distrib, ip_comm _ ψ.F]
  --> ⊢ ∑ x, ∑ x_1, (… - (ip ψ.F) ((((Ei x) e) φ) ((Mi x_1 f) ψ.F))) = ∑ x, (… - …)
  refine sum_congr rfl fun i _ => ?_
  --> i : Fin 242;  x✝ : i ∈ univ
  --> ⊢ ∑ x, ((ip ψ.F) ((Mi x f) ((((Ei i) e) φ) ψ.F)) - (ip ψ.F) ((((Ei i) e) φ) ((Mi x f) ψ.F))) = (ip ψ.F) ((((Ei i) ((mu f) e)) φ) ψ.F) - (ip ψ.F) ((((Ei i) e) ((mu f) φ)) ψ.F)
  rw [Fintype.sum_eq_single i fun j h => by rw [ME_comm h, sub_self], ME, EM]
def β (φ : Orb) : Orb →ₗ[ℝ] Orb →ₗ[ℝ] ℝ := LinearMap.mk₂ ℝ (fun f g => ip ψ.F (Ds ψ.U f φ (Ds ψ.Uᶜ g φ ψ.F))) (by simp) (by simp) (by simp) (by simp)
lemma β_def (φ f g) : ψ.β φ f g = ip ψ.F (Ds ψ.U f φ (Ds ψ.Uᶜ g φ ψ.F)) := by simp [β]
lemma β_self {φ} (h : ip φ φ = 1) : ψ.γ φ φ - ψ.n0 ≤ ψ.β φ φ φ := by
  have := two_holes ψ.a ψ.b (f := φ) h (D_comm disjoint_compl_right _ _ _ _)
  --> this : 0 ≤ (ip φ) φ * ((ip ψ.F) ψ.F - (ip ψ.F) ((((Ds ψ.Uᶜ) φ) φ) ψ.F)) - (ip ψ.F) ((((Ds ψ.U) φ) φ) ψ.F) + (ip ψ.F) ((((Ds ψ.U) φ) φ) ((((Ds ψ.Uᶜ) φ) φ) ψ.F))
  rw [h] at this; rw [β_def, γ_def, ψ.Du, map_add, n0]; /-> this : 0 ≤ 1 * … - (ip ψ.F) ((((Ds ψ.U) φ) φ) ψ.F) + …  ⊢ (ip ψ.F) ((((Ds ψ.U) φ) φ) ψ.F) + (ip ψ.F) ((((Ds ψ.Uᶜ) φ) φ) ψ.F) - (ip ψ.F) ψ.F ≤ (ip ψ.F) ((((Ds ψ.U) φ) φ) ((((Ds ψ.Uᶜ) φ) φ) ψ.F)) -/ linarith
lemma β_gen {φ} (h : ip φ φ = 1) (x y) {k : ℝ} (hk : 0 < k) :
    0 ≤ ψ.β φ x y + ψ.β φ y x + k/2 * (ip (Ds ψ.U φ x ψ.F) (Ds ψ.U φ x ψ.F) + ip (Ds ψ.Uᶜ φ x ψ.F) (Ds ψ.Uᶜ φ x ψ.F)) + ip y y * ψ.n0 / k := by
  rw [β_def, β_def, ← D_adj, D_comm disjoint_compl_right, ← D_adj _ φ x ψ.F, n0]
  --> ⊢ 0 ≤ (ip ((((Ds ψ.U) φ) x) ψ.F)) ((((Ds ψ.Uᶜ) y) φ) ψ.F) + (ip ((((Ds ψ.Uᶜ) φ) x) ψ.F)) ((((Ds ψ.U) y) φ) ψ.F) + … + (ip y) y * (ip ψ.F) ψ.F / k
  linear_combination (ip_am (Ds ψ.U φ x ψ.F) (Ds ψ.Uᶜ y φ ψ.F) hk + ip_am (Ds ψ.Uᶜ φ x ψ.F) (Ds ψ.U y φ ψ.F) hk + (ψ.a.bnd y h + ψ.b.bnd y h) / k) / 2
lemma β_part {φ} (h : ip φ φ = 1) (x y) : 0 ≤ ψ.β φ x y + ψ.β φ y x + ψ.γ x x + ψ.n0 / 2 * ip y y := by
  rw [γ_def, ψ.Du, map_add]
  --> ⊢ 0 ≤ ((ψ.β φ) x) y + ((ψ.β φ) y) x + ((ip ψ.F) ((((Ds ψ.U) x) x) ψ.F) + (ip ψ.F) ((((Ds ψ.Uᶜ) x) x) ψ.F)) + ψ.n0 / 2 * (ip y) y
  have := add_le_add (ψ.a.part φ x) (ψ.b.part φ x)
  --> this : (ip ((((Ds ψ.U) φ) x) ψ.F)) ((((Ds ψ.U) φ) x) ψ.F) + (ip ((((Ds ψ.Uᶜ) φ) x) ψ.F)) ((((Ds ψ.Uᶜ) φ) x) ψ.F) ≤ (ip φ) φ * (ip ψ.F) ((((Ds ψ.U) x) x) ψ.F) + (ip φ) φ * (ip ψ.F) ((((Ds ψ.Uᶜ) x) x) ψ.F)
  rw [h] at this; /-> this : … ≤ 1 * (ip ψ.F) ((((Ds ψ.U) x) x) ψ.F) + 1 * (ip ψ.F) ((((Ds ψ.Uᶜ) x) x) ψ.F) -/ linarith [ψ.β_gen h x y two_pos]
lemma β_hole {φ x} (h : ip φ φ = 1) (o : ip x φ = 0) (y) {k : ℝ} (hk : 0 < k) : 0 ≤ ψ.β φ x y + ψ.β φ y x + k/2 * ip x x * (2 * ψ.n0 - ψ.γ φ φ) + ip y y * ψ.n0 / k := by
  rw [γ_def, ψ.Du, map_add]
  --> ⊢ 0 ≤ ((ψ.β φ) x) y + ((ψ.β φ) y) x + k / 2 * (ip x) x * (2 * ψ.n0 - ((ip ψ.F) ((((Ds ψ.U) φ) φ) ψ.F) + (ip ψ.F) ((((Ds ψ.Uᶜ) φ) φ) ψ.F))) + (ip y) y * ψ.n0 / k
  have := ψ.β_gen h x y hk
  --> this : 0 ≤ ((ψ.β φ) x) y + ((ψ.β φ) y) x + k / 2 * ((ip ((((Ds ψ.U) φ) x) ψ.F)) ((((Ds ψ.U) φ) x) ψ.F) + (ip ((((Ds ψ.Uᶜ) φ) x) ψ.F)) ((((Ds ψ.Uᶜ) φ) x) ψ.F)) + (ip y) y * ψ.n0 / k
  unfold n0 at *
  --> this : 0 ≤ … + (ip y) y * (ip ψ.F) ψ.F / k
  --> ⊢ 0 ≤ ((ψ.β φ) x) y + ((ψ.β φ) y) x + k / 2 * (ip x) x * (2 * (ip ψ.F) ψ.F - …) + (ip y) y * (ip ψ.F) ψ.F / k
  linear_combination this + k/2 * (ψ.a.hole h o + ψ.b.hole h o)
def pair (f : Orb) : ℝ := (ip (Mu f ψ.F) (Mu f ψ.F) - ip (Mu (mu f f) ψ.F) ψ.F) / 2
lemma pair_P {f : Orb} (hf : ∀ x, 0 ≤ f.f x) (χ φ : Orb) (s : ℝ) : 2 * s * ψ.β φ (mu f χ) (mu f χ) - s^2 * ip (mu f χ) χ^2 * ψ.β φ φ φ ≤ ψ.pair f := by
  have nn (i j G) : 0 ≤ ip G (Mi i f (Mi j f G)) := integral_nonneg fun X => (mul_nonneg (mul_nonneg (hf (X i)) (hf (X j))) (sq_nonneg (G.f X))).trans_eq (by simp; /-> i j : Fin 242;  G : BI Cfg;  X : Cfg  ⊢ BI.f f (X i) * BI.f f (X j) * G.f X ^ 2 = G.f X * (BI.f f (X i) * (BI.f f (X j) * G.f X)) -/ ring)
  trans ∑ i ∈ ψ.U, ∑ j ∈ ψ.Uᶜ, ip ψ.F (Mi i f (Mi j f ψ.F))
  --> ⊢ … ≤ ∑ i ∈ ψ.U, ∑ j ∈ ψ.Uᶜ, (ip ψ.F) ((Mi i f) ((Mi j f) ψ.F))
  · simp only [β_def, Sol.DD, map_sum, mul_sum, ← sum_sub_distrib]
    --> ⊢ ∑ x ∈ ψ.U, ∑ x_1 ∈ ψ.Uᶜ, (2 * s * (ip ψ.F) ((((Ei x) ((mu f) χ)) φ) ((((Ei x_1) ((mu f) χ)) φ) ψ.F)) - s ^ 2 * (ip ((mu f) χ)) χ ^ 2 * (ip ψ.F) ((((Ei x) φ) φ) ((((Ei x_1) φ) φ) ψ.F))) ≤ …
    refine sum_le_sum fun i hi => sum_le_sum fun j hj => ?_
    --> i : Fin 242;  hi : i ∈ ψ.U;  j : Fin 242;  hj : j ∈ ψ.Uᶜ
    --> ⊢ 2 * s * (ip ψ.F) ((((Ei i) ((mu f) χ)) φ) ((((Ei j) ((mu f) χ)) φ) ψ.F)) - s ^ 2 * (ip ((mu f) χ)) χ ^ 2 * (ip ψ.F) ((((Ei i) φ) φ) ((((Ei j) φ) φ) ψ.F)) ≤ (ip ψ.F) ((Mi i f) ((Mi j f) ψ.F))
    have e : i ≠ j := disjoint_compl_right.forall_ne_finset hi hj
    have := nn i j (ψ.F - s • Ei i χ φ (Ei j χ φ ψ.F))
    --> this : 0 ≤ (ip (ψ.F - s • (((Ei i) χ) φ) ((((Ei j) χ) φ) ψ.F))) ((Mi i f) ((Mi j f) (ψ.F - s • (((Ei i) χ) φ) ((((Ei j) χ) φ) ψ.F))))
    have a : ip (Ei i χ φ (Ei j χ φ ψ.F)) (Mi i f (Mi j f ψ.F)) = ip ψ.F (Ei i (mu f χ) φ (Ei j (mu f χ) φ ψ.F)) := by
      rw [← M_adj, ← M_adj, ME, ME_comm e.symm, ME, ip_comm]
    simp only [map_sub, map_smul, LinearMap.sub_apply, LinearMap.smul_apply, smul_eq_mul, a, ME, ME_comm e.symm] at this
    --> this : 0 ≤ (ip ψ.F) ((Mi i f) ((Mi j f) ψ.F)) - s * (ip ψ.F) ((((Ei i) ((mu f) χ)) φ) ((((Ei j) ((mu f) χ)) φ) ψ.F)) - s * ((ip ψ.F) ((((Ei i) ((mu f) χ)) φ) ((((Ei j) ((mu f) χ)) φ) ψ.F)) - s * (ip ((((Ei i) χ) φ) ((((Ei j) χ) φ) ψ.F))) ((((Ei i) ((mu f) χ)) φ) ((((Ei j) ((mu f) χ)) φ) ψ.F)))
    simp only [E_adj, EE, map_smul, ← E_comm e, smul_eq_mul, ip_comm χ] at this
    --> this : 0 ≤ … - s * (… - s * ((ip ((mu f) χ)) χ * ((ip ((mu f) χ)) χ * (ip ψ.F) ((((Ei i) φ) φ) ((((Ei j) φ) φ) ψ.F)))))
    linarith
  --> ⊢ ∑ i ∈ ψ.U, ∑ j ∈ ψ.Uᶜ, (ip ψ.F) ((Mi i f) ((Mi j f) ψ.F)) ≤ ψ.pair f
  have d (S : Finset (Fin 242)) := sum_le_sum fun i (hi : i ∈ S) => single_le_sum (fun j _ => nn i j ψ.F) hi
  --> d : ∀ (S : Finset (Fin 242)), ∑ i ∈ S, (ip ψ.F) ((Mi i f) ((Mi i f) ψ.F)) ≤ ∑ i ∈ S, ∑ x ∈ S, (ip ψ.F) ((Mi i f) ((Mi x f) ψ.F))
  have a (i) : Mi i (mu f f) ψ.F = Mi i f (Mi i f ψ.F) := by ext; /-> x✝ : Cfg  ⊢ BI.f ((Mi i ((mu f) f)) ψ.F) x✝ = BI.f ((Mi i f) ((Mi i f) ψ.F)) x✝ -/ simp [mul_assoc]
  have b : ∑ i ∈ ψ.U, ∑ j ∈ ψ.Uᶜ, ip ψ.F (Mi i f (Mi j f ψ.F)) = ∑ i ∈ ψ.Uᶜ, ∑ j ∈ ψ.U, ip ψ.F (Mi i f (Mi j f ψ.F)) := by
    rw [sum_comm]; congr! 3; ext; simp; /-> x✝² : Fin 242;  a✝¹ : x✝² ∈ ψ.Uᶜ;  x✝¹ : Fin 242;  a✝ : x✝¹ ∈ ψ.U;  x✝ : Cfg  ⊢ BI.f f (x✝ x✝¹) * (BI.f f (x✝ x✝²) * BI.f ψ.F x✝) = BI.f f (x✝ x✝²) * (BI.f f (x✝ x✝¹) * BI.f ψ.F x✝) -/ ring
  simp only [pair, Mu, map_sum, LinearMap.sum_apply, M_adj, a]
  --> ⊢ … ≤ (∑ x, ∑ x_1, (ip ψ.F) ((Mi x_1 f) ((Mi x f) ψ.F)) - ∑ x, (ip ψ.F) ((Mi x f) ((Mi x f) ψ.F))) / 2
  rw [sum_comm (s := univ)]
  --> ⊢ … ≤ (∑ y, ∑ x, (ip ψ.F) ((Mi y f) ((Mi x f) ψ.F)) - …) / 2
  simp only [← sum_add_sum_compl ψ.U, sum_add_distrib]
  --> ⊢ … ≤ (∑ x ∈ ψ.U, ∑ x_1 ∈ ψ.U, (ip ψ.F) ((Mi x f) ((Mi x_1 f) ψ.F)) + ∑ i ∈ ψ.U, ∑ j ∈ ψ.Uᶜ, (ip ψ.F) ((Mi i f) ((Mi j f) ψ.F)) + (∑ x ∈ ψ.Uᶜ, ∑ x_1 ∈ ψ.U, (ip ψ.F) ((Mi x f) ((Mi x_1 f) ψ.F)) + ∑ i ∈ ψ.Uᶜ, ∑ j ∈ ψ.Uᶜ, (ip ψ.F) ((Mi i f) ((Mi j f) ψ.F))) - (∑ x ∈ ψ.U, (ip ψ.F) ((Mi x f) ((Mi x f) ψ.F)) + ∑ x ∈ ψ.Uᶜ, (ip ψ.F) ((Mi x f) ((Mi x f) ψ.F)))) / 2
  linarith only [b, d ψ.U, d ψ.Uᶜ]
lemma pair_G (f : Orb) (s c : ℝ) (G : St) :
    s * c * ip (Mu f ψ.F) ψ.F + -s^2/2 * ip (Mu (mu f f) ψ.F) ψ.F - c^2/2 * ψ.n0 + s * ip (Mu f ψ.F) G - ip G G / 2 ≤ s^2 * ψ.pair f + (0:ℝ) ∨ ip ψ.F G ≠ 0 := by
  refine (eq_or_ne (ip ψ.F G) 0).imp (fun h => ?_) id
  --> h : (ip ψ.F) G = 0
  --> ⊢ s * c * (ip (Mu f ψ.F)) ψ.F + -s ^ 2 / 2 * (ip (Mu ((mu f) f) ψ.F)) ψ.F - c ^ 2 / 2 * ψ.n0 + s * (ip (Mu f ψ.F)) G - (ip G) G / 2 ≤ s ^ 2 * ψ.pair f + 0
  have := ip_nn (s • Mu f ψ.F - c • ψ.F - G)
  --> this : 0 ≤ (ip (s • Mu f ψ.F - c • ψ.F - G)) (s • Mu f ψ.F - c • ψ.F - G)
  simp only [map_sub, map_smul, LinearMap.sub_apply, LinearMap.smul_apply, smul_eq_mul, ip_comm G ψ.F, ip_comm _ (Mu f ψ.F), h] at this
  --> this : 0 ≤ s * (s * (ip (Mu f ψ.F)) (Mu f ψ.F) - c * (ip (Mu f ψ.F)) ψ.F - (ip (Mu f ψ.F)) G) - c * (s * (ip (Mu f ψ.F)) ψ.F - c * (ip ψ.F) ψ.F - 0) - (s * (ip (Mu f ψ.F)) G - c * 0 - (ip G) G)
  unfold pair n0; /-> ⊢ … - c ^ 2 / 2 * (ip ψ.F) ψ.F + s * (ip (Mu f ψ.F)) G - (ip G) G / 2 ≤ s ^ 2 * (((ip (Mu f ψ.F)) (Mu f ψ.F) - (ip (Mu ((mu f) f) ψ.F)) ψ.F) / 2) + 0 -/ linarith
lemma ip_pv (e φ) : ip ψ.F (ψ.pv e φ) = 0 := by rw [pv, map_sub, ← γ_def, ← γ_def, γ_comm, sub_self]

/-! ## Expectations of one-body quadratic forms -/
lemma _root_.Sol.isBI_cpt {α : Type} [MeasureSpace α] [TopologicalSpace α] [OpensMeasurableSpace α] [IsFiniteMeasureOnCompacts (volume : Measure α)] {F : α → ℝ} (c : Continuous F) (k : HasCompactSupport F) : IsBI F :=
  ⟨c.measurable, c.bounded_above_of_compact_support k, c.integrable_of_hasCompactSupport k⟩
lemma upd_cpt {G : Cfg → ℝ} (k : HasCompactSupport G) (X i) : HasCompactSupport fun y => G (update X i y) := k.comp_isClosedEmbedding (isClosedEmbedding_update X i)
lemma upd_cd (X i) : ContDiff ℝ 1 fun y => ψ.F.f (update X i y) := ψ.d.comp (contDiff_update _ _ _)
def sl (i : Fin 242) (X : Cfg) : Orb := .mk _ (isBI_cpt (ψ.upd_cd X i).continuous (upd_cpt ψ.k X i))
def Rep (Q : Orb → ℝ) (v : ℝ) : Prop := (∀ i, Integrable fun X => Q (ψ.sl i X) * (mu o1 o1).f (X i)) ∧ ∑ i, ∫ X, Q (ψ.sl i X) * (mu o1 o1).f (X i) = v
lemma rep_of {Q : Orb → ℝ} (G : Fin 242 → Cfg → ℝ) (hG : ∀ i, Integrable (G i)) (h : ∀ i X, Q (ψ.sl i X) = ∫ y, G i (update X i y)) : ψ.Rep Q (∑ i, ∫ X, G i X) := by
  simp only [Rep, h, ← integral_mul_const]
  --> ⊢ (∀ (i : Fin 242), Integrable (fun X => ∫ (a : R3), G i (update X i a) * ((mu o1) o1).f (X i)) volume) ∧ ∑ x, ∫ (X : Cfg) (a : R3), G x (update X x a) * ((mu o1) o1).f (X x) = ∑ i, ∫ (X : Cfg), G i X
  refine ⟨fun i => (swp_int i (hG i) (mu o1 o1).p.i).integral_prod_left, sum_congr rfl fun i _ => (swp_eq i ((hG i).mul_prod (mu o1 o1).p.i)).trans ?_⟩
  --> i : Fin 242;  x✝ : i ∈ univ
  --> ⊢ ∫ (X : Cfg) (y : R3), G i (X, y).1 * ((mu o1) o1).f (X, y).2 = ∫ (X : Cfg), G i X
  simp only [integral_const_mul, mu_f, ← ip_def, o1_ip, mul_one]
lemma rep_γ (f g) : ψ.Rep (fun u => ip f u * ip g u) (ψ.γ f g) := by
  rw [γ_def, Ds_ap, map_sum]
  --> ⊢ ψ.Rep (fun u => (ip f) u * (ip g) u) (∑ x, (ip ψ.F) ((((Ei x) f) g) ψ.F))
  refine ψ.rep_of (fun i => (mu ψ.F (Ei i f g ψ.F)).f) (fun _ => (BI.p _).i) fun i X => ?_
  --> i : Fin 242;  X : Cfg
  --> ⊢ (ip f) (ψ.sl i X) * (ip g) (ψ.sl i X) = ∫ (y : R3), ((mu ψ.F) ((((Ei i) f) g) ψ.F)).f (update X i y)
  rw [ip_comm f]; /-> ⊢ (ip (ψ.sl i X)) f * (ip g) (ψ.sl i X) = ∫ (y : R3), ((mu ψ.F) ((((Ei i) f) g) ψ.F)).f (update X i y) -/ simp [Ei_f, ip_def, sl, ← mul_assoc, integral_mul_const]
def _root_.Sol.Nice (u : Orb) : Prop := ContDiff ℝ 1 u.f ∧ HasCompactSupport u.f
variable {ψ}
lemma Rep.add {P Q v w} (a : ψ.Rep P v) (b : ψ.Rep Q w) : ψ.Rep (fun u => P u + Q u) (v + w) := by
  simp only [Rep, add_mul, integral_add (a.1 _) (b.1 _), sum_add_distrib, a.2, b.2, and_true]; /-> ⊢ ∀ (i : Fin 242), Integrable (fun X => P (ψ.sl i X) * ((mu o1) o1).f (X i) + Q (ψ.sl i X) * ((mu o1) o1).f (X i)) volume -/ exact fun i => (a.1 i).add (b.1 i)
lemma Rep.mul {P v} (a : ψ.Rep P v) (c : ℝ) : ψ.Rep (fun u => c * P u) (c * v) := by
  simp only [Rep, mul_assoc, integral_const_mul, ← mul_sum, a.2, and_true]; /-> ⊢ ∀ (i : Fin 242), Integrable (fun X => c * (P (ψ.sl i X) * ((mu o1) o1).f (X i))) volume -/ exact fun i => (a.1 i).const_mul c
lemma Rep.sub {P Q v w} (a : ψ.Rep P v) (b : ψ.Rep Q w) : ψ.Rep (fun u => P u - Q u) (v - w) := by simpa [sub_eq_add_neg] using a.add (b.mul (-1))
lemma Rep.sum {ι : Type*} {s : Finset ι} {P : ι → Orb → ℝ} {v : ι → ℝ} (a : ∀ i, ψ.Rep (P i) (v i)) : ψ.Rep (fun u => ∑ i ∈ s, P i u) (∑ i ∈ s, v i) := by
  classical
  induction s using Finset.induction_on with
  --> ⊢ ψ.Rep (fun u => ∑ i ∈ ∅, P i u) (∑ i ∈ ∅, v i)
  | empty => simp [Rep]
  --> i : ι;  h : i ∉ s;  ih : ψ.Rep (fun u => ∑ i ∈ s, P i u) (∑ i ∈ s, v i)
  --> ⊢ ψ.Rep (fun u => ∑ i ∈ insert i s, P i u) (∑ i ∈ insert i s, v i)
  | insert i s h ih => simp only [sum_insert h]; /-> ⊢ ψ.Rep (fun u => P i u + ∑ i ∈ s, P i u) (v i + ∑ i ∈ s, v i) -/ exact (a i).add ih
lemma Rep.nn {P v} (a : ψ.Rep P v) (h : ∀ u, Nice u → 0 ≤ P u) : 0 ≤ v :=
  a.2 ▸ sum_nonneg fun i _ => integral_nonneg fun X => mul_nonneg (h _ ⟨ψ.upd_cd X i, upd_cpt ψ.k X i⟩) (mul_self_nonneg _)
end Wf
end

section
/-! ## Gaussians, and the inequalities for the Coulomb kernel -/
open Function (update)
def d2 (x y : R3) : ℝ := ∑ d, (x d - y d)^2
lemma d2_nn (x y) : 0 ≤ d2 x y := by unfold d2; positivity
lemma d2_comm (x y) : d2 x y = d2 y x := by unfold d2; sring
lemma le_d2 (x y : R3) (d) : (x d - y d)^2 ≤ d2 x y := single_le_sum (fun d _ => sq_nonneg (x d - y d)) (mem_univ d)
lemma d2_pos {x y} (h : x ≠ y) : 0 < d2 x y := by
  obtain ⟨d, hd⟩ := Function.ne_iff.1 h; exact (sq_pos_of_ne_zero (sub_ne_zero.2 hd)).trans_le (le_d2 ..)
@[fun_prop] lemma d2_cont (c) : Continuous fun x => d2 x c := by unfold d2; /-> ⊢ Continuous fun x => ∑ d, (x d - c d) ^ 2 -/ fun_prop
lemma G3_eq (a c x) : G3 a c x = Real.exp (-a * d2 x c) := by simp only [G3, g1, d2, mul_sum, Real.exp_sum]
lemma G3_mul {a b : ℝ} (h : 0 < a + b) (c e x) : G3 a c x * G3 b e x = (∏ d, gp a (c d) b (e d)) * G3 (a+b) (fun d => gmid a (c d) b (e d)) x := by
  simp only [G3, ← prod_mul_distrib, gp, g1, gmid, ← Real.exp_add]; congr! 2; field_simp; /-> x✝ : Fin 3;  a✝ : x✝ ∈ univ  ⊢ (-(a * (x x✝ - c x✝) ^ 2) + -(b * (x x✝ - e x✝) ^ 2)) * (a + b) = -(a * b * (e x✝ - c x✝) ^ 2) + -(x x✝ * (a + b) - (a * c x✝ + b * e x✝)) ^ 2 -/ ring
lemma G3_BI {a} (h : 0 < a) (c) : IsBI (G3 a c) := ⟨Continuous.measurable (by unfold G3; fun_prop), ⟨1, fun x => by simp [G3_eq, h, d2_nn]⟩,
  Integrable.fintype_prod fun d => (integrable_exp_neg_mul_sq h).comp_sub_right (c d)⟩
def Go (a : ℝ) (c : R3) : Orb := if h : 0 < a then .mk _ (G3_BI h c) else 0
lemma Go_f {a} (h : 0 < a) (c) : (Go a c).f = G3 a c := by simp [Go, h]
lemma ip_Go {a b} (ha : 0 < a) (hb : 0 < b) (c e) : ip (Go a c) (Go b e) = ∏ d, ov a (c d) b (e d) := by
  simp only [ip_def, Go_f ha, Go_f hb, G3_mul (add_pos ha hb), integral_const_mul, ov, prod_mul_distrib]
  --> ⊢ (∏ d, gp a (c d) b (e d)) * ∫ (a_1 : R3), G3 (a + b) (fun d => gmid a (c d) b (e d)) a_1 = (∏ d, gp a (c d) b (e d)) * ∏ x, √(Real.pi / (a + b))
  congr 1; refine (integral_fintype_prod_eq_prod _).trans (prod_congr rfl fun d _ => ?_)
  --> d : Fin 3;  x✝ : d ∈ univ
  --> ⊢ ∫ (x : ℝ), g1 (a + b) ((fun d => gmid a (c d) b (e d)) d) x = √(Real.pi / (a + b))
  exact (integral_sub_right_eq_self (fun x => Real.exp (-(a+b) * x^2)) _).trans (integral_gaussian _)
def cloud (a s : ℝ) (c : R3) : Orb := √(2*a/(1+2*a*s) / √(a*Real.pi))^3 • Go (2*a/(1+2*a*s)) c
lemma ip_cloud {a s t} (ha : 0 < a) (hs : 0 ≤ s) (ht : 0 ≤ t) (c e) : ip (cloud a s c) (cloud a t e) = ker a (s+t) (d2 c e) := by
  have hp : 0 < 2*a/(1+2*a*s) := by positivity
  have hq : 0 < 2*a/(1+2*a*t) := by positivity
  have h : 2*a/(1+2*a*s) * (2*a/(1+2*a*t)) / (2*a/(1+2*a*s) + 2*a/(1+2*a*t)) = a / (1+a*(s+t)) := by field_simp; /-> ⊢ 2 * (1 + a * (s + t)) = 1 + 2 * a * t + (1 + 2 * a * s) -/ ring
  simp only [cloud, map_smul, LinearMap.smul_apply, smul_eq_mul, ip_Go hp hq, ov, gp, h, prod_mul_distrib]
  --> ⊢ √(2 * a / (1 + 2 * a * t) / √(a * Real.pi)) ^ 3 * (√(2 * a / (1 + 2 * a * s) / √(a * Real.pi)) ^ 3 * ((∏ x, g1 (a / (1 + a * (s + t))) (c x) (e x)) * ∏ x, √(Real.pi / (2 * a / (1 + 2 * a * s) + 2 * a / (1 + 2 * a * t))))) = ker a (s + t) (d2 c e)
  generalize 2*a/(1+2*a*s) = p at *; generalize 2*a/(1+2*a*t) = q at *
  --> p : ℝ;  hp : 0 < p;  q : ℝ;  hq : 0 < q;  h : p * q / (p + q) = a / (1 + a * (s + t))
  --> ⊢ √(q / √(a * Real.pi)) ^ 3 * (√(p / √(a * Real.pi)) ^ 3 * (… * ∏ x, √(Real.pi / (p + q)))) = ker a (s + t) (d2 c e)
  have : 1 / √(1+a*(s+t)) = √(p / √(a*Real.pi)) * √(q / √(a*Real.pi)) * √(Real.pi/(p+q)) := by
    rw [← Real.sqrt_mul (by positivity), ← Real.sqrt_mul (by positivity), one_div, ← Real.sqrt_inv, div_mul_div_comm p, Real.mul_self_sqrt (by positivity)]
    --> ⊢ √(1 + a * (s + t))⁻¹ = √(p * q / (a * Real.pi) * (Real.pi / (p + q)))
    congr 1; field_simp at h ⊢; /-> h : p * q * (1 + a * (s + t)) = (p + q) * a  ⊢ (p + q) * a = p * q * (1 + a * (s + t)) -/ linarith
  rw [← G3, G3_eq, ker, this, d2_comm, Fin.prod_const]; /-> ⊢ √(q / √(a * Real.pi)) ^ 3 * (√(p / √(a * Real.pi)) ^ 3 * (Real.exp (-(a / (1 + a * (s + t))) * d2 c e) * √(Real.pi / (p + q)) ^ 3)) = (√(p / √(a * Real.pi)) * √(q / √(a * Real.pi)) * √(Real.pi / (p + q))) ^ 3 * Real.exp (-(a / (1 + a * (s + t))) * d2 c e) -/ ring
lemma pair_sum {n} (F : Fin n → Fin n → ℝ) (h : ∀ i j, F i j = F j i) : ∑ i, ∑ j ∈ Iio i, F i j = (∑ i, ∑ j, F i j - ∑ i, F i i) / 2 := by
  have : ∑ i, ∑ j, F i j = ∑ i, ∑ j, ((if j < i then F i j else 0) + (if i < j then F j i else 0) + if i = j then F i i else 0) := by
    congr! 2 with i _ j; rw [h j i]; grind
  simp only [sum_add_distrib] at this
  rw [this, sum_comm (f := fun i j => if i < j then F j i else 0)]
  simp only [sum_ite_eq]; simp [← sum_filter, filter_gt_eq_Iio]
lemma lr_gram {ι : Type} (S : Finset ι) (q s : ι → ℝ) (c : ι → R3) {a : ℝ} (ha : 0 < a) (hs : ∀ A, 0 ≤ s A) (X : Cfg) :
    ∑ i, ∑ A ∈ S, q A * ker a (s A) (d2 (X i) (c A)) - (242 + ∑ A ∈ S, ∑ B ∈ S, q A * q B * ker a (s A + s B) (d2 (c A) (c B))) / 2 ≤ ∑ i, ∑ j ∈ Iio i, Real.exp (-a * d2 (X i) (X j)) := by
  have := ip_am (∑ i, (-1:ℝ) • cloud a 0 (X i)) (∑ A ∈ S, q A • cloud a (s A) (c A)) one_pos
  --> this : 0 ≤ 1 * (ip (∑ i, -1 • cloud a 0 (X i))) (∑ i, -1 • cloud a 0 (X i)) + 2 * (ip (∑ i, -1 • cloud a 0 (X i))) (∑ A ∈ S, q A • cloud a (s A) (c A)) + (ip (∑ A ∈ S, q A • cloud a (s A) (c A))) (∑ A ∈ S, q A • cloud a (s A) (c A)) / 1
  have e (x) : ker a 0 x = Real.exp (-a * x) := by simp [ker]
  simp only [ip_sums, ip_cloud ha, hs, le_refl, zero_add, e, mul_right_comm (q _)] at this
  --> this : 0 ≤ 1 * ∑ x, ∑ x_1, -1 * Real.exp (-a * d2 (X x) (X x_1)) * -1 + 2 * ∑ x, ∑ x_1 ∈ S, -1 * ker a (s x_1) (d2 (X x) (c x_1)) * q x_1 + (∑ x ∈ S, ∑ x_1 ∈ S, q x * q x_1 * ker a (s x + s x_1) (d2 (c x) (c x_1))) / 1
  rw [pair_sum _ fun _ _ => by rw [d2_comm]]
  --> ⊢ … ≤ (∑ i, ∑ j, Real.exp (-a * d2 (X i) (X j)) - ∑ i, Real.exp (-a * d2 (X i) (X i))) / 2
  have e (x) : d2 x x = 0 := by simp [d2]
  simp [e, mul_comm (ker ..)] at this ⊢; /-> this : 0 ≤ ∑ x, ∑ x_1, Real.exp (-(a * d2 (X x) (X x_1))) + -(2 * ∑ x, ∑ x_1 ∈ S, q x_1 * ker a (s x_1) (d2 (X x) (c x_1))) + ∑ x ∈ S, …  ⊢ … ≤ (∑ x, ∑ x_1, Real.exp (-(a * d2 (X x) (X x_1))) - 242) / 2 + … -/ linarith

lemma theta_le {b : ℝ} (hb : 0 < b) (x : ℝ) (N : ℕ) : ∑ n ∈ range N, Real.exp (-b * (n - x)^2) ≤ theta b := by
  have geo {c : ℝ} (hc : c < 0) : HasSum (fun n : ℤ => Real.exp (|(n:ℝ)| * c)) ((1 + Real.exp c) / (1 - Real.exp c)) := by
    have h := hasSum_geometric_of_lt_one (Real.exp_pos c).le (by simpa)
    --> h : HasSum (fun n => Real.exp c ^ n) (1 - Real.exp c)⁻¹
    rw [div_eq_mul_inv, add_mul, one_mul]
    --> ⊢ HasSum (fun n => Real.exp (|↑n| * c)) ((1 - Real.exp c)⁻¹ + Real.exp c * (1 - Real.exp c)⁻¹)
    refine HasSum.of_nat_of_neg_add_one (by simpa [Real.exp_nat_mul] using h) ((h.mul_left (Real.exp c)).congr_fun fun n => ?_)
    --> n : ℕ  ⊢ Real.exp (|↑(-(↑n + 1))| * c) = Real.exp c * Real.exp c ^ n
    push_cast; /-> ⊢ Real.exp (|(-(↑n + 1))| * c) = Real.exp c * Real.exp c ^ n -/ rw [abs_neg, abs_of_pos (by positivity), add_mul, Real.exp_add, Real.exp_nat_mul, one_mul, mul_comm]
  have s : Summable fun n : ℤ => Real.exp (-b * (n - x)^2) := ((geo (neg_lt_zero.2 hb)).summable.mul_left (Real.exp (b*(|x|+1)))).of_nonneg_of_le (fun _ => (Real.exp_pos _).le) fun n => by
    --> n : ℤ  ⊢ Real.exp (-b * (↑n - x) ^ 2) ≤ Real.exp (b * (|x| + 1)) * Real.exp (|↑n| * -b)
    rw [← Real.exp_add, Real.exp_le_exp, ← sq_abs]
    --> ⊢ -b * |↑n - x| ^ 2 ≤ b * (|x| + 1) + |↑n| * -b
    have : |(n:ℝ)| ≤ |n-x|^2 + |x| + 1 := by nlinarith [abs_sub_abs_le_abs_sub (n:ℝ) x, sq_nonneg (|n-x| - 1/2)]
    nlinarith
  have p := congrArg norm (Complex.tsum_exp_neg_quadratic (a := (Real.pi/b : ℝ)) (by rw [Complex.ofReal_re]; positivity) (Complex.I * x))
  --> p : ‖∑' (n : ℤ), Complex.exp (-↑Real.pi * ↑(Real.pi / b) * ↑n ^ 2 + 2 * ↑Real.pi * (Complex.I * ↑x) * ↑n)‖ = ‖1 / ↑(Real.pi / b) ^ (1 / 2) * ∑' (n : ℤ), Complex.exp (-↑Real.pi / ↑(Real.pi / b) * (↑n + Complex.I * (Complex.I * ↑x)) ^ 2)‖
  have e (n : ℤ) : Complex.exp (-Real.pi / (Real.pi/b : ℝ) * (n + Complex.I * (Complex.I * x))^2) = Real.exp (-b * (n - x)^2) := by
    rw [← mul_assoc, Complex.I_mul_I]; push_cast; congr 1; field_simp; /-> ⊢ -(↑b * (↑n + -↑x) ^ 2) = -(↑b * (↑n - ↑x) ^ 2) -/ ring
  simp only [e, ← Complex.ofReal_tsum] at p
  --> p : … = ‖1 / ↑(Real.pi / b) ^ (1 / 2) * ↑(∑' (a : ℤ), Real.exp (-b * (↑a - x) ^ 2))‖
  have q := p.symm.trans_le (tsum_of_norm_bounded (geo (c := -Real.pi^2/b) (by rw [neg_div, neg_lt_zero]; positivity)) fun n => by
    --> n : ℤ
    --> ⊢ ‖Complex.exp (-↑Real.pi * ↑(Real.pi / b) * ↑n ^ 2 + 2 * ↑Real.pi * (Complex.I * ↑x) * ↑n)‖ ≤ Real.exp (|↑n| * (-Real.pi ^ 2 / b))
    rw [show -Real.pi * (Real.pi/b : ℝ) * (n:ℂ)^2 + 2*Real.pi*(Complex.I*x)*n = (-(n^2 * (Real.pi^2/b)) : ℝ) + (2*Real.pi*x*n : ℝ) * Complex.I by push_cast; /-> ⊢ -↑Real.pi * (↑Real.pi / ↑b) * ↑n ^ 2 + … = -(↑n ^ 2 * (↑Real.pi ^ 2 / ↑b)) + 2 * ↑Real.pi * ↑x * ↑n * Complex.I -/ ring,
      Complex.exp_add, norm_mul, Complex.norm_exp_ofReal_mul_I, Complex.norm_exp_ofReal, mul_one, neg_div, mul_neg]
    --> ⊢ Real.exp (-(↑n ^ 2 * (Real.pi ^ 2 / b))) ≤ Real.exp (-(|↑n| * (Real.pi ^ 2 / b)))
    gcongr; /-> ⊢ |↑n| ≤ ↑n ^ 2 -/ exact_mod_cast (Int.le_self_sq |n|).trans_eq (sq_abs n))
  --> q : ‖1 / ↑(Real.pi / b) ^ (1 / 2) * ↑(∑' (a : ℤ), Real.exp (-b * (↑a - x) ^ 2))‖ ≤ (1 + Real.exp (-Real.pi ^ 2 / b)) / (1 - Real.exp (-Real.pi ^ 2 / b))
  rw [norm_mul, norm_div, Complex.norm_cpow_eq_rpow_re_of_pos (by positivity), show (1/2:ℂ).re = 1/2 by simp, ← Real.sqrt_eq_rpow, norm_one, one_div, inv_mul_le_iff₀ (by positivity), Complex.norm_real] at q
  --> q : ‖∑' (a : ℤ), Real.exp (-b * (↑a - x) ^ 2)‖ ≤ √(Real.pi / b) * ((1 + Real.exp (-Real.pi ^ 2 / b)) / (1 - Real.exp (-Real.pi ^ 2 / b)))
  refine le_trans (le_trans ?_ (le_abs_self _)) q
  --> ⊢ ∑ n ∈ range N, Real.exp (-b * (↑n - x) ^ 2) ≤ ∑' (a : ℤ), Real.exp (-b * (↑a - x) ^ 2)
  simpa using s.sum_le_tsum ((range N).map Nat.castEmbedding) fun _ _ => (Real.exp_pos _).le
lemma g1_congr {a c e t : ℝ} (h : c = e) : g1 a c t = g1 a e t := by rw [h]
lemma sum_le_sum_of_injOn {s : Finset ℕ} {t : Finset MI} {f : ℕ → ℝ} {g : MI → ℝ} (e : ℕ → MI) (a : Set.InjOn e s) (b : s.image e ⊆ t) (c : ∀ i ∈ s, f i ≤ g (e i)) (d : ∀ i ∈ t, i ∉ s.image e → 0 ≤ g i) : ∑ i ∈ s, f i ≤ ∑ i ∈ t, g i :=
  (sum_le_sum c).trans ((sum_image a).symm.trans_le (sum_le_sum_of_subset_of_nonneg b d))
lemma theta_g1 {a h k : ℝ} (ha : 0 < a) (hk : 0 < k) (e : h^2 = k^2) (o t : ℝ) (N : ℕ) : ∑ n ∈ range N, g1 a (o + h*n) t ≤ theta (a*k^2) := by
  refine le_trans (rsum fun n _ => ?_).le (theta_le (by positivity) ((t-o)/h) N)
  --> n : ℕ;  x✝ : n < N  ⊢ g1 a (o + h * ↑n) t = Real.exp (-(a * k ^ 2) * (↑n - (t - o) / h) ^ 2)
  have : h ≠ 0 := by rintro rfl; /-> e : 0 ^ 2 = k ^ 2  ⊢ False -/ nlinarith
  rw [g1, ← e]; congr 1; field_simp; /-> ⊢ -(t - (o + h * ↑n)) ^ 2 = -(h * ↑n - (t - o)) ^ 2 -/ ring

variable [hF : Fact Facts]
lemma ae_pos {a} (h : a < nal) : 0 < Numerics.ae a := mul_pos two_pos (F_k _ (by have := (F_al a h).1; omega)).1
def fG (l a : ℕ) : Orb := Go (Numerics.ae a) (cen l 0 (ap a))
lemma lat_level {L} (hL : L < 6) (m : R3) : wm L * ∑ l ∈ range 34, ∑ a ∈ range nal with al a = L, G3 (4 * ka L) (cen l 0 (ap a)) m ≤ kw L := by
  obtain ⟨h0, h1, h2, h3⟩ := F_lev L hL
  --> h0 : 0 ≤ wm L;  h1 : lh L 0 * ↑(lnx L) = 200400;  h2 : ∀ d < 3, 0 < lh L d
  --> h3 : wm L * ∏ d ∈ range 3, theta (4 * ka L * (un d * lh L d) ^ 2) ≤ kw L
  have ha : 0 < 4 * ka L := mul_pos four_pos (F_k L (by omega)).1
  refine le_trans (mul_le_mul_of_nonneg_left ?_ h0) h3
  --> ⊢ … ≤ ∏ d ∈ range 3, theta (4 * ka L * (un d * lh L d) ^ 2)
  let g (l : ℕ) (d : Fin 3) (n : ℕ) := g1 (4 * ka L) (un d * rel l 0 d (lo0 L d + lh L d * n)) (m d)
  let T (d : ℕ) := theta (4 * ka L * (un d * lh L d)^2)
  have nn (l d N) : 0 ≤ ∑ n ∈ range N, g l d n := sum_nonneg fun _ _ => (g1_pos ..).le
  have k (d : Fin 3) := mul_pos (un_pos d) (h2 d d.2)
  --> k : ∀ (d : Fin 3), 0 < un ↑d * lh L ↑d
  have t0 : ∑ l ∈ range 34, ∑ n ∈ range (lnx L), g l 0 n ≤ T 0 := by
    refine le_trans (le_of_eq ?_) (theta_g1 ha (k 0) rfl (un 0 * lo0 L 0) (m 0) (34 * lnx L))
    --> ⊢ … = ∑ n ∈ range (34 * lnx L), g1 (4 * ka L) (un 0 * lo0 L 0 + un ↑0 * lh L ↑0 * ↑n) (m 0)
    rw [sum_flat]; refine rsum fun l _ => rsum fun n _ => g1_congr ?_
    --> l : ℕ;  x✝¹ : l < 34;  n : ℕ;  x✝ : n < lnx L
    --> ⊢ un ↑0 * rel l 0 (↑0) (lo0 L ↑0 + lh L ↑0 * ↑n) = un 0 * lo0 L 0 + un ↑0 * lh L ↑0 * ↑(l * lnx L + n)
    simp [rel, ← h1]; /-> ⊢ un 0 * (lo0 L 0 + lh L 0 * ↑n + ↑l * (lh L 0 * ↑(lnx L))) = un 0 * lo0 L 0 + un 0 * lh L 0 * (↑l * ↑(lnx L) + ↑n) -/ ring
  have t1 (l) : ∑ n ∈ range 100, g l 1 n ≤ T 1 :=
    le_trans (rsum fun n _ => g1_congr (by simp [rel]; ring)).le (theta_g1 ha (k 1) rfl (un 1 * lo0 L 1) (m 1) 100)
  have t2 (l) : ∑ n ∈ range 100, g l 2 n ≤ T 2 :=
    le_trans (rsum fun n _ => g1_congr (by simp [rel]; ring)).le (theta_g1 (h := sg l * (un 2 * lh L 2)) ha (k 2) (by rcases sg_or l with h | h <;> simp [h]) (sg l * un 2 * lo0 L 2) (m 2) 100)
  have T1 := (nn ..).trans (t1 0); have T2 := (nn ..).trans (t2 0)
  --> T1 : 0 ≤ T 1;  T2 : 0 ≤ T 2
  rw [prod_range, Fin.prod_univ_three]; change _ ≤ T 0 * T 1 * T 2
  --> ⊢ ∑ l ∈ range 34, ∑ a ∈ range nal with al a = L, G3 (4 * ka L) (cen l 0 (ap a)) m ≤ T 0 * T 1 * T 2
  grw [← t0]; simp only [sum_mul (range 34)]; refine rle fun l _ => ?_
  --> l : ℕ;  x✝ : l < 34
  --> ⊢ ∑ a ∈ range nal with al a = L, G3 (4 * ka L) (cen l 0 (ap a)) m ≤ (∑ n ∈ range (lnx L), g l 0 n) * T 1 * T 2
  trans ∏ d, ∑ n ∈ range (v3 (lnx L) 100 100 d), g l d n
  --> ⊢ … ≤ ∏ d, ∑ n ∈ range (v3 (lnx L) 100 100 d), g l d n
  · rw [prod_univ_sum]
    --> ⊢ … ≤ ∑ x ∈ Fintype.piFinset fun d => range (v3 (lnx L) 100 100 d), ∏ i, g l i (x i)
    refine sum_le_sum_of_injOn (fun a (d : Fin 3) => ai a d) (fun a ha b hb e => ?_) (image_subset_iff.2 fun a ha => ?_) (fun a ha => ?_) fun _ _ _ => prod_nonneg fun _ _ => (g1_pos ..).le
    --> a : ℕ;  ha : a ∈ ↑({a ∈ range nal | al a = L});  b : ℕ;  hb : b ∈ ↑({a ∈ range nal | al a = L})
    --> e : (fun a d => ai a ↑d) a = (fun a d => ai a ↑d) b  ⊢ a = b
    · simp at ha hb
      --> ha : a < nal ∧ al a = L;  hb : b < nal ∧ al b = L
      have e := all3.1 (congrFun e); simp at e
      --> e : ai a 0 = ai b 0 ∧ ai a 1 = ai b 1 ∧ ai a 2 = ai b 2
      simpa [ha.2, hb.2, e] using (F_al a ha.1).2.2.2.2 b hb.1
    --> a : ℕ;  ha : a ∈ {a ∈ range nal | al a = L}
    --> ⊢ (fun d => ai a ↑d) ∈ Fintype.piFinset fun d => range (v3 (lnx L) 100 100 d)
    · simp at ha; obtain ⟨ha', rfl⟩ := ha
      --> ha' : a < nal;  hL : al a < 6;  h0 : 0 ≤ wm (al a);  h1 : lh (al a) 0 * ↑(lnx (al a)) = 200400
      --> h2 : ∀ d < 3, 0 < lh (al a) d
      --> h3 : wm (al a) * ∏ d ∈ range 3, theta (4 * ka (al a) * (un d * lh (al a) d) ^ 2) ≤ kw (al a)
      --> ha : 0 < 4 * ka (al a);  k : ∀ (d : Fin 3), 0 < un ↑d * lh (al a) ↑d
      --> t0 : ∑ l ∈ range 34, ∑ n ∈ range (lnx (al a)), g l 0 n ≤ T 0
      --> ⊢ (fun d => ai a ↑d) ∈ Fintype.piFinset fun d => range (v3 (lnx (al a)) 100 100 d)
      obtain ⟨-, a, b, c, -⟩ := F_al a ha'
      --> ha' : a✝ < nal;  hL : al a✝ < 6;  h0 : 0 ≤ wm (al a✝);  h1 : lh (al a✝) 0 * ↑(lnx (al a✝)) = 200400
      --> h2 : ∀ d < 3, 0 < lh (al a✝) d
      --> h3 : wm (al a✝) * ∏ d ∈ range 3, theta (4 * ka (al a✝) * (un d * lh (al a✝) d) ^ 2) ≤ kw (al a✝)
      --> ha : 0 < 4 * ka (al a✝);  k : ∀ (d : Fin 3), 0 < un ↑d * lh (al a✝) ↑d
      --> t0 : ∑ l ∈ range 34, ∑ n ∈ range (lnx (al a✝)), g l 0 n ≤ T 0;  a : ai a✝ 0 < lnx (al a✝)
      --> b : ai a✝ 1 < 100;  c : ai a✝ 2 < 100
      --> ⊢ (fun d => ai a✝ ↑d) ∈ Fintype.piFinset fun d => range (v3 (lnx (al a✝)) 100 100 d)
      exact mem_bx.2 (all3.2 ⟨a, b, c⟩)
    --> a : ℕ;  ha : a ∈ {a ∈ range nal | al a = L}
    --> ⊢ G3 (4 * ka L) (cen l 0 (ap a)) m ≤ ∏ i, g l i ((fun d => ai a ↑d) i)
    · obtain ⟨-, rfl⟩ := mem_filter.1 ha; rfl
  --> ⊢ ∏ d, ∑ n ∈ range (v3 (lnx L) 100 100 d), g l d n ≤ (∑ n ∈ range (lnx L), g l 0 n) * T 1 * T 2
  rw [Fin.prod_univ_three]
  --> ⊢ ((∑ n ∈ range (v3 (lnx L) 100 100 0), g l 0 n) * ∑ n ∈ range (v3 (lnx L) 100 100 1), g l 1 n) * ∑ n ∈ range (v3 (lnx L) 100 100 2), g l 2 n ≤ …
  exact mul_le_mul (mul_le_mul_of_nonneg_left (t1 l) (nn ..)) (t2 l) (nn ..) (mul_nonneg (nn ..) T1)
lemma lat_le (x y : R3) : ∑ l ∈ range 34, ∑ a ∈ range nal, wm (al a) * ((fG l a).f x * (fG l a).f y) ≤ ∑ L ∈ range 6, kw L * Real.exp (-ka L * d2 x y) := by
  refine le_trans (le_of_eq ?_) (rle fun L hL => mul_le_mul_of_nonneg_right (lat_level hL fun d => (x d + y d)/2) (Real.exp_pos _).le)
  --> ⊢ … = ∑ i ∈ range 6, (wm i * ∑ l ∈ range 34, ∑ a ∈ range nal with al a = i, G3 (4 * ka i) (cen l 0 (ap a)) fun d => (x d + y d) / 2) * Real.exp (-ka i * d2 x y)
  simp only [mul_sum, sum_mul]; rw [sum_comm (s := range 6)]; refine rsum fun l _ => ?_
  --> l : ℕ;  x✝ : l < 34
  --> ⊢ … = ∑ x_1 ∈ range 6, ∑ i ∈ range nal with al i = x_1, (wm x_1 * G3 (4 * ka x_1) (cen l 0 (ap i)) fun d => (x d + y d) / 2) * Real.exp (-ka x_1 * d2 x y)
  rw [← sum_fiberwise_of_maps_to (g := al) (t := range 6) fun a ha => mem_range.2 (F_al a (mem_range.1 ha)).1]
  --> ⊢ ∑ j ∈ range 6, ∑ i ∈ range nal with al i = j, wm (al i) * (BI.f (fG l i) x * BI.f (fG l i) y) = …
  refine rsum fun L _ => sum_congr rfl fun a ha => ?_
  --> L : ℕ;  x✝ : L < 6;  a : ℕ;  ha : a ∈ {a ∈ range nal | al a = L}
  --> ⊢ wm (al a) * (BI.f (fG l a) x * BI.f (fG l a) y) = (wm L * G3 (4 * ka L) (cen l 0 (ap a)) fun d => (x d + y d) / 2) * Real.exp (-ka L * d2 x y)
  simp at ha; obtain ⟨ha, rfl⟩ := ha
  --> ha : a < nal;  x✝ : al a < 6
  --> ⊢ … = (wm (al a) * G3 (4 * ka (al a)) (cen l 0 (ap a)) fun d => (x d + y d) / 2) * Real.exp (-ka (al a) * d2 x y)
  simp only [fG, Go_f (ae_pos ha)]; simp only [G3_eq, mul_assoc, ← Real.exp_add, d2, Numerics.ae]
  --> ⊢ wm (al a) * Real.exp (-(2 * ka (al a)) * ∑ d, (x d - cen l 0 (ap a) d) ^ 2 + -(2 * ka (al a)) * ∑ d, (y d - cen l 0 (ap a) d) ^ 2) = wm (al a) * Real.exp (-(4 * ka (al a)) * ∑ x_1, ((x x_1 + y x_1) / 2 - cen l 0 (ap a) x_1) ^ 2 + -ka (al a) * ∑ d, (x d - y d) ^ 2)
  congr 2; /-> ⊢ … + … = … + -ka (al a) * ∑ d, (x d - y d) ^ 2 -/ sexp

lemma grid_cover (g : ℕ → ℝ) (N : ℕ) (s : ℝ) : s < g 0 ∨ (∃ n < N, g n ≤ s ∧ s ≤ g (n+1)) ∨ g N ≤ s := by
  induction N with
  --> ⊢ s < g 0 ∨ (∃ n < 0, g n ≤ s ∧ s ≤ g (n + 1)) ∨ g 0 ≤ s
  | zero => simp [lt_or_ge]
  | succ N ih =>
    --> ih : s < g 0 ∨ (∃ n < N, g n ≤ s ∧ s ≤ g (n + 1)) ∨ g N ≤ s
    --> ⊢ s < g 0 ∨ (∃ n < N + 1, g n ≤ s ∧ s ≤ g (n + 1)) ∨ g (N + 1) ≤ s
    rcases ih with h | ⟨n, a, b⟩ | h
    --> h : s < g 0
    · exact .inl h
    --> n : ℕ;  a : n < N;  b : g n ≤ s ∧ s ≤ g (n + 1)
    · exact .inr (.inl ⟨n, by omega, b⟩)
    --> h : g N ≤ s
    · exact .inr ((le_total s (g (N+1))).imp (fun k => ⟨N, by omega, h, k⟩) id)
lemma grid_pos {k} (h : k < 4) (n) : 0 < grid k n := by have := (F_sp k h).1; unfold grid; /-> this : 0 < rR k  ⊢ 0 < rR k ^ 2 * (1025 / 1024) ^ n -/ positivity
lemma exp_tan (a m x : ℝ) : Real.exp (-a*m) * (1 - a*(x-m)) ≤ Real.exp (-a*x) := by
  grw [Real.one_sub_le_exp_neg]; rw [← Real.exp_add]; /-> ⊢ Real.exp (-a * m + -(a * (x - m))) ≤ Real.exp (-a * x) -/ exact le_of_eq (by congr 1; /-> ⊢ -a * m + -(a * (x - m)) = -a * x -/ ring)
lemma sqrt_tan {m x : ℝ} (hm : 0 < m) (hx : 0 < x) : (3 - x/m) / (2*√m) ≤ 1/√x := by
  obtain ⟨a, ha, rfl⟩ : ∃ a, 0 < a ∧ a^2 = m := ⟨√m, by positivity, Real.sq_sqrt hm.le⟩
  --> ⊢ (3 - x / a ^ 2) / (2 * √(a ^ 2)) ≤ 1 / √x
  obtain ⟨b, hb, rfl⟩ : ∃ a, 0 < a ∧ a^2 = x := ⟨√x, by positivity, Real.sq_sqrt hx.le⟩
  --> ⊢ (3 - b ^ 2 / a ^ 2) / (2 * √(a ^ 2)) ≤ 1 / √(b ^ 2)
  rw [Real.sqrt_sq ha.le, Real.sqrt_sq hb.le]; field_simp
  --> ⊢ b * (3 * a ^ 2 - b ^ 2) ≤ a ^ 3 * 2
  linarith [show 0 ≤ (a-b)^2*(2*a+b) by positivity]
lemma sqrt_tan0 {s : ℝ} (h : 0 < s) : (3 - s/s) / (2*√s) = 1/√s := by field_simp; /-> ⊢ 3 - 1 = 2 -/ ring
lemma affine_le {x y s A B a b : ℝ} (h0 : x ≤ s) (h1 : s ≤ y) (p : A + a*(x-s) ≤ B + b*(x-s)) (q : A + a*(y-s) ≤ B + b*(y-s)) : A ≤ B := by
  rcases le_total a b with h | h <;> nlinarith
lemma Ksum_le {s : ℝ} (hs : 0 < s) : Ksum s ≤ 1/√s := by
  have gp := grid_pos (k := 3) (by omega)
  --> gp : ∀ (n : ℕ), 0 < grid 3 n
  rcases grid_cover (grid 3) 46000 s with h | ⟨n, hn, h0, h1⟩ | h
  --> h : s < grid 3 0
  · refine le_trans (rle fun l hl => ?_) (F_rep2.1.trans (by gcongr))
    --> l : ℕ;  hl : l < 6 + nlr  ⊢ kw l * Real.exp (-ka l * s) ≤ kw l * Real.exp (-ka l * 0)
    obtain ⟨a, b⟩ := F_k l hl
    --> a : 0 < ka l;  b : 0 ≤ kw l
    exact mul_le_mul_of_nonneg_left (Real.exp_le_exp.2 (by nlinarith)) b
  --> n : ℕ;  hn : n < 46000;  h0 : grid 3 n ≤ s;  h1 : s ≤ grid 3 (n + 1)
  · have this (e) (he : e < 2) : Ksum s + (∑ l ∈ range (6+nlr), -(kw l * Real.exp (-ka l * s) * ka l)) * (grid 3 (n+e) - s) ≤ (3 - s / mid 3 n) / (2*√(mid 3 n)) + (-1 / mid 3 n) / (2*√(mid 3 n)) * (grid 3 (n+e) - s) := by
      refine le_trans ?_ ((F_rep n hn e he).trans_eq (by ring))
      --> ⊢ … ≤ Ksum (grid 3 (n + e))
      rw [Ksum, sum_mul, ← sum_add_distrib]; refine rle fun l hl => ?_
      --> l : ℕ;  hl : l < 6 + nlr
      --> ⊢ kw l * Real.exp (-ka l * s) + … * (grid 3 (n + e) - s) ≤ kw l * Real.exp (-ka l * grid 3 (n + e))
      have := (F_k l hl).2
      --> this : 0 ≤ kw l
      linear_combination kw l * exp_tan (ka l) s (grid 3 (n+e))
    exact (affine_le h0 h1 (this 0 (by omega)) (this 1 (by omega))).trans (sqrt_tan (half_pos (add_pos (gp _) (gp _))) hs)
  --> h : grid 3 46000 ≤ s
  · trans (∑ l ∈ range (6+nlr), kw l / ka l) / s
    --> ⊢ Ksum s ≤ (∑ l ∈ range (6 + nlr), kw l / ka l) / s
    · rw [sum_div]; refine rle fun l hl => ?_
      --> l : ℕ;  hl : l < 6 + nlr  ⊢ kw l * Real.exp (-ka l * s) ≤ kw l / ka l / s
      obtain ⟨a, b⟩ := F_k l hl
      --> a : 0 < ka l;  b : 0 ≤ kw l
      rw [neg_mul, Real.exp_neg, div_div, div_eq_mul_inv]; gcongr; /-> ⊢ ka l * s ≤ Real.exp (ka l * s) -/ linarith [Real.add_one_le_exp (ka l * s)]
    --> ⊢ (∑ l ∈ range (6 + nlr), kw l / ka l) / s ≤ 1 / √s
    grw [F_rep2.2, h]; /-> ⊢ √s / s ≤ 1 / √s -/ exact Real.sqrt_div_self'.le
lemma tang_le {k} (hk : k < 4) (m x) : tang k m x ≤ tang k x x := by
  have z : 0 ≤ Zs k := by unfold Zs; /-> ⊢ 0 ≤ if k = 0 then 6 else 1 -/ positivity
  simp only [tang, sub_self, mul_zero, sub_zero, mul_one, ker, mul_assoc]
  gcongr with i hi i hi
  --> i : ℕ;  hi : i ∈ range (nsh k)  ⊢ 0 ≤ sc k i
  · exact ((F_sp k hk).2.2.2.2 i (mem_range.1 hi)).2
  --> i : ℕ;  hi : i ∈ range (nsh k)
  --> ⊢ Real.exp (-se k i * m) * (1 - se k i * (x - m)) ≤ Real.exp (-se k i * x)
  · exact exp_tan ..
  --> i : ℕ;  hi : i ∈ range nlr  ⊢ 0 ≤ kw (6 + i)
  · exact (F_k _ (by simpa using hi)).2
  --> i : ℕ;  hi : i ∈ range nlr
  --> ⊢ Real.exp (-(ka (6 + i) / (1 + ka (6 + i) * cs k)) * m) * (1 - ka (6 + i) / (1 + ka (6 + i) * cs k) * (x - m)) ≤ Real.exp (-(ka (6 + i) / (1 + ka (6 + i) * cs k)) * x)
  · exact exp_tan ..
lemma tang_aff {k} (hk : k < 4) (m) : rdl k ≤ tang k m m ∧ ∃ b, 0 ≤ b ∧ ∀ x, tang k m x = tang k m m + -b * (x - m) := by
  have z : 0 ≤ Zs k := by unfold Zs; positivity
  obtain ⟨-, c, -, -, h⟩ := F_sp k hk
  --> c : 0 ≤ cs k;  h : ∀ i < nsh k, 0 < se k i ∧ 0 ≤ sc k i
  refine ⟨?_, ∑ i ∈ range (nsh k), sc k i * Real.exp (-se k i * m) * se k i + Zs k * ∑ l ∈ range nlr, kw (6+l) * ker (ka (6+l)) (cs k) m * (ka (6+l) / (1 + ka (6+l) * cs k)), ?_, fun x => ?_⟩
  rotate_right
  --> x : ℝ
  --> ⊢ tang k m x = tang k m m + -(∑ i ∈ range (nsh k), sc k i * Real.exp (-se k i * m) * se k i + Zs k * ∑ l ∈ range nlr, kw (6 + l) * ker (ka (6 + l)) (cs k) m * (ka (6 + l) / (1 + ka (6 + l) * cs k))) * (x - m)
  · rw [mul_comm (-_), mul_neg, ← neg_mul, mul_add, tang, tang, add_add_add_comm, add_assoc _ _ (_ * ∑ i ∈ range (nsh k), _)]
    congr 1; congr 1; /-> ⊢ ∑ i ∈ range (nsh k), sc k i * Real.exp (-se k i * m) * (1 - se k i * (x - m)) = ∑ i ∈ range (nsh k), sc k i * Real.exp (-se k i * m) * (1 - se k i * (m - m)) + -(x - m) * … -/ all_goals sexp
  --> ⊢ rdl k ≤ tang k m m
  simp only [tang, sub_self, mul_zero, sub_zero, mul_one, add_assoc, le_add_iff_nonneg_right]
  --> ⊢ 0 ≤ ∑ x ∈ range (nsh k), sc k x * Real.exp (-se k x * m) + Zs k * ∑ x ∈ range nlr, kw (6 + x) * ker (ka (6 + x)) (cs k) m
  all_goals
    refine add_nonneg (sum_nonneg fun i hi => ?_) (mul_nonneg z (sum_nonneg fun i hi => ?_))
    · obtain ⟨_, _⟩ := h i (mem_range.1 hi); positivity
    · obtain ⟨_, _⟩ := F_k (6+i) (by simpa using hi); unfold ker; positivity
def sgl (k : ℕ) (s : ℝ) : ℝ := if s < rR k^2 then Zs k / √s - cin k else 0
lemma Zs_pos (k) : 0 < Zs k := by unfold Zs; /-> ⊢ 0 < if k = 0 then 6 else 1 -/ positivity
lemma rad_le {k} (hk : k < 3) (s) : Zs k / √s ≤ tang k s s + sgl k s := by
  have h4 : k < 4 := by omega
  have gp := grid_pos h4; have z := Zs_pos k
  --> gp : ∀ (n : ℕ), 0 < grid k n;  z : 0 < Zs k
  rw [sgl, show rR k^2 = grid k 0 by simp [grid]]; split_ifs with h
  --> h : s < grid k 0  ⊢ Zs k / √s ≤ tang k s s + (Zs k / √s - cin k)
  · obtain ⟨b, hb, e⟩ := (tang_aff h4 (grid k 0)).2
    --> b : ℝ;  hb : 0 ≤ b
    --> e : ∀ (x : ℝ), tang k (grid k 0) x = tang k (grid k 0) (grid k 0) + -b * (x - grid k 0)
    nlinarith [(F_rad2 k hk).2, e s, tang_le h4 (grid k 0) s]
  --> h : ¬s < grid k 0  ⊢ Zs k / √s ≤ tang k s s + 0
  have hs : 0 < s := by linarith [gp 0]
  rw [add_zero]
  --> ⊢ Zs k / √s ≤ tang k s s
  rcases (grid_cover (grid k) 46000 s).resolve_left h with ⟨n, hn, h0, h1⟩ | h
  --> n : ℕ;  hn : n < 46000;  h0 : grid k n ≤ s;  h1 : s ≤ grid k (n + 1)
  · obtain ⟨b, -, q⟩ := (tang_aff h4 (mid k n)).2
    --> b : ℝ;  q : ∀ (x : ℝ), tang k (mid k n) x = tang k (mid k n) (mid k n) + -b * (x - mid k n)
    have this (e) (he : e < 2) : Zs k / √s + Zs k * (-1/s) / (2*√s) * (grid k (n+e) - s) ≤ tang k (mid k n) s + -b * (grid k (n+e) - s) := by
      linear_combination F_rad k hk n hn e he + q (grid k (n+e)) - q s + Zs k * (sqrt_tan hs (gp (n+e)) - sqrt_tan0 hs)
    exact (affine_le h0 h1 (this 0 (by omega)) (this 1 (by omega))).trans (tang_le h4 ..)
  --> h : grid k 46000 ≤ s
  · have := gp 46000
    --> this : 0 < grid k 46000
    exact le_trans (by gcongr) ((F_rad2 k hk).1.trans (tang_aff h4 s).1)

lemma spc_lt (a) : spc a < 3 := by unfold spc; /-> ⊢ (if a = 0 then 0 else if a < 3 then 1 else 2) < 3 -/ split_ifs <;> omega
def At3 (A : ℕ × ℕ) : R3 := cen A.1 0 (atp A.2)
def AS : Finset (ℕ × ℕ) := range 34 ×ˢ range 5
def Sg (x : R3) : ℝ := ∑ A ∈ AS, occ A.1 A.2 * sgl (spc A.2) (d2 x (At3 A))
def Vsh : Orb := ∑ A ∈ AS, ∑ i ∈ range (nsh (spc A.2)), (-occ A.1 A.2 * sc (spc A.2) i) • Go (se (spc A.2) i) (At3 A)
lemma occ_nn (l a) : 0 ≤ occ l a := by unfold occ act ind; /-> ⊢ 0 ≤ if a < 3 then if 2 ≤ l ∧ l < 32 then 1 else 0 else if a = 3 then if l = 1 then 1 else 0 else if l = 32 then 1 else 0 -/ positivity
def pot (X : Cfg) : ℝ := ∑ i, (∑ j ∈ Iio i, 1/√(d2 (X i) (X j)) - ∑ A ∈ AS, atq A.1 A.2 * (1/√(d2 (X i) (At3 A))))
lemma pot_le (X : Cfg) (hX : ∀ i j, i ≠ j → X i ≠ X j) :
    ∑ i, Vsh.f (X i) - ∑ i, Sg (X i) - (Elr + 242 * Edl) + ∑ l ∈ range 34, ∑ a ∈ range nal, wm (al a) * ∑ i, ∑ j ∈ Iio i, (fG l a).f (X i) * (fG l a).f (X j) ≤ pot X := by
  have sp (a) := F_sp (spc a) (Nat.lt_succ_of_lt (spc_lt a))
  --> sp : ∀ (a : ℕ), 0 < rR (spc a) ∧ 0 ≤ cs (spc a) ∧ 0 < reps (spc a) ∧ 0 ≤ rCb (spc a) ∧ ∀ i < nsh (spc a), 0 < se (spc a) i ∧ 0 ≤ sc (spc a) i
  have a : ∑ l ∈ range 34, ∑ a ∈ range nal, wm (al a) * ∑ i, ∑ j ∈ Iio i, (fG l a).f (X i) * (fG l a).f (X j) + ∑ L ∈ range nlr, kw (6+L) * ∑ i, ∑ j ∈ Iio i, Real.exp (-ka (6+L) * d2 (X i) (X j)) ≤ ∑ i, ∑ j ∈ Iio i, 1/√(d2 (X i) (X j)) := by
    simp only [mul_sum, sum_comm (s := range _) (t := (_ : Finset (Fin 242))), ← sum_add_distrib]
    --> ⊢ ∑ x, ∑ x_1 < x, (∑ x_2 ∈ range 34, ∑ x_3 ∈ range nal, wm (al x_3) * (BI.f (fG x_2 x_3) (X x) * BI.f (fG x_2 x_3) (X x_1)) + ∑ x_2 ∈ range nlr, kw (6 + x_2) * Real.exp (-ka (6 + x_2) * d2 (X x) (X x_1))) ≤ ∑ i, ∑ j < i, 1 / √(d2 (X i) (X j))
    refine sum_le_sum fun i _ => sum_le_sum fun j hj => ?_
    --> i : Fin 242;  x✝ : i ∈ univ;  j : Fin 242;  hj : j ∈ Iio i
    --> ⊢ ∑ x ∈ range 34, ∑ x_1 ∈ range nal, wm (al x_1) * (BI.f (fG x x_1) (X i) * BI.f (fG x x_1) (X j)) + ∑ x ∈ range nlr, kw (6 + x) * Real.exp (-ka (6 + x) * d2 (X i) (X j)) ≤ 1 / √(d2 (X i) (X j))
    grw [lat_le, ← Ksum_le (d2_pos (hX i j (mem_Iio.1 hj).ne')), Ksum, sum_range_add _ 6 nlr]
  have b := rle (n := nlr) fun L hL => mul_le_mul_of_nonneg_left (lr_gram AS (fun A => atq A.1 A.2) (fun A => cs (spc A.2)) At3 (F_k (6+L) (by omega)).1 (fun A => (sp _).2.1) X) (F_k (6+L) (by omega)).2
  --> b : ∑ i ∈ range nlr, kw (6 + i) * (∑ i_1, ∑ A ∈ AS, atq A.1 A.2 * ker (ka (6 + i)) (cs (spc A.2)) (d2 (X i_1) (At3 A)) - (242 + ∑ A ∈ AS, ∑ B ∈ AS, atq A.1 A.2 * atq B.1 B.2 * ker (ka (6 + i)) (cs (spc A.2) + cs (spc B.2)) (d2 (At3 A) (At3 B))) / 2) ≤ ∑ i ∈ range nlr, kw (6 + i) * ∑ i_1, ∑ j < i_1, Real.exp (-ka (6 + i) * d2 (X i_1) (X j))
  have e : Elr = ∑ L ∈ range nlr, kw (6+L) * ((242 + ∑ A ∈ AS, ∑ B ∈ AS, atq A.1 A.2 * atq B.1 B.2 * ker (ka (6+L)) (cs (spc A.2) + cs (spc B.2)) (d2 (At3 A) (At3 B))) / 2) := by
    simp only [Elr, AS, sum_product, mul_div_assoc, atd, sum_range (n := 3), d2, At3, cen, atx]
  simp only [mul_sub, sum_sub_distrib, ← e, mul_sum univ _ (kw _)] at a b
  --> a : … + ∑ x ∈ range nlr, ∑ i, kw (6 + x) * ∑ j < i, Real.exp (-ka (6 + x) * d2 (X i) (X j)) ≤ ∑ i, ∑ j < i, 1 / √(d2 (X i) (X j))
  --> b : ∑ x ∈ range nlr, ∑ i, kw (6 + x) * ∑ A ∈ AS, atq A.1 A.2 * ker (ka (6 + x)) (cs (spc A.2)) (d2 (X i) (At3 A)) - Elr ≤ ∑ x ∈ range nlr, ∑ i, kw (6 + x) * ∑ j < i, Real.exp (-ka (6 + x) * d2 (X i) (X j))
  have c (x) : ∑ A ∈ AS, atq A.1 A.2 * (1/√(d2 x (At3 A))) ≤ Edl - Vsh.f x + Sg x + ∑ L ∈ range nlr, kw (6+L) * ∑ A ∈ AS, atq A.1 A.2 * ker (ka (6+L)) (cs (spc A.2)) (d2 x (At3 A)) := by
    rw [Edl, ← sum_product', ← AS]
    --> ⊢ … ≤ ∑ x ∈ AS, occ x.1 x.2 * rdl (spc x.2) - BI.f Vsh x + Sg x + …
    simp only [Vsh, Sg, BI.sum_f, mul_sum, sum_comm (t := AS), ← sum_add_distrib, ← sum_sub_distrib]
    --> ⊢ … ≤ ∑ x_1 ∈ AS, (occ x_1.1 x_1.2 * rdl (spc x_1.2) - ∑ i ∈ range (nsh (spc x_1.2)), BI.f ((-occ x_1.1 x_1.2 * sc (spc x_1.2) i) • Go (se (spc x_1.2) i) (At3 x_1)) x + occ x_1.1 x_1.2 * sgl (spc x_1.2) (d2 x (At3 x_1)) + ∑ x_2 ∈ range nlr, kw (6 + x_2) * (atq x_1.1 x_1.2 * ker (ka (6 + x_2)) (cs (spc x_1.2)) (d2 x (At3 x_1))))
    refine sum_le_sum fun A _ => ?_
    --> A : ℕ × ℕ;  x✝ : A ∈ AS
    --> ⊢ atq A.1 A.2 * (1 / √(d2 x (At3 A))) ≤ occ A.1 A.2 * rdl (spc A.2) - ∑ i ∈ range (nsh (spc A.2)), BI.f ((-occ A.1 A.2 * sc (spc A.2) i) • Go (se (spc A.2) i) (At3 A)) x + occ A.1 A.2 * sgl (spc A.2) (d2 x (At3 A)) + ∑ x_1 ∈ range nlr, kw (6 + x_1) * (atq A.1 A.2 * ker (ka (6 + x_1)) (cs (spc A.2)) (d2 x (At3 A)))
    have := occ_nn A.1 A.2
    --> this : 0 ≤ occ A.1 A.2
    rw [rsum (g := fun i => -occ A.1 A.2 * (sc (spc A.2) i * Real.exp (-se (spc A.2) i * d2 x (At3 A)))) fun i hi => by rw [BI.smul_f, Go_f ((sp _).2.2.2.2 i hi).1, G3_eq, mul_assoc]]
    --> ⊢ atq A.1 A.2 * (1 / √(d2 x (At3 A))) ≤ occ A.1 A.2 * rdl (spc A.2) - ∑ i ∈ range (nsh (spc A.2)), -occ A.1 A.2 * (sc (spc A.2) i * Real.exp (-se (spc A.2) i * d2 x (At3 A))) + … + …
    have r := rad_le (spc_lt A.2) (d2 x (At3 A))
    --> r : Zs (spc A.2) / √(d2 x (At3 A)) ≤ tang (spc A.2) (d2 x (At3 A)) (d2 x (At3 A)) + sgl (spc A.2) (d2 x (At3 A))
    simp only [tang, sub_self, mul_zero, sub_zero, mul_one] at r
    --> r : Zs (spc A.2) / √(d2 x (At3 A)) ≤ rdl (spc A.2) + ∑ x_1 ∈ range (nsh (spc A.2)), sc (spc A.2) x_1 * Real.exp (-se (spc A.2) x_1 * d2 x (At3 A)) + Zs (spc A.2) * ∑ x_1 ∈ range nlr, kw (6 + x_1) * ker (ka (6 + x_1)) (cs (spc A.2)) (d2 x (At3 A)) + sgl (spc A.2) (d2 x (At3 A))
    simp only [mul_left_comm (kw _), ← mul_sum]
    --> ⊢ atq A.1 A.2 * (1 / √(d2 x (At3 A))) ≤ occ A.1 A.2 * rdl (spc A.2) - -occ A.1 A.2 * ∑ i ∈ range (nsh (spc A.2)), sc (spc A.2) i * … + … + atq A.1 A.2 * ∑ i ∈ range nlr, kw (6 + i) * ker (ka (6 + i)) (cs (spc A.2)) (d2 x (At3 A))
    unfold atq; /-> ⊢ occ A.1 A.2 * Zs (spc A.2) * (1 / √(d2 x (At3 A))) ≤ … + occ A.1 A.2 * Zs (spc A.2) * … -/ linear_combination occ A.1 A.2 * r
  replace c := sum_le_sum (s := univ) fun i _ => c (X i)
  --> c : ∑ i, ∑ A ∈ AS, atq A.1 A.2 * (1 / √(d2 (X i) (At3 A))) ≤ ∑ i, (Edl - BI.f Vsh (X i) + Sg (X i) + ∑ L ∈ range nlr, kw (6 + L) * ∑ A ∈ AS, atq A.1 A.2 * ker (ka (6 + L)) (cs (spc A.2)) (d2 (X i) (At3 A)))
  simp only [sum_add_distrib, sum_sub_distrib, sum_comm (s := univ) (t := range nlr), sum_const, card_univ, Fintype.card_fin, nsmul_eq_mul, Nat.cast_ofNat] at c
  --> c : … ≤ 242 * Edl - ∑ x, BI.f Vsh (X x) + ∑ x, Sg (X x) + ∑ y ∈ range nlr, ∑ x, kw (6 + y) * ∑ A ∈ AS, atq A.1 A.2 * ker (ka (6 + y)) (cs (spc A.2)) (d2 (X x) (At3 A))
  rw [pot, sum_sub_distrib]; /-> ⊢ … ≤ ∑ x, ∑ j < x, 1 / √(d2 (X x) (X j)) - ∑ x, ∑ A ∈ AS, atq A.1 A.2 * (1 / √(d2 (X x) (At3 A))) -/ linarith only [a, b, c]
end

section
/-! ## The tip of the Coulomb singularity, and the one-body bound in all of space -/
open Function (update) variable [hF : Fact Facts]
lemma PD.int {d v w} (h : PD d v w) (a : Integrable v) (b : Integrable w) : ∫ x, w x = 0 := by
  have := integral_bilinear_hasLineDerivAt_right_eq_neg_left_of_integrable (μ := volume) (B := ContinuousLinearMap.mul ℝ ℝ) (f := fun _ : R3 => 1) (f' := fun _ => 0) (g := v) (g' := w) (v := Pi.single d 1)
    (by simp) (by simpa) (by simpa) (fun _ _ => by unfold HasLineDerivAt; exact hasDerivAt_const (0:ℝ) (1:ℝ)) fun x _ => by
      --> x : R3;  x✝ : x ∈ tsupport fun x => 1  ⊢ HasLineDerivAt ℝ v (w x) x (Pi.single d 1)
      have e (t : ℝ) : x + t • Pi.single d 1 = update x d (x d + t) := by ext e; /-> e : Fin 3  ⊢ (x + t • Pi.single d 1) e = update x d (x d + t) e -/ by_cases he : e = d <;> simp [he]
      simpa [HasLineDerivAt, e] using (h.der x (x d + 0)).comp_const_add (x d) 0
  --> this : ∫ (x : R3), ((ContinuousLinearMap.mul ℝ ℝ) 1) (w x) = -∫ (x : R3), ((ContinuousLinearMap.mul ℝ ℝ) 0) (v x)
  simpa using this
lemma max_der (x : ℝ) : HasDerivAt (fun x : ℝ => max x 0^2) (2 * max x 0) x := by
  refine hasDerivAt_of_hasDerivAt_of_ne' (x := 0) (g := fun x : ℝ => 2 * max x 0) (fun y hy => ?_) (by fun_prop) (by fun_prop) x
  --> y : ℝ;  hy : y ≠ 0  ⊢ HasDerivAt (fun x => max x 0 ^ 2) (2 * max y 0) y
  rcases hy.lt_or_gt with h | h
  --> h : y < 0
  · exact ((hasDerivAt_const y 0).congr_of_eventuallyEq ((eventually_lt_nhds h).mono fun z hz => by simp [hz.le])).congr_deriv (by simp [h.le])
  --> h : 0 < y
  · exact ((hasDerivAt_pow 2 y).congr_of_eventuallyEq ((eventually_gt_nhds h).mono fun z hz => by simp [hz.le])).congr_deriv (by simp [h.le])
def grad (u : Orb) (d : Fin 3) (x : R3) : ℝ := fderiv ℝ u.f x (Pi.single d 1)
lemma Nice.pd {u} (h : Nice u) (d) : PD d u.f (grad u d) := ⟨h.1.continuous, (h.1.continuous_fderiv one_ne_zero).clm_apply continuous_const,
  fun t s => (h.1.differentiable one_ne_zero _).hasFDerivAt.comp_hasDerivAt s (hasDerivAt_update t d s)⟩
lemma Nice.int {u} (h : Nice u) : Integrable fun x => ∑ d, grad u d x^2 := integrable_finset_sum _ fun d _ => by
  --> ⊢ Integrable (fun x => grad u d x ^ 2) volume
  have := isBI_cpt (h.pd d).c' (h.2.fderiv_apply ℝ _); /-> this : IsBI (grad u d) -/ simpa [sq] using (this.mul this.m this.b).i
lemma sq_int {α : Type} [MeasureSpace α] (u : BI α) : Integrable fun x => u.f x^2 := by simpa [sq] using (u.p.mul u.m u.p.b).i
lemma int_mul_sq {W : R3 → ℝ} (h : Integrable W) (u : Orb) : Integrable fun x => W x * u.f x^2 := by
  obtain ⟨C, k⟩ := (mu u u).p.b
  --> C : ℝ;  k : ∀ (x : R3), ‖((mu u) u).f x‖ ≤ C
  simpa [sq] using h.mul_bdd (mu u u).m.aestronglyMeasurable (.of_forall k)
def inb (R : ℝ) (c : R3) (F : R3 → ℝ) (x : R3) : ℝ := if d2 x c < R^2 then F x else 0
lemma inb_near {R c x} (hR : 0 < R) (h : d2 x c < R^2) (d) : |x d - c d| < R := abs_lt_of_sq_lt_sq ((le_d2 ..).trans_lt h) hR.le
lemma inb_int {R} (hR : 0 < R) (c) {F} (h : LocallyIntegrable F) : Integrable (inb R c F) := by
  refine (((h.integrableOn_isCompact (isCompact_closedBall c R)).mono_set (s := {x | d2 x c < R^2}) fun x hx => (dist_pi_le_iff hR.le).2 fun d => (inb_near hR hx d).le).integrable_indicator
    (measurableSet_lt (by fun_prop) (by fun_prop))).congr (.of_forall fun x => by simp [inb, Set.indicator_apply])
lemma coul_int {R} (hR : 0 < R) (c) : Integrable (inb R c fun x => 1/√(d2 x c)) := by
  refine ((inb_int hR 0 (F := fun x => 1/√(d2 x 0)) (locallyIntegrable_of_norm_le_rpow (C := 1) (α := 1) (by simp) (by simp) ?_ (Measurable.aestronglyMeasurable (by fun_prop)))).comp_sub_right c).congr (.of_forall fun x => by simp [inb, d2])
  --> ⊢ ∀ᵐ (x : R3), ‖1 / √(d2 x 0)‖ ≤ 1 * ‖x‖ ^ (-1)
  filter_upwards [Measure.ae_ne volume 0] with x hx
  --> x : R3;  hx : x ≠ 0
  rw [Real.norm_of_nonneg (by positivity), Real.rpow_neg_one, one_mul, one_div]
  --> ⊢ (√(d2 x 0))⁻¹ ≤ ‖x‖⁻¹
  gcongr
  --> ⊢ ‖x‖ ≤ √(d2 x 0)
  exact (pi_norm_le_iff_of_nonneg (by positivity)).2 fun d => Real.abs_le_sqrt (by simpa using le_d2 x 0 d)
lemma tip_reg {u} (h : Nice u) {R δ ε : ℝ} (hR : 0 < R) (hδ : 0 < δ) (hε : 0 < ε) (c) :
    ∫ x, inb R c (fun x => 1/√(d2 x c + δ)) x * u.f x^2 ≤ ∫ x, inb R c (fun x => ε * ∑ d, grad u d x^2 + (1.8/R + 1/(4*ε)) * u.f x^2) x := by
  have p (x) : 0 < d2 x c + δ := by linarith [d2_nn x c]
  let q (x) := (√(d2 x c + δ))⁻¹
  let m (x) := max (1 - d2 x c / R^2) 0
  have cq : Continuous q := Continuous.inv₀ (by fun_prop) fun x => (Real.sqrt_pos.2 (p x)).ne'
  have cm : Continuous m := by fun_prop
  have cu := h.1.continuous; have cg := fun d => (h.pd d).c'
  --> cu : Continuous (BI.f u);  cg : ∀ (d : Fin 3), Continuous (grad u d)
  let v (d) (x : R3) := (x d - c d) * m x^2 * q x * u.f x * u.f x
  let w (d) (x : R3) := ((m x^2 * q x - (x d - c d)^2 * (4 * m x * q x / R^2 + m x^2 * q x^3)) * u.f x + 2 * (x d - c d) * m x^2 * q x * grad u d x) * u.f x
  have pd (d) : PD d (v d) (w d) := ⟨by simp only [v]; clear_value q; fun_prop, by simp only [w]; clear_value q; fun_prop, fun t s => by
    --> d : Fin 3;  t : Fin 3 → ℝ;  s : ℝ  ⊢ HasDerivAt (fun s => v d (update t d s)) (w d (update t d s)) s
    have a : HasDerivAt (fun s => d2 (update t d s) c) (2*(s - c d)) s :=
      (HasDerivAt.fun_sum fun e _ => ((hasDerivAt_pi.1 (hasDerivAt_update t d s) e).sub_const (c e)).fun_pow 2).congr_deriv (by simp [Pi.single_apply])
    refine ((((((hasDerivAt_pi.1 (hasDerivAt_update t d s) d).sub_const (c d)).mul ((max_der _).comp s ((a.div_const (R^2)).const_sub 1))).mul
      (((a.add_const δ).sqrt (p _).ne').inv (Real.sqrt_pos.2 (p _)).ne')).mul ((h.pd d).der t s)).mul ((h.pd d).der t s)).congr_deriv ?_
    simp [w, m, q]; ring⟩
  have iw (d) : Integrable (w d) := (pd d).c'.integrable_of_hasCompactSupport h.2.mul_left
  have i1 := int_mul_sq (inb_int hR c cq.locallyIntegrable) u
  --> i1 : Integrable (fun x => inb R c q x * BI.f u x ^ 2) volume
  have i2 := inb_int hR c (F := fun x => ε * ∑ d, grad u d x^2 + (1.8/R + 1/(4*ε)) * u.f x^2) ((h.int.const_mul _).add ((sq_int u).const_mul _)).locallyIntegrable
  --> i2 : Integrable (inb R c fun x => ε * ∑ d, grad u d x ^ 2 + (1.8 / R + 1 / (4 * ε)) * BI.f u x ^ 2) volume
  have z : ∫ x, (∑ d, w d x) / 2 = 0 := by
    rw [integral_div, integral_finset_sum _ fun d _ => iw d, sum_eq_zero fun d _ => (pd d).int ((pd d).c.integrable_of_hasCompactSupport h.2.mul_left) (iw d), zero_div]
  simp only [one_div (√_)]
  --> ⊢ ∫ (x : R3), inb R c (fun x => (√(d2 x c + δ))⁻¹) x * BI.f u x ^ 2 ≤ …
  rw [← sub_nonpos, ← integral_sub i1 i2]
  --> ⊢ ∫ (a : R3), inb R c q a * BI.f u a ^ 2 - inb R c … a ≤ 0
  refine (integral_mono (i1.sub i2) ((integrable_finset_sum _ fun d _ => iw d).div_const 2) fun x => ?_).trans_eq z
  --> x : R3  ⊢ ((fun x => inb R c q x * BI.f u x ^ 2) - inb R c fun x => …) x ≤ (∑ i, w i x) / 2
  simp only [Pi.sub_apply, inb]; split_ifs with hx
  swap
  --> hx : ¬d2 x c < R ^ 2  ⊢ 0 * BI.f u x ^ 2 - 0 ≤ (∑ i, w i x) / 2
  · simp [w, show m x = 0 from max_eq_right (sub_nonpos.2 ((one_le_div (by positivity)).2 (not_lt.1 hx)))]
  --> hx : d2 x c < R ^ 2
  --> ⊢ q x * BI.f u x ^ 2 - (ε * ∑ d, grad u d x ^ 2 + (1.8 / R + 1 / (4 * ε)) * BI.f u x ^ 2) ≤ (∑ i, w i x) / 2
  have m0 : 0 ≤ m x := le_max_right ..
  have me : m x = 1 - d2 x c / R^2 := max_eq_left (sub_nonneg.2 ((div_le_one (by positivity)).2 hx.le))
  have s0 := d2_nn x c
  --> s0 : 0 ≤ d2 x c
  have m1 : m x ≤ 1 := me ▸ sub_le_self _ (by positivity)
  have q0 : 0 ≤ q x := by positivity
  have q1 : d2 x c * q x^2 ≤ 1 := by simp only [q, inv_pow, Real.sq_sqrt (p x).le]; /-> ⊢ d2 x c * (d2 x c + δ)⁻¹ ≤ 1 -/ exact (div_le_one (p x)).2 (by linarith)
  have k1 : q x * (1 - m x^2 + 2 * m x * d2 x c / R^2) ≤ 1.8/R := by
    obtain ⟨r, r0, e⟩ : ∃ r, 0 ≤ r ∧ d2 x c = (r*R)^2 := ⟨√(d2 x c)/R, by positivity, by rw [div_mul_cancel₀ _ hR.ne', Real.sq_sqrt s0]⟩
    rw [me]; rw [e] at q1 ⊢
    --> q1 : (r * R) ^ 2 * q x ^ 2 ≤ 1
    --> ⊢ q x * (1 - (1 - (r * R) ^ 2 / R ^ 2) ^ 2 + 2 * (1 - (r * R) ^ 2 / R ^ 2) * (r * R) ^ 2 / R ^ 2) ≤ 1.8 / R
    have a : r*R*q x ≤ 1 := by nlinarith only [q1, sq_nonneg (r*R*q x - 1)]
    have b : 4*r - 3*r^3 ≤ 1.8 := by linarith only [show 0 ≤ (3*r-2)^2*(3*r+4) by positivity]
    rw [le_div_iff₀ hR]
    --> ⊢ q x * (1 - (1 - (r * R) ^ 2 / R ^ 2) ^ 2 + 2 * (1 - (r * R) ^ 2 / R ^ 2) * (r * R) ^ 2 / R ^ 2) * R ≤ 1.8
    refine le_trans (le_of_eq ?_) ((mul_le_mul b a (by positivity) (by norm_num)).trans_eq (mul_one _))
    --> ⊢ … = (4 * r - 3 * r ^ 3) * (r * R * q x)
    field_simp; /-> ⊢ q x * (1 - (1 - r ^ 2) ^ 2 + r ^ 2 * (1 - r ^ 2) * 2) = q x * r ^ 2 * (4 - r ^ 2 * 3) -/ ring
  have k2 : m x^4 * (d2 x c * q x^2) ≤ 1 := mul_le_one₀ (pow_le_one₀ m0 m1) (by positivity) q1
  have k (d) := amgm hε (grad u d x) ((x d - c d) * m x^2 * q x * u.f x / 2)
  --> k : ∀ (d : Fin 3), 0 ≤ ε * grad u d x ^ 2 + 2 * grad u d x * ((x d - c d) * m x ^ 2 * q x * BI.f u x / 2) + ((x d - c d) * m x ^ 2 * q x * BI.f u x / 2) ^ 2 / ε
  simp only [w]; generalize m x = M at *; generalize q x = Q at *
  --> M : ℝ;  m0 : 0 ≤ M;  me : M = 1 - d2 x c / R ^ 2;  m1 : M ≤ 1;  Q : ℝ;  q0 : 0 ≤ Q
  --> q1 : d2 x c * Q ^ 2 ≤ 1;  k1 : Q * (1 - M ^ 2 + 2 * M * d2 x c / R ^ 2) ≤ 1.8 / R
  --> k2 : M ^ 4 * (d2 x c * Q ^ 2) ≤ 1
  --> k : ∀ (d : Fin 3), 0 ≤ ε * grad u d x ^ 2 + 2 * grad u d x * ((x d - c d) * M ^ 2 * Q * BI.f u x / 2) + ((x d - c d) * M ^ 2 * Q * BI.f u x / 2) ^ 2 / ε
  --> ⊢ Q * BI.f u x ^ 2 - … ≤ (∑ x_1, ((M ^ 2 * Q - (x x_1 - c x_1) ^ 2 * (4 * M * Q / R ^ 2 + M ^ 2 * Q ^ 3)) * BI.f u x + 2 * (x x_1 - c x_1) * M ^ 2 * Q * grad u x_1 x) * BI.f u x) / 2
  simp only [d2, Fin.sum_univ_three] at q1 k1 k2 ⊢
  --> q1 : ((x 0 - c 0) ^ 2 + (x 1 - c 1) ^ 2 + (x 2 - c 2) ^ 2) * Q ^ 2 ≤ 1
  --> k1 : Q * (1 - M ^ 2 + 2 * M * ((x 0 - c 0) ^ 2 + (x 1 - c 1) ^ 2 + (x 2 - c 2) ^ 2) / R ^ 2) ≤ 1.8 / R
  --> k2 : M ^ 4 * (((x 0 - c 0) ^ 2 + (x 1 - c 1) ^ 2 + (x 2 - c 2) ^ 2) * Q ^ 2) ≤ 1  ⊢ (long)
  linear_combination k 0 + k 1 + k 2 + u.f x^2 * (k1 + k2 / (4*ε) + M^2 * Q / 2 * q1)
lemma tip {u} (h : Nice u) {R ε : ℝ} (hR : 0 < R) (hε : 0 < ε) (c) :
    ∫ x, inb R c (fun x => 1/√(d2 x c)) x * u.f x^2 ≤ ∫ x, inb R c (fun x => ε * ∑ d, grad u d x^2 + (1.8/R + 1/(4*ε)) * u.f x^2) x := by
  refine le_of_tendsto' (x := Filter.atTop) ?_ fun n : ℕ => tip_reg (δ := 1/(n+1)) h hR (by positivity) hε c
  --> ⊢ Filter.Tendsto (fun n => ∫ (x : R3), inb R c (fun x => 1 / √(d2 x c + 1 / (↑n + 1))) x * BI.f u x ^ 2) Filter.atTop (nhds (∫ (x : R3), …))
  refine tendsto_integral_of_dominated_convergence _ (fun n => ((Measurable.ite (measurableSet_lt (by fun_prop) (by fun_prop)) (by fun_prop) (by fun_prop)).mul (by fun_prop)).aestronglyMeasurable) (int_mul_sq (coul_int hR c) u) (fun n => ?_) ?_
  --> n : ℕ
  --> ⊢ ∀ᵐ (a : R3), ‖inb R c … a * BI.f u a ^ 2‖ ≤ inb R c (fun x => 1 / √(d2 x c)) a * BI.f u a ^ 2
  all_goals filter_upwards [Measure.ae_ne volume c] with x hx; have := d2_pos hx; simp only [inb]; split_ifs
  --> x : R3;  hx : x ≠ c;  this : 0 < d2 x c;  h✝ : d2 x c < R ^ 2
  --> ⊢ ‖1 / √(d2 x c + 1 / (↑n + 1)) * BI.f u x ^ 2‖ ≤ 1 / √(d2 x c) * BI.f u x ^ 2
  · rw [Real.norm_of_nonneg (by positivity)]; gcongr; /-> ⊢ d2 x c ≤ d2 x c + 1 / (↑n + 1) -/ exact le_add_of_nonneg_right (by positivity)
  --> x : R3;  hx : x ≠ c;  this : 0 < d2 x c;  h✝ : ¬d2 x c < R ^ 2
  --> ⊢ ‖0 * BI.f u x ^ 2‖ ≤ 0 * BI.f u x ^ 2
  · simp
  --> x : R3;  hx : x ≠ c;  this : 0 < d2 x c;  h✝ : d2 x c < R ^ 2
  --> ⊢ Filter.Tendsto (fun n => 1 / √(d2 x c + 1 / (↑n + 1)) * BI.f u x ^ 2) Filter.atTop (nhds (1 / √(d2 x c) * BI.f u x ^ 2))
  · refine (tendsto_const_nhds.div (Filter.Tendsto.sqrt ?_) (by positivity)).mul_const _
    --> ⊢ Filter.Tendsto (fun n => d2 x c + 1 / (↑n + 1)) Filter.atTop (nhds (d2 x c))
    simpa using tendsto_one_div_add_atTop_nhds_zero_nat.const_add (d2 x c)
  --> x : R3;  hx : x ≠ c;  this : 0 < d2 x c;  h✝ : ¬d2 x c < R ^ 2
  --> ⊢ Filter.Tendsto (fun n => 0 * BI.f u x ^ 2) Filter.atTop (nhds (0 * BI.f u x ^ 2))
  · simp
lemma sgl_eq (k c x) : sgl k (d2 x c) = Zs k * inb (rR k) c (fun x => 1/√(d2 x c)) x - inb (rR k) c (fun _ => cin k) x := by
  unfold sgl inb; /-> ⊢ (if d2 x c < rR k ^ 2 then Zs k / √(d2 x c) - cin k else 0) = (Zs k * if d2 x c < rR k ^ 2 then (fun x => 1 / √(d2 x c)) x else 0) - if d2 x c < rR k ^ 2 then (fun x => cin k) x else 0 -/ split_ifs <;> ring
lemma spf (a) : 0 < rR (spc a) ∧ 0 < reps (spc a) ∧ 0 ≤ rCb (spc a) := by have := F_sp (spc a) (Nat.lt_succ_of_lt (spc_lt a)); /-> this : 0 < rR (spc a) ∧ 0 ≤ cs (spc a) ∧ 0 < reps (spc a) ∧ 0 ≤ rCb (spc a) ∧ ∀ i < nsh (spc a), 0 < se (spc a) i ∧ 0 ≤ sc (spc a) i -/ tauto
lemma sgl_int (a c) : Integrable fun x => sgl (spc a) (d2 x c) := by
  simp only [sgl_eq]; /-> ⊢ Integrable (fun x => Zs (spc a) * inb (rR (spc a)) c (fun x => 1 / √(d2 x c)) x - inb (rR (spc a)) c (fun x => cin (spc a)) x) volume -/ exact ((coul_int (spf a).1 c).const_mul _).sub (inb_int (spf a).1 c continuous_const.locallyIntegrable)
lemma Sg_int : Integrable Sg := integrable_finset_sum _ fun _ _ => (sgl_int ..).const_mul _
def tipc (u : Orb) (A : ℕ × ℕ) := inb (rR (spc A.2)) (At3 A) fun x => reps (spc A.2) * ∑ d, grad u d x^2 + rCb (spc A.2) * u.f x^2
lemma tipc_int {u} (h : Nice u) (A) : Integrable (tipc u A) := inb_int (spf _).1 _ ((h.int.const_mul _).add ((sq_int u).const_mul _)).locallyIntegrable
lemma Sg_le {u} (h : Nice u) : ∫ x, Sg x * u.f x^2 ≤ ∫ x, ∑ A ∈ AS, occ A.1 A.2 * tipc u A x := by
  simp only [Sg, sum_mul, mul_assoc]
  --> ⊢ ∫ (x : R3), ∑ x_1 ∈ AS, occ x_1.1 x_1.2 * (sgl (spc x_1.2) (d2 x (At3 x_1)) * BI.f u x ^ 2) ≤ …
  rw [integral_finset_sum _ fun A _ => (int_mul_sq (sgl_int ..) u).const_mul _, integral_finset_sum _ fun A _ => (tipc_int h A).const_mul _]
  --> ⊢ ∑ i ∈ AS, ∫ (a : R3), occ i.1 i.2 * (sgl (spc i.2) (d2 a (At3 i)) * BI.f u a ^ 2) ≤ ∑ i ∈ AS, ∫ (a : R3), occ i.1 i.2 * tipc u i a
  simp only [integral_const_mul]
  --> ⊢ ∑ x ∈ AS, occ x.1 x.2 * ∫ (a : R3), sgl (spc x.2) (d2 a (At3 x)) * BI.f u a ^ 2 ≤ ∑ x ∈ AS, occ x.1 x.2 * ∫ (a : R3), tipc u x a
  refine sum_le_sum fun A _ => mul_le_mul_of_nonneg_left ?_ (occ_nn ..)
  --> A : ℕ × ℕ;  x✝ : A ∈ AS
  --> ⊢ ∫ (a : R3), sgl (spc A.2) (d2 a (At3 A)) * BI.f u a ^ 2 ≤ ∫ (a : R3), tipc u A a
  obtain ⟨hR, hε, -⟩ := spf A.2; have z := Zs_pos (spc A.2)
  --> hR : 0 < rR (spc A.2);  hε : 0 < reps (spc A.2);  z : 0 < Zs (spc A.2)
  have := mul_nonneg z.le (sub_nonneg.2 (tip h hR (div_pos hε z) (At3 A)))
  --> this : 0 ≤ Zs (spc A.2) * ((∫ (x : R3), inb (rR (spc A.2)) (At3 A) (fun x => reps (spc A.2) / Zs (spc A.2) * ∑ d, grad u d x ^ 2 + (1.8 / rR (spc A.2) + 1 / (4 * (reps (spc A.2) / Zs (spc A.2)))) * BI.f u x ^ 2) x) - ∫ (x : R3), inb (rR (spc A.2)) (At3 A) (fun x => 1 / √(d2 x (At3 A))) x * BI.f u x ^ 2)
  rw [← integral_sub (inb_int hR _ (by exact ((h.int.const_mul _).add ((sq_int u).const_mul _)).locallyIntegrable)) (int_mul_sq (coul_int hR _) u), ← integral_const_mul] at this
  --> this : 0 ≤ ∫ (a : R3), Zs (spc A.2) * (inb (rR (spc A.2)) (At3 A) … a - inb (rR (spc A.2)) (At3 A) (fun x => 1 / √(d2 x (At3 A))) a * BI.f u a ^ 2)
  rw [← sub_nonneg, ← integral_sub (tipc_int h A) (int_mul_sq (sgl_int ..) u)]
  --> ⊢ 0 ≤ ∫ (a : R3), tipc u A a - sgl (spc A.2) (d2 a (At3 A)) * BI.f u a ^ 2
  refine this.trans_eq (congrArg _ (funext fun x => ?_))
  --> x : R3
  --> ⊢ Zs (spc A.2) * (inb (rR (spc A.2)) (At3 A) (fun x => reps (spc A.2) / Zs (spc A.2) * ∑ d, grad u d x ^ 2 + (1.8 / rR (spc A.2) + 1 / (4 * (reps (spc A.2) / Zs (spc A.2)))) * BI.f u x ^ 2) x - inb (rR (spc A.2)) (At3 A) (fun x => 1 / √(d2 x (At3 A))) x * BI.f u x ^ 2) = tipc u A x - sgl (spc A.2) (d2 x (At3 A)) * BI.f u x ^ 2
  simp only [tipc, inb, sgl, cin]; split_ifs
  --> h✝ : d2 x (At3 A) < rR (spc A.2) ^ 2
  --> ⊢ Zs (spc A.2) * (… - 1 / √(d2 x (At3 A)) * BI.f u x ^ 2) = reps (spc A.2) * ∑ d, grad u d x ^ 2 + rCb (spc A.2) * BI.f u x ^ 2 - (Zs (spc A.2) / √(d2 x (At3 A)) - (1.8 * Zs (spc A.2) / rR (spc A.2) + Zs (spc A.2) ^ 2 / (4 * reps (spc A.2)) - rCb (spc A.2))) * BI.f u x ^ 2
  · generalize (1.8:ℝ) = k; simp only [div_eq_mul_inv _ (√_)]; generalize (√(d2 x (At3 A)))⁻¹ = q; field_simp; /-> k q : ℝ  ⊢ (long) -/ ring
  --> h✝ : ¬d2 x (At3 A) < rR (spc A.2) ^ 2  ⊢ Zs (spc A.2) * (0 - 0 * BI.f u x ^ 2) = 0 - 0 * BI.f u x ^ 2
  · simp
def Vall : Orb := ∑ l ∈ range 34, ∑ i ∈ range NT, tcf l i • Go (tex i) (cen l 0 (tce i))
lemma Vall_f (x) : Vall.f x = ∑ l ∈ range 34, ∑ i ∈ range NT, tcf l i * G3 (tex i) (cen l 0 (tce i)) x := by
  simp only [Vall, BI.sum_f]; /-> ⊢ ∑ x_1 ∈ range 34, ∑ i ∈ range NT, BI.f (tcf x_1 i • Go (tex i) (cen x_1 0 (tce i))) x = … -/ exact rsum fun l _ => rsum fun i hi => by simp [Go_f (F_tex i hi)]
lemma pl_sq (m s l p x d) : (pl m s x d - cen l 0 p d)^2 = (x d - flp m d * cen l s p d)^2 := by
  fin_cases d <;> simp [aff, so, sh, cen, rel, flp]
  --> ⊢ (un 0 * (↑s * 200400) + sg m * x 0 - un 0 * (p 0 + ↑l * 200400)) ^ 2 = (x 0 - sg m * (un 0 * (p 0 + (↑l - ↑s) * 200400))) ^ 2
  · rcases sg_or m with h | h <;> rw [h] <;> ring
  --> ⊢ (sg s * x 2 - un 2 * (sg l * p 2)) ^ 2 = (x 2 - un 2 * (sg (l + s) * p 2)) ^ 2
  · rw [show sg (l+s) = sg l * sg s by simp only [sg_eq, pow_add]]; /-> ⊢ (sg s * x 2 - un 2 * (sg l * p 2)) ^ 2 = (x 2 - un 2 * (sg l * sg s * p 2)) ^ 2 -/ rcases sg_or s with h | h <;> rw [h] <;> ring
lemma G3_pl (a s l p x) : G3 a (cen l 0 p) (pl 0 s x) = G3 a (cen l s p) x := by simp [G3, g1, pl_sq, flp, sg]
lemma cen_shift {l s l' s'} (h : l + s' = l' + s) (p) : cen l s p = cen l' s' p := by
  have a : (l+s)%2 = (l'+s')%2 := by omega
  have b : (l:ℝ) - s = l' - s' := by rify at h; /-> h : ↑l + ↑s' = ↑l' + ↑s -/ linarith
  ext; /-> x✝ : Fin 3  ⊢ cen l s p x✝ = cen l' s' p x✝ -/ simp only [cen, rel, sg, a, b]
lemma Vall_pl {s} (hs : s < 34) (x) : Vall.f (pl 0 s x) = Vg (ca s) x := by
  rw [Vall_f, Vg]
  --> ⊢ ∑ l ∈ range 34, ∑ i ∈ range NT, tcf l i * G3 (tex i) (cen l 0 (tce i)) (pl 0 s x) = ∑ o ∈ range 67, ∑ i ∈ range NT, ca s o i * G3 (tex i) (cen o 33 (tce i)) x
  refine sum_of_injOn (· + (33 - s)) (by simp [Set.InjOn]) (by simp [Set.MapsTo]; omega) (fun o _ h => ?_) fun l hl => rsum fun i _ => ?_
  --> o : ℕ;  x✝ : o ∈ range 67;  h : o ∉ (fun x => x + (33 - s)) '' ↑(range 34)
  --> ⊢ ∑ i ∈ range NT, ca s o i * G3 (tex i) (cen o 33 (tce i)) x = 0
  · have : ¬ (33 ≤ o+s ∧ o+s < 67) := fun k => h ⟨o+s-33, by simp; /-> k : 33 ≤ o + s ∧ o + s < 67  ⊢ o + s - 33 < 34 ∧ o + s - 33 + (33 - s) = o -/ omega⟩
    simp only [ca, this]; /-> ⊢ ∑ x_1 ∈ range NT, (if False then tcf (o + s - 33) x_1 else 0) * G3 (tex x_1) (cen o 33 (tce x_1)) x = 0 -/ simp
  --> l : ℕ;  hl : l ∈ range 34;  i : ℕ;  x✝ : i < NT
  --> ⊢ … = ca s (l + (33 - s)) i * G3 (tex i) (cen (l + (33 - s)) 33 (tce i)) x
  rw [mem_range] at hl
  --> hl : l < 34
  rw [G3_pl, cen_shift (l' := l+(33-s)) (s' := 33) (by omega), ca, if_pos (by omega)]; congr 2; /-> ⊢ l = l + (33 - s) + s - 33 -/ omega
lemma g1_le_one {a} (h : 0 < a) (c t) : g1 a c t ≤ 1 := by simp [g1]; /-> ⊢ 0 ≤ a * (t - c) ^ 2 -/ positivity
lemma G3_le {a} (h : 0 < a) (c x) (S : Finset (Fin 3)) : G3 a c x ≤ ∏ d ∈ S, g1 a (c d) (x d) :=
  prod_le_prod_of_subset_of_le_one (subset_univ _) (fun _ _ => (g1_pos ..).le) fun _ _ _ => g1_le_one h ..
lemma coef_le {a c x B} (h : G3 a c x ≤ B) (k : ℝ) : k * G3 a c x ≤ max k 0 * B := mul_le_mul (le_max_left ..) h (G3_pos ..).le (le_max_right ..)
lemma le_xsup {i} (hi : i < NT) (o) {t} (h : |t| ≤ un 0 * half 0) : g1 (tex i) (cen o 33 (tce i) 0) t ≤ xsup o i := le_gsup (F_tex i hi).le (abs_le.1 h).1 (abs_le.1 h).2
lemma mis_le {s} (hs : s < 34) {x : R3} (h : |x 0| ≤ un 0 * half 0) : Vg (cb (ty s)) x - Vall.f (pl (fx s) s x) ≤ mis (ty s) := by
  obtain ⟨-, hx, hm⟩ := F_mis s hs
  --> hx : fx s < 2
  --> hm : ∑ o ∈ range 67, ∑ i ∈ range NT, max (cm (ty s) (fx s) o i - ca s o i) 0 * xsup o i ≤ mis (ty s)
  have a : pl (fx s) s x = pl 0 s fun d => flp (fx s) d * x d := by ext d; /-> d : Fin 3  ⊢ pl (fx s) s x d = pl 0 s (fun d => flp (fx s) ↑d * x d) d -/ fin_cases d <;> simp [aff, sh, flp, sg_eq]
  have b : Vg (cb (ty s)) x = Vg (cm (ty s) (fx s)) fun d => flp (fx s) d * x d := by
    obtain e | e : fx s = 0 ∨ fx s = 1 := by omega
    · simp [e, Vg, cm, flp, sg]
    rw [Vg, sum_inv (66 - ·) (by intros; omega)]; refine rsum fun o ho => ?_
    --> o : ℕ;  ho : o < 67
    --> ⊢ ∑ i ∈ range NT, cb (ty s) (66 - o) i * G3 (tex i) (cen (66 - o) 33 (tce i)) x = ∑ i ∈ range NT, cm (ty s) (fx s) o i * G3 (tex i) (cen o 33 (tce i)) fun d => flp (fx s) ↑d * x d
    rw [sum_inv tmi fun i hi => ⟨(F_tmi i hi).1, (F_tmi i hi).2.1⟩]; refine rsum fun i hi => ?_
    --> i : ℕ;  hi : i < NT
    --> ⊢ cb (ty s) (66 - o) (tmi i) * G3 (tex (tmi i)) (cen (66 - o) 33 (tce (tmi i))) x = …
    obtain ⟨-, -, p, q⟩ := F_tmi i hi
    --> p : tex (tmi i) = tex i;  q : ∀ d < 3, tce (tmi i) d = flp 1 d * tce i d
    simp only [e, cm, one_ne_zero, if_false, p, G3_eq]; congr 3
    --> ⊢ d2 x (cen (66 - o) 33 (tce (tmi i))) = d2 (fun d => flp 1 ↑d * x d) (cen o 33 (tce i))
    simp [d2, Fin.sum_univ_three, cen, rel, q, flp, show sg 1 = -1 from rfl, show sg (66-o+33) = sg (o+33) by simp only [sg, show (66-o+33)%2 = (o+33)%2 by omega], Nat.cast_sub (show o ≤ 66 by omega)]
    --> ⊢ (x 0 - un 0 * (-tce i 0 + (66 - ↑o - 33) * 200400)) ^ 2 = (-x 0 - un 0 * (tce i 0 + (↑o - 33) * 200400)) ^ 2
    ring
  rw [a, b, Vall_pl hs]; simp only [Vg, ← sum_sub_distrib, ← sub_mul]
  --> ⊢ (∑ x_1 ∈ range 67, ∑ x_2 ∈ range NT, (cm (ty s) (fx s) x_1 x_2 - ca s x_1 x_2) * G3 (tex x_2) (cen x_1 33 (tce x_2)) fun d => flp (fx s) ↑d * x d) ≤ mis (ty s)
  refine le_trans (rle fun o _ => rle fun i hi => coef_le ((G3_le (F_tex i hi) _ _ {0}).trans ?_) _) hm
  --> o : ℕ;  x✝ : o < 67;  i : ℕ;  hi : i < NT
  --> ⊢ ∏ d ∈ {0}, g1 (tex i) (cen o 33 (tce i) d) (flp (fx s) ↑d * x d) ≤ xsup o i
  rw [prod_singleton]; /-> ⊢ g1 (tex i) (cen o 33 (tce i) 0) (flp (fx s) ↑0 * x 0) ≤ xsup o i -/ exact le_xsup hi o (by simpa [flp, sg_eq] using h)
lemma out_le {x} (h : x ∉ big) : -Vall.f x ≤ kap := by
  by_cases h0 : -(un 0 * half 0) < x 0 ∧ x 0 < 67 * (un 0 * half 0)
  swap
  --> h0 : ¬(-(un 0 * half 0) < x 0 ∧ x 0 < 67 * (un 0 * half 0))
  · simp only [Vall_f, ← sum_neg_distrib, ← neg_mul]
    --> ⊢ ∑ x_1 ∈ range 34, ∑ x_2 ∈ range NT, -tcf x_1 x_2 * G3 (tex x_2) (cen x_1 0 (tce x_2)) x ≤ kap
    refine le_trans (rle fun o _ => rle fun i hi => coef_le ((G3_le (F_tex i hi) _ _ {0}).trans ?_) _) F_outx
    --> o : ℕ;  x✝ : o < 34;  i : ℕ;  hi : i < NT
    --> ⊢ ∏ d ∈ {0}, g1 (tex i) (cen o 0 (tce i) d) (x d) ≤ gout (tex i) (un 0 * rel o 0 0 (tce i 0)) (-(un 0 * half 0)) (67 * (un 0 * half 0))
    rw [prod_singleton]; /-> ⊢ g1 (tex i) (cen o 0 (tce i) 0) (x 0) ≤ … -/ exact le_gout (F_tex i hi).le h0
  --> h0 : -(un 0 * half 0) < x 0 ∧ x 0 < 67 * (un 0 * half 0)
  obtain k | ⟨s, hs, a, b⟩ | k := grid_cover (fun s => (2*s-1) * (un 0 * half 0)) 34 (x 0)
  --> k : x 0 < (2 * ↑0 - 1) * (un 0 * half 0)
  · norm_num at k; /-> k : x 0 < -(un 0 * half 0) -/ linarith [h0.1]
  swap
  --> k : (2 * ↑34 - 1) * (un 0 * half 0) ≤ x 0
  · norm_num at k; /-> k : 67 * (un 0 * half 0) ≤ x 0 -/ linarith [h0.2]
  --> s : ℕ;  hs : s < 34;  a : (2 * ↑s - 1) * (un 0 * half 0) ≤ x 0
  --> b : x 0 ≤ (2 * ↑(s + 1) - 1) * (un 0 * half 0)
  obtain ⟨y, rfl⟩ : ∃ y, pl 0 s y = x := ⟨fun d => (x d - un d * so s d) / sh 0 s d, by ext d; /-> d : Fin 3  ⊢ pl 0 s (fun d => (x d - un ↑d * so s d) / sh 0 s d) d = x d -/ simp [aff, mul_div_cancel₀ _ (sh_ne 0 s d)]⟩
  --> ⊢ -BI.f Vall (pl 0 s y) ≤ kap
  have hy : |y 0| ≤ un 0 * half 0 := by simp [aff, so, sh, sg, F_vol.1, abs_le] at a b ⊢; /-> a : (2 * ↑s - 1) * (un 0 * 100200) ≤ un 0 * (↑s * 200400) + y 0;  b : un 0 * (↑s * 200400) + y 0 ≤ (2 * (↑s + 1) - 1) * (un 0 * 100200)  ⊢ -(un 0 * 100200) ≤ y 0 ∧ y 0 ≤ un 0 * 100200 -/ constructor <;> linarith
  obtain ⟨d, hd⟩ : ∃ d : Fin 2, ¬ (-(un (d+1) * half (d+1)) < y d.succ ∧ y d.succ < un (d+1) * half (d+1)) := by
    contrapose! h
    --> h : ∀ (d : Fin 2), -(un (↑d + 1) * half (↑d + 1)) < y d.succ ∧ y d.succ < un (↑d + 1) * half (↑d + 1)
    --> ⊢ pl 0 s y ∈ big
    refine mem_obox.2 (all3.2 ⟨?_, by simpa [aff, so, sh] using h 0, ?_⟩)
    --> ⊢ un ↑0 * (fun d => -half ↑d) 0 < pl 0 s y 0 ∧ pl 0 s y 0 < un ↑0 * (fun d => so 33 d + half ↑d) 0
    · generalize pl 0 s y = z at h0; simp [so, F_vol.1] at h0 ⊢; /-> z : R3;  h0 : -(un 0 * 100200) < z 0 ∧ z 0 < 67 * (un 0 * 100200)  ⊢ -(un 0 * 100200) < z 0 ∧ z 0 < un 0 * (33 * 200400 + 100200) -/ exact ⟨h0.1, by linarith [h0.2]⟩
    --> ⊢ un ↑2 * (fun d => -half ↑d) 2 < pl 0 s y 2 ∧ pl 0 s y 2 < un ↑2 * (fun d => so 33 d + half ↑d) 2
    · rcases sg_or s with e | e <;> simpa [aff, so, sh, e, and_comm, neg_lt] using h 1
  simp only [Vall_pl hs, Vg, ← sum_neg_distrib, ← neg_mul]
  --> ⊢ ∑ x ∈ range 67, ∑ x_1 ∈ range NT, -ca s x x_1 * G3 (tex x_1) (cen x 33 (tce x_1)) y ≤ kap
  refine le_trans (rle fun o _ => rle fun i hi => coef_le ((G3_le (F_tex i hi) _ _ {0, d.succ}).trans ?_) _) (F_out s hs d d.2)
  --> o : ℕ;  x✝ : o < 67;  i : ℕ;  hi : i < NT
  --> ⊢ ∏ d ∈ {0, d.succ}, g1 (tex i) (cen o 33 (tce i) d) (y d) ≤ xsup o i * gout (tex i) (un (↑d + 1) * rel o 33 (↑d + 1) (tce i (↑d + 1))) (-(un (↑d + 1) * half (↑d + 1))) (un (↑d + 1) * half (↑d + 1))
  rw [prod_pair d.succ_ne_zero.symm]
  --> ⊢ g1 (tex i) (cen o 33 (tce i) 0) (y 0) * g1 (tex i) (cen o 33 (tce i) d.succ) (y d.succ) ≤ …
  exact mul_le_mul (le_xsup hi o hy) (le_gout (F_tex i hi).le hd) (g1_pos ..).le (g1_pos ..).le
def Kin (u : Orb) : ℝ := ∫ x, (∑ d, grad u d x^2) / 2
lemma fe_bound {u} (h : Nice u) : ∑ s ∈ range 34, (qf (nK + 2*nM) (QS s) (zv (us u.f 0 s)) + ∑ c ∈ range nlf, Rm (us u.f 0 s) c) ≤ Kin u + ip Vall (mu u u) + kap * ip u u - ∫ x, Sg x * u.f x^2 := by
  grw [Sg_le h]
  --> ⊢ … ≤ … - ∫ (x : R3), ∑ A ∈ AS, occ A.1 A.2 * tipc u A x
  simp only [Kin, ip_def, mu_f, ← sq, ← integral_const_mul]
  --> ⊢ … ≤ (((∫ (x : R3), (∑ d, grad u d x ^ 2) / 2) + ∫ (x : R3), BI.f Vall x * BI.f u x ^ 2) + ∫ (a : R3), kap * BI.f u a ^ 2) - …
  have i1 := h.int.div_const 2; have i2 := int_mul_sq Vall.p.i u; have i3 := (sq_int u).const_mul kap
  --> i1 : Integrable (fun x => (∑ d, grad u d x ^ 2) / 2) volume
  --> i2 : Integrable (fun x => BI.f Vall x * BI.f u x ^ 2) volume
  --> i3 : Integrable (fun x => kap * BI.f u x ^ 2) volume
  have i4 := integrable_finset_sum AS fun A _ => (tipc_int h A).const_mul (occ A.1 A.2)
  --> i4 : Integrable (fun a => ∑ i ∈ AS, occ i.1 i.2 * tipc u i a) volume
  have i5 := ((i1.fun_add i2).fun_add i3).sub' i4
  --> i5 : Integrable (fun a => (∑ d, grad u d a ^ 2) / 2 + BI.f Vall a * BI.f u a ^ 2 + kap * BI.f u a ^ 2 - ∑ i ∈ AS, occ i.1 i.2 * tipc u i a) volume
  rw [← integral_add i1 i2, ← integral_add (i1.fun_add i2) i3, ← integral_sub ((i1.fun_add i2).fun_add i3) i4]
  --> ⊢ … ≤ ∫ (a : R3), (∑ d, grad u d a ^ 2) / 2 + BI.f Vall a * BI.f u a ^ 2 + kap * BI.f u a ^ 2 - ∑ i ∈ AS, occ i.1 i.2 * tipc u i a
  refine le_trans (le_add_of_le_of_nonneg ?_ (setIntegral_nonneg (obox_meas ..).compl fun x hx => ?_)) (integral_add_compl (s := big) (obox_meas ..) i5).le
  swap
  --> x : R3
  --> hx : x ∈ (obox (fun d => un ↑d * (fun d => -half ↑d) d) fun d => un ↑d * (fun d => so 33 d + half ↑d) d)ᶜ
  --> ⊢ 0 ≤ (∑ d, grad u d x ^ 2) / 2 + BI.f Vall x * BI.f u x ^ 2 + kap * BI.f u x ^ 2 - ∑ i ∈ AS, occ i.1 i.2 * tipc u i x
  · rw [sum_eq_zero (s := AS) fun A hA => mul_eq_zero_of_right _ (show tipc u A x = 0 from if_neg fun k => hx (mem_obox.2 fun d => by
      --> A : ℕ × ℕ;  hA : A ∈ AS;  k : d2 x (At3 A) < rR (spc A.2) ^ 2;  d : Fin 3
      --> ⊢ un ↑d * (fun d => -half ↑d) d < x d ∧ x d < un ↑d * (fun d => so 33 d + half ↑d) d
      simp only [AS, mem_product, mem_range] at hA
      --> hA : A.1 < 34 ∧ A.2 < 5
      obtain ⟨a, b⟩ := F_ball A.1 hA.1 A.2 hA.2 d d.2
      --> a : un ↑d * -half ↑d ≤ atx A.1 A.2 ↑d - rR (spc A.2)
      --> b : atx A.1 A.2 ↑d + rR (spc A.2) ≤ un ↑d * (ind (↑d) 0 * 6613200 + half ↑d)
      obtain ⟨p, q⟩ := abs_lt.1 (show |x d - atx A.1 A.2 d| < _ from inb_near (spf _).1 k d)
      --> p : -rR (spc A.2) < x d - atx A.1 A.2 ↑d;  q : x d - atx A.1 A.2 ↑d < rR (spc A.2)
      rw [show ind d 0 * 6613200 = so 33 d by fin_cases d <;> norm_num [ind, so]] at b
      --> b : atx A.1 A.2 ↑d + rR (spc A.2) ≤ un ↑d * (so 33 d + half ↑d)
      constructor <;> linarith only [a, b, p, q]))]
    --> ⊢ 0 ≤ (∑ d, grad u d x ^ 2) / 2 + BI.f Vall x * BI.f u x ^ 2 + kap * BI.f u x ^ 2 - 0
    have : 0 ≤ ∑ d, grad u d x^2 := by positivity
    linear_combination this / 2 + u.f x^2 * out_le hx
  --> ⊢ … ≤ ∫ (x : R3) in big, (∑ d, grad u d x ^ 2) / 2 + BI.f Vall x * BI.f u x ^ 2 + kap * BI.f u x ^ 2 - ∑ i ∈ AS, occ i.1 i.2 * tipc u i x ∂volume
  refine le_trans (rle fun s hs => slab_bound h.pd hs i5 fun c hc x hx => ?_) (int_big i5).le
  --> s : ℕ;  hs : s < 34;  c : ℕ;  hc : c < nlf;  x : R3;  hx : x ∈ lbox c
  --> ⊢ dens (us (BI.f u) (fx s) s) (fun d => us (grad u d) (fx s) s) (ty s) c x ≤ (∑ d, grad u d (pl (fx s) s x) ^ 2) / 2 + BI.f Vall (pl (fx s) s x) * BI.f u (pl (fx s) s x) ^ 2 + kap * BI.f u (pl (fx s) s x) ^ 2 - ∑ i ∈ AS, occ i.1 i.2 * tipc u i (pl (fx s) s x)
  replace hx := mem_obox.1 hx
  --> hx : ∀ (d : Fin 3), un ↑d * (fun d => blo c ↑d) d < x d ∧ x d < un ↑d * (fun d => bhi c ↑d) d
  have a := mis_le hs (x := x) (by
    --> ⊢ |x 0| ≤ un 0 * half 0
    obtain ⟨-, a, b⟩ := F_box c hc 0 (by omega); obtain ⟨p, q⟩ := hx 0
    --> a : -half 0 ≤ blo c 0;  b : bhi c 0 ≤ half 0;  p : un ↑0 * (fun d => blo c ↑d) 0 < x 0
    --> q : x 0 < un ↑0 * (fun d => bhi c ↑d) 0
    simp only [Fin.val_zero] at p q
    --> p : un 0 * blo c 0 < x 0;  q : x 0 < un 0 * bhi c 0
    rw [abs_le]; /-> ⊢ -(un 0 * half 0) ≤ x 0 ∧ x 0 ≤ un 0 * half 0 -/ constructor <;> nlinarith only [a, b, p, q, un_pos 0])
  --> a : Vg (cb (ty s)) x - BI.f Vall (pl (fx s) s x) ≤ mis (ty s)
  have g0 : 0 ≤ ∑ d, grad u d (pl (fx s) s x)^2 := by positivity
  have b : ∑ A ∈ AS, occ A.1 A.2 * tipc u A (pl (fx s) s x) ≤ Leps (ty s) c * ∑ d, grad u d (pl (fx s) s x)^2 + LC (ty s) c * u.f (pl (fx s) s x)^2 := by
    grw [← (F_hit s hs c hc).1, ← (F_hit s hs c hc).2]
    --> ⊢ … ≤ (∑ l ∈ range 34, ∑ a ∈ range 5, occ l a * hit s c l a * reps (spc a)) * ∑ d, grad u d (pl (fx s) s x) ^ 2 + (∑ l ∈ range 34, ∑ a ∈ range 5, occ l a * hit s c l a * rCb (spc a)) * BI.f u (pl (fx s) s x) ^ 2
    simp only [AS, sum_product, sum_mul, ← sum_add_distrib, mul_assoc, ← mul_add]
    --> ⊢ ∑ x_1 ∈ range 34, ∑ x_2 ∈ range 5, occ x_1 x_2 * tipc u (x_1, x_2) (pl (fx s) s x) ≤ ∑ x_1 ∈ range 34, ∑ x_2 ∈ range 5, occ x_1 x_2 * (hit s c x_1 x_2 * (reps (spc x_2) * ∑ d, grad u d (pl (fx s) s x) ^ 2 + rCb (spc x_2) * BI.f u (pl (fx s) s x) ^ 2))
    refine rle fun l _ => rle fun a _ => mul_le_mul_of_nonneg_left ?_ (occ_nn ..)
    --> l : ℕ;  x✝¹ : l < 34;  a : ℕ;  x✝ : a < 5
    --> ⊢ tipc u (l, a) (pl (fx s) s x) ≤ hit s c l a * (reps (spc a) * ∑ d, grad u d (pl (fx s) s x) ^ 2 + rCb (spc a) * BI.f u (pl (fx s) s x) ^ 2)
    obtain ⟨hR, _, _⟩ := spf a
    --> hR : 0 < rR (spc a);  left✝ : 0 < reps (spc a);  right✝ : 0 ≤ rCb (spc a)
    simp only [tipc, inb]; split_ifs with k
    swap
    --> k : ¬d2 (pl (fx s) s x) (At3 (l, a)) < rR (spc a) ^ 2
    --> ⊢ 0 ≤ hit s c l a * (reps (spc a) * ∑ d, grad u d (pl (fx s) s x) ^ 2 + rCb (spc a) * BI.f u (pl (fx s) s x) ^ 2)
    · exact mul_nonneg (prod_nonneg fun _ _ => by simp only [hit1]; positivity) (by positivity)
    --> k : d2 (pl (fx s) s x) (At3 (l, a)) < rR (spc a) ^ 2
    --> ⊢ … + … ≤ hit s c l a * (reps (spc a) * ∑ d, grad u d (pl (fx s) s x) ^ 2 + rCb (spc a) * BI.f u (pl (fx s) s x) ^ 2)
    rw [hit, prod_range, prod_eq_one fun d _ => ?_, one_mul]
    --> d : Fin 3;  x✝ : d ∈ univ  ⊢ hit1 s c l a ↑d = 1
    obtain ⟨p, q⟩ := abs_lt_of_sq_lt_sq' ((pl_sq ..).symm.trans_lt ((le_d2 _ _ d).trans_lt k)) hR.le
    --> p : -rR (spc a) < x d - flp (fx s) ↑d * cen (l, a).1 s (atp (l, a).2) d
    --> q : x d - flp (fx s) ↑d * cen (l, a).1 s (atp (l, a).2) d < rR (spc a)
    simp only [cen] at p q
    --> p : -rR (spc a) < x d - flp (fx s) ↑d * (un ↑d * rel l s (↑d) (atp a ↑d))
    --> q : x d - flp (fx s) ↑d * (un ↑d * rel l s (↑d) (atp a ↑d)) < rR (spc a)
    exact if_pos ⟨by linarith only [q, (hx d).1], by linarith only [p, (hx d).2]⟩
  simp only [dens, us, Pi.sub_apply]
  --> ⊢ (1 / 2 - Leps (ty s) c) * ∑ d, grad u d (pl (fx s) s x) ^ 2 + (Vg (cb (ty s)) x + kap - LC (ty s) c - mis (ty s)) * BI.f u (pl (fx s) s x) ^ 2 ≤ …
  linear_combination b + u.f (pl (fx s) s x)^2 * a
end

section
/-! ## From the statement of the problem to expectations of one-body forms -/
open Function (update) variable [hF : Fact Facts]
lemma r2 : √2^2 = 2 := Real.sq_sqrt (by norm_num)
def rotI : Space →ₗᵢ[ℝ] Space where
  toFun x := !₂[√2/2 * (x 0 + x 1), √2/2 * (x 0 - x 1), x 2]
  map_add' x y := by ext d; /-> d : Fin 3  ⊢ !₂[√2 / 2 * ((x + y).ofLp 0 + (x + y).ofLp 1), √2 / 2 * ((x + y).ofLp 0 - (x + y).ofLp 1), (x + y).ofLp 2].ofLp d = (!₂[√2 / 2 * (x.ofLp 0 + x.ofLp 1), √2 / 2 * (x.ofLp 0 - x.ofLp 1), x.ofLp 2] + !₂[√2 / 2 * (y.ofLp 0 + y.ofLp 1), √2 / 2 * (y.ofLp 0 - y.ofLp 1), y.ofLp 2]).ofLp d -/ fin_cases d <;> simp <;> ring
  map_smul' c x := by ext d; /-> d : Fin 3  ⊢ !₂[√2 / 2 * ((c • x).ofLp 0 + (c • x).ofLp 1), √2 / 2 * ((c • x).ofLp 0 - (c • x).ofLp 1), (c • x).ofLp 2].ofLp d = ((RingHom.id ℝ) c • !₂[√2 / 2 * (x.ofLp 0 + x.ofLp 1), √2 / 2 * (x.ofLp 0 - x.ofLp 1), x.ofLp 2]).ofLp d -/ fin_cases d <;> simp <;> ring
  norm_map' x := by
    --> ⊢ ‖{ toFun := fun x => !₂[√2 / 2 * (x.ofLp 0 + x.ofLp 1), √2 / 2 * (x.ofLp 0 - x.ofLp 1), x.ofLp 2], map_add' := ⋯, map_smul' := ⋯ } x‖ = ‖x‖
    simp only [EuclideanSpace.norm_eq, Real.norm_eq_abs, sq_abs]; congr 1
    --> ⊢ ∑ x_1, (… x).ofLp x_1 ^ 2 = ∑ x_1, x.ofLp x_1 ^ 2
    simp [Fin.sum_univ_three]; /-> ⊢ (√2 / 2 * (x.ofLp 0 + x.ofLp 1)) ^ 2 + (√2 / 2 * (x.ofLp 0 - x.ofLp 1)) ^ 2 = x.ofLp 0 ^ 2 + x.ofLp 1 ^ 2 -/ linear_combination (x 0^2 + x 1^2)/2 * r2
def rot : R3 ≃L[ℝ] Space := (EuclideanSpace.equiv (Fin 3) ℝ).symm.trans (rotI.toLinearIsometryEquiv rfl).toContinuousLinearEquiv
lemma rot_ap (x) : rot x = !₂[√2/2 * (x 0 + x 1), √2/2 * (x 0 - x 1), x 2] := rfl
lemma rot_mp : MeasurePreserving rot := (rotI.toLinearIsometryEquiv rfl).measurePreserving.comp (PiLp.volume_preserving_toLp _)
def t0 : R3 := fun d => un d * so 2 d
lemma rot_dist (x y) : ‖rot (x - t0) - rot (y - t0)‖ = √(d2 x y) := by
  rw [← map_sub, sub_sub_sub_cancel_right]; refine (rotI.norm_map (WithLp.toLp 2 (x - y))).trans ?_
  --> ⊢ ‖WithLp.toLp 2 (x - y)‖ = √(d2 x y)
  simp [EuclideanSpace.norm_eq, d2]
def Rot : Cfg ≃L[ℝ] (Fin 242 → Space) := .piCongrRight fun _ => rot
lemma Rot_ap (X i) : Rot X i = rot (X i) := rfl
lemma atoms_sum (F : Space → ℝ) : ((alkane 30).map fun n => n.1 * F n.2).sum = ∑ A ∈ AS, atq A.1 A.2 * F (rot (At3 A - t0)) := by
  have a (k) : rot (At3 (k+2, 0) - t0) = carbon k ∧ rot (At3 (k+2, 1) - t0) = (hydrogen k !₂[1, -1, -(-1)^k]).2 ∧ rot (At3 (k+2, 2) - t0) = (hydrogen k !₂[-1, 1, -(-1)^k]).2
      ∧ rot (At3 (1, 3) - t0) = (hydrogen 0 !₂[-1, -1, 1]).2 ∧ rot (At3 (32, 4) - t0) = (hydrogen 29 !₂[1, 1, (-1)^29]).2 := by
    refine ⟨?_, ?_, ?_, ?_, ?_⟩ <;> ext d <;> fin_cases d <;> simp [rot_ap, t0, so, At3, cen, rel, atp, un, sg_eq, carbon, hydrogen] <;> ring_nf <;> simp only [r2] <;> ring
  have b (G : ℕ → List (ℝ × Space)) (H : ℝ × Space → ℝ) (n) : (((List.range n).flatMap G).map H).sum = ∑ k ∈ range n, ((G k).map H).sum := by
    induction n with
    --> ⊢ (List.map H (List.flatMap G (List.range 0))).sum = ∑ k ∈ range 0, (List.map H (G k)).sum
    | zero => simp
    --> ih : (List.map H (List.flatMap G (List.range n))).sum = ∑ k ∈ range n, (List.map H (G k)).sum
    --> ⊢ (List.map H (List.flatMap G (List.range (n + 1)))).sum = ∑ k ∈ range (n + 1), (List.map H (G k)).sum
    | succ n ih => simp [List.range_succ, sum_range_succ, ih]
  have c (G : ℕ → ℝ) : ∑ l ∈ range 34, act l * G l = ∑ k ∈ range 30, G (k+2) := by simp [sum_range_succ, act]
  rw [alkane, List.map_append, List.sum_append, b, AS, sum_product_right, sum_range (n := 5), Fin.sum_univ_five]
  simp [-map_sub, atq, occ, spc, Zs, mul_assoc, c, ind, (a _).1, (a _).2.1, (a _).2.2.1, (a 0).2.2.2, hydrogen, sum_add_distrib]
  ring
lemma nuc_eq (L : List (ℝ × Space)) : nuclearRepulsion L = (L.map fun n => n.1 * (L.map fun m => m.1 * (1/‖n.2 - m.2‖)).sum).sum / 2 := by
  induction L with
  --> ⊢ nuclearRepulsion [] = (List.map (fun n => n.1 * (List.map (fun m => m.1 * (1 / ‖n.2 - m.2‖)) []).sum) []).sum / 2
  | nil => simp [nuclearRepulsion]
  | cons n L ih =>
    --> n : ℝ × Space
    --> ih : nuclearRepulsion L = (List.map (fun n => n.1 * (List.map (fun m => m.1 * (1 / ‖n.2 - m.2‖)) L).sum) L).sum / 2
    --> ⊢ nuclearRepulsion (n :: L) = (List.map (fun n_1 => n_1.1 * (List.map (fun m => m.1 * (1 / ‖n_1.2 - m.2‖)) (n :: L)).sum) (n :: L)).sum / 2
    simp only [nuclearRepulsion, ih, List.map_cons, List.sum_cons, mul_add, List.sum_map_add, norm_sub_rev _ n.2, mul_left_comm _ n.1, div_eq_mul_inv, mul_assoc, List.sum_map_mul_left]
    --> ⊢ n.1 * (List.map (fun b => b.1 * ‖n.2 - b.2‖⁻¹) L).sum + (List.map (fun n => n.1 * (List.map (fun m => m.1 * (1 * ‖n.2 - m.2‖⁻¹)) L).sum) L).sum * 2⁻¹ = (n.1 * (n.1 * (1 * ‖n.2 - n.2‖⁻¹)) + n.1 * (List.map (fun m => m.1 * (1 * ‖n.2 - m.2‖⁻¹)) L).sum + (n.1 * (List.map (fun b => b.1 * (1 * ‖n.2 - b.2‖⁻¹)) L).sum + (List.map (fun n => n.1 * (List.map (fun m => m.1 * (1 * ‖n.2 - m.2‖⁻¹)) L).sum) L).sum)) * 2⁻¹
    simp; /-> ⊢ … + (List.map (fun n => n.1 * (List.map (fun m => m.1 * ‖n.2 - m.2‖⁻¹) L).sum) L).sum * 2⁻¹ = (n.1 * (List.map (fun m => m.1 * ‖n.2 - m.2‖⁻¹) L).sum + (n.1 * (List.map (fun b => b.1 * ‖n.2 - b.2‖⁻¹) L).sum + (List.map (fun n => n.1 * (List.map (fun m => m.1 * ‖n.2 - m.2‖⁻¹) L).sum) L).sum)) * 2⁻¹ -/ ring
lemma Enn_eq : nuclearRepulsion (alkane 30) = Enn := by
  rw [nuc_eq, atoms_sum fun x => ((alkane 30).map fun m => m.1 * (1/‖x - m.2‖)).sum]
  --> ⊢ (∑ A ∈ AS, atq A.1 A.2 * (List.map (fun m => m.1 * (1 / ‖rot (At3 A - t0) - m.2‖)) (alkane 30)).sum) / 2 = Enn
  simp only [fun x => atoms_sum fun y => 1/‖x - y‖, AS, sum_product, Enn, rot_dist]
  --> ⊢ (∑ x ∈ range 34, ∑ x_1 ∈ range 5, atq x x_1 * ∑ x_2 ∈ range 34, ∑ x_3 ∈ range 5, atq x_2 x_3 * (1 / √(d2 (At3 (x, x_1)) (At3 (x_2, x_3))))) / 2 = (∑ l ∈ range 34, ∑ a ∈ range 5, atq l a * ∑ m ∈ range 34, ∑ b ∈ range 5, atq m b * if l ≠ m ∨ a ≠ b then 1 / √(atd l a m b) else 0) / 2
  refine congrArg (· / 2) (rsum fun l _ => rsum fun a _ => congrArg _ (rsum fun m _ => rsum fun b _ => congrArg _ ?_))
  --> l : ℕ;  x✝³ : l < 34;  a : ℕ;  x✝² : a < 5;  m : ℕ;  x✝¹ : m < 34;  b : ℕ;  x✝ : b < 5
  --> ⊢ 1 / √(d2 (At3 (l, a)) (At3 (m, b))) = if l ≠ m ∨ a ≠ b then 1 / √(atd l a m b) else 0
  split_ifs with h
  --> h : l ≠ m ∨ a ≠ b  ⊢ 1 / √(d2 (At3 (l, a)) (At3 (m, b))) = 1 / √(atd l a m b)
  · rw [atd, sum_range]; /-> ⊢ 1 / √(d2 (At3 (l, a)) (At3 (m, b))) = 1 / √(∑ i, (atx l a ↑i - atx m b ↑i) ^ 2) -/ rfl
  --> h : ¬(l ≠ m ∨ a ≠ b)  ⊢ 1 / √(d2 (At3 (l, a)) (At3 (m, b))) = 0
  · simp at h; /-> h : l = m ∧ a = b -/ simp [h, d2]
lemma Enn_nn : 0 ≤ Enn := by
  have this (l a) : 0 ≤ atq l a := by unfold atq occ act ind Zs; /-> ⊢ 0 ≤ (if a < 3 then if 2 ≤ l ∧ l < 32 then 1 else 0 else if a = 3 then if l = 1 then 1 else 0 else if l = 32 then 1 else 0) * if spc a = 0 then 6 else 1 -/ positivity
  exact div_nonneg (sum_nonneg fun _ _ => sum_nonneg fun _ _ => mul_nonneg (this ..) (sum_nonneg fun _ _ => sum_nonneg fun _ _ => mul_nonneg (this ..) (by positivity))) two_pos.le
lemma pot_eq (X) : potential (alkane 30) (Rot (X - fun _ => t0)) = pot X := by
  refine sum_congr rfl fun i _ => ?_
  --> i : Fin 242;  x✝ : i ∈ univ
  --> ⊢ ∑ j < i, 1 / ‖Rot (X - fun x => t0) i - Rot (X - fun x => t0) j‖ - (List.map (fun n => n.1 / ‖Rot (X - fun x => t0) i - n.2‖) (alkane 30)).sum = ∑ j < i, 1 / √(d2 (X i) (X j)) - ∑ A ∈ AS, atq A.1 A.2 * (1 / √(d2 (X i) (At3 A)))
  simp only [Rot_ap, Pi.sub_apply, ← rot_dist]
  --> ⊢ ∑ j < i, 1 / ‖rot (X i - t0) - rot (X j - t0)‖ - (List.map (fun n => n.1 / ‖rot (X i - t0) - n.2‖) (alkane 30)).sum = ∑ j < i, 1 / ‖rot (X i - t0) - rot (X j - t0)‖ - ∑ x ∈ AS, atq x.1 x.2 * (1 / ‖rot (X i - t0) - rot (At3 x - t0)‖)
  rw [← atoms_sum fun y => 1/‖rot (X i - t0) - y‖]; /-> ⊢ … = … - (List.map (fun n => n.1 * (1 / ‖rot (X i - t0) - n.2‖)) (alkane 30)).sum -/ simp only [mul_one_div]
def kinI (F : Cfg → ℝ) (i : Fin 242) (X : Cfg) : ℝ := (∑ d, fderiv ℝ F X (Pi.single i (Pi.single d 1))^2) / 2
lemma kin_eq (ψ : (Fin 242 → Space) → ℝ) (X) : kinetic ψ (Rot X) = ∑ i, kinI (ψ ∘ Rot) i X := by
  refine sum_congr rfl fun i _ => ?_
  --> i : Fin 242;  x✝ : i ∈ univ
  --> ⊢ ∑ k, (fderiv ℝ ψ (Rot X)) (Pi.single i (EuclideanSpace.single k 1)) ^ 2 / 2 = kinI (ψ ∘ ⇑Rot) i X
  let e (k : Fin 3) : Fin 242 → Space := Pi.single i (EuclideanSpace.single k 1)
  have this (x : R3) : Rot (Pi.single i x) = (√2/2 * (x 0 + x 1)) • e 0 + (√2/2 * (x 0 - x 1)) • e 1 + x 2 • e 2 := by
    ext j d; by_cases h : j = i
    --> j : Fin 242;  d : Fin 3;  h : j = i  ⊢ (Rot (Pi.single i x) j).ofLp d = ((… + x 2 • e 2) j).ofLp d
    · fin_cases d <;> simp [Rot_ap, rot_ap, h, e]
    --> j : Fin 242;  d : Fin 3;  h : ¬j = i  ⊢ (Rot (Pi.single i x) j).ofLp d = ((… + x 2 • e 2) j).ofLp d
    · simp [Rot_ap, h, e]
  simp [kinI, Rot.comp_right_fderiv, this, Fin.sum_univ_three]
  linear_combination -(fderiv ℝ ψ (Rot X) (e 0)^2 + fderiv ℝ ψ (Rot X) (e 1)^2)/4 * r2
lemma ae_inj : ∀ᵐ X : Cfg, ∀ i j, i ≠ j → X i ≠ X j := by
  refine ae_all_iff.2 fun i => ae_all_iff.2 fun j => ae_all_iff.2 fun h => ?_
  --> i j : Fin 242;  h : i ≠ j  ⊢ ∀ᵐ (a : Cfg), a i ≠ a j
  have := Measure.addHaar_submodule (volume : Measure Cfg) (LinearMap.eqLocus (LinearMap.proj i : Cfg →ₗ[ℝ] R3) (LinearMap.proj j)) fun e => by
    --> e : (LinearMap.proj i).eqLocus (LinearMap.proj j) = ⊤  ⊢ False
    simpa [h] using Submodule.eq_top_iff'.1 e (Pi.single j 1)
  --> this : volume ↑((LinearMap.proj i).eqLocus (LinearMap.proj j)) = 0
  exact measure_eq_zero_iff_ae_notMem.1 this
lemma Mu_f (f F X) : (Mu f F).f X = (∑ i, f.f (X i)) * F.f X := by simp only [Mu, BI.sum_f, Mi_f, sum_mul]
namespace Wf
variable (ψ : Wf)
lemma kin_int (i) : Integrable (kinI ψ.F.f i) := (integrable_finset_sum _ fun d _ =>
  sq_int (.mk _ (isBI_cpt ((ψ.d.continuous_fderiv one_ne_zero).clm_apply continuous_const) (ψ.k.fderiv_apply ℝ _)))).div_const 2
lemma rep_kin : ψ.Rep Kin (∑ i, ∫ X, kinI ψ.F.f i X) := ψ.rep_of _ ψ.kin_int fun i X => by
  --> ⊢ Kin (ψ.sl i X) = ∫ (y : R3), kinI (BI.f ψ.F) i (update X i y)
  refine congrArg (integral _) (funext fun y => congrArg (· / 2) (sum_congr rfl fun d _ => congrArg (·^2) ?_))
  --> y : R3;  d : Fin 3;  x✝ : d ∈ univ
  --> ⊢ grad (ψ.sl i X) d y = (fderiv ℝ (BI.f ψ.F) (update X i y)) (Pi.single i (Pi.single d 1))
  refine (congrArg (· (Pi.single d 1)) ((ψ.d.differentiable one_ne_zero _).hasFDerivAt.comp y (hasFDerivAt_update X (i := i) y)).fderiv).trans (congrArg (fderiv ℝ ψ.F.f _) ?_)
  --> ⊢ ↑(ContinuousLinearMap.pi (Pi.single i (ContinuousLinearMap.id ℝ R3))) (Pi.single d 1) = Pi.single i (Pi.single d 1)
  funext j; by_cases h : j = i
  --> j : Fin 242;  h : j = i  ⊢ … (Pi.single d 1) j = Pi.single i (Pi.single d 1) j
  · subst h; /-> ⊢ ↑(ContinuousLinearMap.pi (Pi.single j (ContinuousLinearMap.id ℝ R3))) (Pi.single d 1) j = Pi.single j (Pi.single d 1) j -/ simp
  --> j : Fin 242;  h : ¬j = i  ⊢ … (Pi.single d 1) j = Pi.single i (Pi.single d 1) j
  · simp [h]
lemma loc_int {W : R3 → ℝ} (h : Integrable W) (i) : Integrable fun X : Cfg => W (X i) * ψ.F.f X^2 := by
  obtain ⟨R, -, hR⟩ := ψ.k.exists_pos_le_norm
  --> R : ℝ;  hR : ∀ (x : Cfg), R ≤ ‖x‖ → BI.f ψ.F x = 0
  obtain ⟨C, k⟩ := (mu ψ.F ψ.F).p.b
  --> C : ℝ;  k : ∀ (x : Cfg), ‖((mu ψ.F) ψ.F).f x‖ ≤ C
  have : IsFiniteMeasure (volume.restrict (Metric.ball (0:R3) R)) := isFiniteMeasure_restrict.2 measure_ball_lt_top.ne
  refine IntegrableOn.integrable_of_forall_notMem_eq_zero (s := Set.univ.pi fun _ => Metric.ball 0 R) ?_ fun X hX => ?_
  --> ⊢ IntegrableOn (fun X => W (X i) * BI.f ψ.F X ^ 2) (Set.univ.pi fun x => Metric.ball 0 R) volume
  · rw [IntegrableOn, volume_pi, Measure.restrict_pi_pi]; simp only [sq]
    --> ⊢ Integrable (fun X => W (X i) * (BI.f ψ.F X * BI.f ψ.F X)) (Measure.pi fun i => volume.restrict (Metric.ball 0 R))
    exact (integrable_comp_eval h.restrict).mul_bdd (mu ψ.F ψ.F).m.aestronglyMeasurable (.of_forall k)
  --> X : Fin 242 → R3;  hX : X ∉ Set.univ.pi fun x => Metric.ball 0 R  ⊢ W (X i) * BI.f ψ.F X ^ 2 = 0
  simp at hX; obtain ⟨j, hj⟩ := hX
  --> j : Fin 242;  hj : R ≤ ‖X j‖
  simp [hR X (hj.trans (norm_le_pi_norm X j))]
lemma rep_loc {W : R3 → ℝ} (h : Integrable W) : ψ.Rep (fun u => ∫ x, W x * u.f x^2) (∑ i, ∫ X : Cfg, W (X i) * ψ.F.f X^2) :=
  ψ.rep_of _ (ψ.loc_int h) fun i X => by simp [sl]
lemma rep_mu (f) : ψ.Rep (fun u => ip f (mu u u)) (ip (Mu f ψ.F) ψ.F) := by
  simp only [Mu, map_sum, LinearMap.sum_apply]
  --> ⊢ ψ.Rep (fun u => (ip f) ((mu u) u)) (∑ d, (ip ((Mi d f) ψ.F)) ψ.F)
  simpa only [ip_def, mu_f, Mi_f, sq, mul_assoc] using ψ.rep_loc f.p.i
lemma rep_mass : ψ.Rep (fun u => ip u u) (242 * ψ.n0) := by
  simpa [← ip_def, n0] using ψ.rep_of (Q := fun u => ip u u) (fun _ => (mu ψ.F ψ.F).f) (fun _ => (BI.p _).i) fun i X => rfl
end Wf
lemma reduce {E : ℝ} (hE : E ≤ 0) (H : ∀ (ψ : Wf) v, ψ.Rep (fun u => Kin u - ∫ x, Sg x * u.f x^2) v →
    (E - Enn + Elr + 242 * Edl) * ψ.n0 ≤ v + ip (Mu Vsh ψ.F) ψ.F + ∑ l ∈ range 34, ∑ a ∈ range nal, wm (al a) * ψ.pair (fG l a)) : Claim E := by
  intro φ hd hk ha
  --> φ : (Fin 242 → Space) → ℝ;  hd : ContDiff ℝ (↑⊤) φ;  hk : HasCompactSupport φ
  --> ha : ∀ (i j : Fin 242), i ≠ j → (↑i < 121 ↔ ↑j < 121) → ∀ (x : Fin 242 → Space), φ (x ∘ ⇑(Equiv.swap i j)) = -φ x
  --> ⊢ (E - nuclearRepulsion (alkane 30)) * ∫ (x : Fin 242 → Space), φ x ^ 2 ≤ ∫ (x : Fin 242 → Space), kinetic φ x + potential (alkane 30) x * φ x ^ 2
  rw [Enn_eq]
  --> ⊢ (E - Enn) * ∫ (x : Fin 242 → Space), φ x ^ 2 ≤ …
  by_cases hi : Integrable fun x => kinetic φ x + potential (alkane 30) x * φ x^2
  swap
  --> hi : ¬Integrable (fun x => kinetic φ x + potential (alkane 30) x * φ x ^ 2) volume
  · rw [integral_undef hi]; /-> ⊢ (E - Enn) * ∫ (x : Fin 242 → Space), φ x ^ 2 ≤ 0 -/ exact mul_nonpos_of_nonpos_of_nonneg (by linarith [Enn_nn]) (integral_nonneg fun _ => sq_nonneg _)
  --> hi : Integrable (fun x => kinetic φ x + potential (alkane 30) x * φ x ^ 2) volume
  have m1 : MeasurePreserving fun x : R3 => rot (x - t0) := rot_mp.comp (measurePreserving_sub_right volume t0)
  have mp : MeasurePreserving fun X : Cfg => Rot (X - fun _ => t0) := measurePreserving_pi _ _ fun _ => m1
  --> mp : MeasurePreserving (fun X => Rot (X - fun x => t0)) volume volume
  let hm : Cfg ≃ₜ (Fin 242 → Space) := (Homeomorph.subRight fun _ => t0).trans Rot.toHomeomorph
  have em : MeasurableEmbedding fun X : Cfg => Rot (X - fun _ => t0) := hm.measurableEmbedding
  --> em : MeasurableEmbedding fun X => Rot (X - fun x => t0)
  have d : ContDiff ℝ 1 (φ ∘ hm) := (hd.of_le (by simp)).comp (Rot.contDiff.comp (contDiff_id.sub contDiff_const))
  have k := hk.comp_homeomorph hm
  --> k : HasCompactSupport (φ ∘ ⇑hm)
  obtain ⟨ψ, e⟩ : ∃ ψ : Wf, (fun X : Cfg => (φ ∘ Rot) (X - fun _ => t0)) = ψ.F.f := ⟨⟨.mk _ (isBI_cpt d.continuous k), univ.filter (·.val < 121),
    fun i hi j hj h X => ha i j h (by simp at hi hj; omega) (hm X), fun i hi j hj h X => ha i j h (by simp at hi hj; omega) (hm X), d, k⟩, rfl⟩
  --> ψ : Wf;  e : (fun X => (φ ∘ ⇑Rot) (X - fun x => t0)) = BI.f ψ.F
  have e' (X) : φ (Rot (X - fun _ => t0)) = ψ.F.f X := congrFun e X
  --> e' : ∀ (X : Cfg), φ (Rot (X - fun x => t0)) = BI.f ψ.F X
  replace e (i X) : kinI (φ ∘ Rot) i (X - fun _ => t0) = kinI ψ.F.f i X := by rw [kinI, kinI, ← e, fderiv_comp_sub]
  --> e : ∀ (i : Fin 242) (X : Cfg), kinI (φ ∘ ⇑Rot) i (X - fun x => t0) = kinI (BI.f ψ.F) i X
  replace hi := mp.integrable_comp_of_integrable hi
  --> hi : Integrable (… ∘ fun X => Rot (X - fun x => t0)) volume
  rw [← mp.integral_comp em, ← mp.integral_comp em]
  --> ⊢ (E - Enn) * ∫ (x : Cfg), φ (Rot (x - fun x => t0)) ^ 2 ∂volume ≤ ∫ (x : Cfg), kinetic φ (Rot (x - fun x => t0)) + potential (alkane 30) (Rot (x - fun x => t0)) * φ (Rot (x - fun x => t0)) ^ 2 ∂volume
  rw [Function.comp_def] at hi
  --> hi : Integrable (fun x => kinetic φ (Rot (x - fun x => t0)) + potential (alkane 30) (Rot (x - fun x => t0)) * φ (Rot (x - fun x => t0)) ^ 2) volume
  simp only [kin_eq, pot_eq, e, e'] at hi ⊢
  --> hi : Integrable (fun x => ∑ x_1, kinI (BI.f ψ.F) x_1 x + pot x * BI.f ψ.F x ^ 2) volume
  --> ⊢ (E - Enn) * ∫ (x : Cfg), BI.f ψ.F x ^ 2 ∂volume ≤ ∫ (x : Cfg), ∑ x_1, kinI (BI.f ψ.F) x_1 x + pot x * BI.f ψ.F x ^ 2 ∂volume
  let G : St := mu (Mu Vsh ψ.F) ψ.F - (Elr + 242 * Edl) • mu ψ.F ψ.F + ∑ l ∈ range 34, ∑ a ∈ range nal, wm (al a) • (2⁻¹:ℝ) • (mu (Mu (fG l a) ψ.F) (Mu (fG l a) ψ.F) - mu (Mu (mu (fG l a) (fG l a)) ψ.F) ψ.F)
  have i1 := integrable_finset_sum univ fun i _ => ψ.kin_int i
  --> i1 : Integrable (fun a => ∑ i, kinI (BI.f ψ.F) i a) volume
  have i2 := integrable_finset_sum univ fun i _ => ψ.loc_int Sg_int i
  --> i2 : Integrable (fun a => ∑ i, Sg (a i) * BI.f ψ.F a ^ 2) volume
  refine le_trans ?_ (integral_mono_ae ((i1.sub i2).add G.p.i) hi (ae_inj.mono fun X hX => ?_))
  --> ⊢ … ≤ ∫ (x : Cfg), (((fun a => ∑ i, kinI (BI.f ψ.F) i a) - fun a => ∑ i, Sg (a i) * BI.f ψ.F a ^ 2) + BI.f G) x ∂volume
  · rw [integral_add' (i1.sub i2) G.p.i, integral_sub' i1 i2, integral_finset_sum univ fun i _ => ψ.kin_int i, integral_finset_sum univ fun i _ => ψ.loc_int Sg_int i,
      show ∫ X, G.f X = itg G from rfl, show ∫ X, ψ.F.f X^2 = ip ψ.F ψ.F by simp only [sq, ip_def]]
    --> ⊢ (E - Enn) * (ip ψ.F) ψ.F ≤ ((∑ i, ∫ (a : Cfg), kinI (BI.f ψ.F) i a) - ∑ i, ∫ (a : Cfg), Sg (a i) * BI.f ψ.F a ^ 2) + itg G
    have a (F G : St) : itg (mu F G) = ip F G := rfl
    have := H ψ _ (ψ.rep_kin.sub (ψ.rep_loc Sg_int))
    --> this : (E - Enn + Elr + 242 * Edl) * ψ.n0 ≤ ((∑ i, ∫ (X : Cfg), kinI (BI.f ψ.F) i X) - ∑ i, ∫ (X : Cfg), Sg (X i) * BI.f ψ.F X ^ 2) + (ip (Mu Vsh ψ.F)) ψ.F + ∑ l ∈ range 34, ∑ a ∈ range nal, wm (al a) * ψ.pair (fG l a)
    simp only [Wf.pair, Wf.n0, div_eq_inv_mul] at this
    --> this : (E - Enn + Elr + 242 * Edl) * (ip ψ.F) ψ.F ≤ … + ∑ x ∈ range 34, ∑ x_1 ∈ range nal, wm (al x_1) * (2⁻¹ * ((ip (Mu (fG x x_1) ψ.F)) (Mu (fG x x_1) ψ.F) - (ip (Mu ((mu (fG x x_1)) (fG x x_1)) ψ.F)) ψ.F))
    simp only [G, map_add, map_sub, map_sum, map_smul, a, smul_eq_mul]; /-> ⊢ (E - Enn) * (ip ψ.F) ψ.F ≤ … + ((ip (Mu Vsh ψ.F)) ψ.F - (Elr + 242 * Edl) * (ip ψ.F) ψ.F + ∑ x ∈ range 34, ∑ x_1 ∈ range nal, wm (al x_1) * (2⁻¹ * ((ip (Mu (fG x x_1) ψ.F)) (Mu (fG x x_1) ψ.F) - (ip (Mu ((mu (fG x x_1)) (fG x x_1)) ψ.F)) ψ.F))) -/ linarith only [this]
  --> X : Cfg;  hX : ∀ (i j : Fin 242), i ≠ j → X i ≠ X j
  --> ⊢ (((fun a => ∑ i, kinI (BI.f ψ.F) i a) - fun a => ∑ i, Sg (a i) * BI.f ψ.F a ^ 2) + BI.f G) X ≤ (fun x => …) X
  simp only [Pi.add_apply, Pi.sub_apply]
  --> ⊢ ∑ i, kinI (BI.f ψ.F) i X - ∑ i, Sg (X i) * BI.f ψ.F X ^ 2 + BI.f G X ≤ ∑ i, kinI (BI.f ψ.F) i X + pot X * BI.f ψ.F X ^ 2
  grw [← pot_le X hX]
  --> ⊢ … ≤ ∑ i, kinI (BI.f ψ.F) i X + (∑ i, BI.f Vsh (X i) - ∑ i, Sg (X i) - (Elr + 242 * Edl) + ∑ l ∈ range 34, ∑ a ∈ range nal, wm (al a) * ∑ i, ∑ j < i, BI.f (fG l a) (X i) * BI.f (fG l a) (X j)) * BI.f ψ.F X ^ 2
  have a (f : Orb) : ((2⁻¹:ℝ) • (mu (Mu f ψ.F) (Mu f ψ.F) - mu (Mu (mu f f) ψ.F) ψ.F)).f X = (∑ i, ∑ j ∈ Iio i, f.f (X i) * f.f (X j)) * ψ.F.f X^2 := by
    rw [pair_sum _ fun _ _ => mul_comm _ _, ← sum_mul_sum]; simp only [BI.smul_f, BI.sub_f, mu_f, Mu_f]; /-> ⊢ 2⁻¹ * ((∑ i, BI.f f (X i)) * BI.f ψ.F X * ((∑ i, BI.f f (X i)) * BI.f ψ.F X) - (∑ i, BI.f f (X i) * BI.f f (X i)) * BI.f ψ.F X * BI.f ψ.F X) = ((∑ i, BI.f f (X i)) * ∑ i, BI.f f (X i) - ∑ i, BI.f f (X i) * BI.f f (X i)) / 2 * BI.f ψ.F X ^ 2 -/ ring
  simp only [G, BI.add_f, BI.sum_f, BI.smul_f (wm _), a]
  --> ⊢ … + (((mu (Mu Vsh ψ.F)) ψ.F - (Elr + 242 * Edl) • (mu ψ.F) ψ.F).f X + ∑ x ∈ range 34, ∑ x_1 ∈ range nal, wm (al x_1) * ((∑ i, ∑ j < i, BI.f (fG x x_1) (X i) * BI.f (fG x x_1) (X j)) * BI.f ψ.F X ^ 2)) ≤ …
  simp only [BI.smul_f, BI.sub_f, mu_f, Mu_f, ← mul_assoc, ← sum_mul _ _ (_^2)]
  --> ⊢ ∑ i, kinI (BI.f ψ.F) i X - (∑ i, Sg (X i)) * BI.f ψ.F X ^ 2 + ((∑ i, BI.f Vsh (X i)) * BI.f ψ.F X * BI.f ψ.F X - (Elr + 242 * Edl) * BI.f ψ.F X * BI.f ψ.F X + (∑ i ∈ range 34, ∑ i_1 ∈ range nal, wm (al i_1) * ∑ i_2, ∑ j < i_2, BI.f (fG i i_1) (X i_2) * BI.f (fG i i_1) (X j)) * BI.f ψ.F X ^ 2) ≤ …
  exact le_of_eq (by ring)
end

section
/-! ## Orbitals built from the mesh, and their products with Gaussians -/
variable [hF : Fact Facts]
abbrev ipl (s : ℕ) := aff (fun d => -(un d * so s d)) (sh 0 s)
lemma ipl_pl (s x) : ipl s (pl 0 s x) = x := by ext d; /-> d : Fin 3  ⊢ ipl s (pl 0 s x) d = x d -/ fin_cases d <;> simp [aff, so, sh, ← mul_assoc, sg_sq, show sg 0 = 1 from rfl]
def B0 (f : ℕ) : Orb := cutf (fun x => P3 (dν f) (fun d => (x d - bo (fc f) d) / bw (fc f) d) / sv (fc f)) (by fun_prop) (fun d => un d * blo (fc f) d) fun d => un d * bhi (fc f) d
def Bf (s f : ℕ) : Orb := .mk (fun x => (B0 f).f (ipl s x)) ⟨(B0 f).m.comp (aff_cont ..).measurable, (B0 f).p.b.imp fun _ h _ => h _, int_comp _ (sh_ne 0 s) (B0 f).p.i⟩
lemma lf_inv {c} (hc : c < nlf) (t d) : (lf c t d - bo c d) / bw c d = t d := by simp [aff, (bw_pos hc d).ne']
lemma sv_pos {c} (hc : c < nlf) : 0 < sv c := Real.sqrt_pos.2 (vol_pos hc)
lemma sv_sq {c} (hc : c < nlf) : vol c = sv c^2 := (Real.sq_sqrt (vol_pos hc).le).symm
def pull (u : Orb) (s c : ℕ) (t : R3) : ℝ := sv c * u.f (pl 0 s (lf c t))
lemma ip_Bf {f} (hf : f < NC) (s u) : ip (Bf s f) u = mm (pull u s (fc f)) (dν f) := by
  have hc := (F_dof f hf).2.1
  --> hc : fc f < nlf
  rw [ip_def, int_aff (fun d => un d * so s d) (sh_ne 0 s), sh_abs, one_mul]
  --> ⊢ ∫ (x : R3), BI.f (Bf s f) (aff (fun d => un ↑d * so s d) (sh 0 s) x) * u.f (aff (fun d => un ↑d * so s d) (sh 0 s) x) = mm (pull u s (fc f)) (dν f)
  simp only [Bf, B0, cutf, BI.mk_f, ipl_pl, ← Set.indicator_mul_left _ _ (fun x => u.f (pl 0 s x))]
  --> ⊢ ∫ (x : R3), (obox (fun d => un ↑d * blo (fc f) ↑d) fun d => un ↑d * bhi (fc f) ↑d).indicator (fun j => (P3 (dν f) fun d => (j d - bo (fc f) d) / bw (fc f) d) / sv (fc f) * u.f (pl 0 s j)) x = mm (pull u s (fc f)) (dν f)
  rw [integral_indicator (obox_meas ..)]
  --> ⊢ ∫ (x : R3) in obox (fun d => un ↑d * blo (fc f) ↑d) fun d => un ↑d * bhi (fc f) ↑d, (P3 (dν f) fun d => (x d - bo (fc f) d) / bw (fc f) d) / sv (fc f) * u.f (pl 0 s x) ∂volume = mm (pull u s (fc f)) (dν f)
  refine (int_lbox hc _).trans ?_
  --> ⊢ (vol (fc f) * I3 fun x => (P3 (dν f) fun d => (lf (fc f) x d - bo (fc f) d) / bw (fc f) d) / sv (fc f) * u.f (pl 0 s (lf (fc f) x))) = mm (pull u s (fc f)) (dν f)
  rw [← I3_mul]; refine I3_congr fun t => ?_
  --> t : R3
  --> ⊢ vol (fc f) * ((P3 (dν f) fun d => (lf (fc f) t d - bo (fc f) d) / bw (fc f) d) / sv (fc f) * u.f (pl 0 s (lf (fc f) t))) = P3 (dν f) t * pull u s (fc f) t
  simp only [lf_inv hc, pull, sv_sq hc]; /-> ⊢ sv (fc f) ^ 2 * ((P3 (dν f) fun d => t d) / sv (fc f) * u.f (pl 0 s (lf (fc f) t))) = P3 (dν f) t * (sv (fc f) * u.f (pl 0 s (lf (fc f) t))) -/ field_simp
lemma ip_Bf' {f} (hf : f < NC) (s u) : ip (Bf s f) u = sv (fc f) * val0 (us u.f 0 s) f := by
  simp only [ip_Bf hf, val0_dof hf, mm, pull, us, mul_left_comm _ (sv _), I3_mul]
lemma box_uniq {c e s s' x} (hc : c < nlf) (he : e < nlf) (a : x ∈ lbox c) (b : ipl s' (pl 0 s x) ∈ lbox e) : s' = s ∧ c = e := by
  have k {c x} (hc : c < nlf) (a : x ∈ lbox c) : -100200 * un 0 < x 0 ∧ x 0 < 100200 * un 0 := by
    obtain ⟨p, q⟩ := mem_obox.1 a 0; obtain ⟨-, a, b⟩ := F_box c hc 0 (by omega)
    --> p : un ↑0 * (fun d => blo c ↑d) 0 < x 0;  q : x 0 < un ↑0 * (fun d => bhi c ↑d) 0
    --> a : -half 0 ≤ blo c 0;  b : bhi c 0 ≤ half 0
    simp only [Fin.val_zero, F_vol.1] at p q a b
    --> p : un 0 * blo c 0 < x 0;  q : x 0 < un 0 * bhi c 0;  a : -100200 ≤ blo c 0;  b : bhi c 0 ≤ 100200
    constructor <;> nlinarith only [a, b, p, q, un_pos 0]
  obtain rfl : s' = s := by
    obtain ⟨p, q⟩ := k hc a; obtain ⟨a, b⟩ := k he b
    --> p : -100200 * un 0 < x 0;  q : x 0 < 100200 * un 0;  a : -100200 * un 0 < ipl s' (pl 0 s x) 0
    --> b : ipl s' (pl 0 s x) 0 < 100200 * un 0
    simp [aff, so, sh, sg] at a b
    --> a : un 0 * (↑s' * 200400) < un 0 * (↑s * 200400) + x 0 + 100200 * un 0
    --> b : un 0 * (↑s * 200400) + x 0 < un 0 * (↑s' * 200400) + 100200 * un 0
    have : (s:ℝ) < s'+1 ∧ (s':ℝ) < s+1 := by constructor <;> nlinarith only [a, b, p, q, un_pos 0]
    norm_cast at this; /-> this : s < s' + 1 ∧ s' < s + 1 -/ omega
  --> ⊢ s' = s' ∧ c = e
  rw [ipl_pl] at b
  --> b : x ∈ lbox e
  have k {c e} (a : x ∈ lbox c) (b : x ∈ lbox e) (d) (hd : d < 3) : ¬ bhi c d ≤ blo e d :=
    (lt_of_mul_lt_mul_left ((mem_obox.1 b ⟨d, hd⟩).1.trans (mem_obox.1 a ⟨d, hd⟩).2) (un_pos d).le).not_ge
  simpa [k a b, k b a] using F_disj c hc e he
lemma dν_inj {f g} (hf : f < NC) (hg : g < NC) (a : fc f = fc g) (b : dν f = dν g) : f = g := by
  have e := all3.1 (congrFun b); simp [dν] at e
  --> e : dn f 0 = dn g 0 ∧ dn f 1 = dn g 1 ∧ dn f 2 = dn g 2
  simpa [a, e] using F_dinj f hf g hg
lemma Bf_orth {f g} (hf : f < NC) (hg : g < NC) (s s') : ip (Bf s f) (Bf s' g) = ind s s' * ind g f := by
  have hc := (F_dof f hf).2.1; have he := (F_dof g hg).2.1
  --> hc : fc f < nlf;  he : fc g < nlf
  trans (if s' = s ∧ fc f = fc g then 1 else 0) * mm (P3 (dν g)) (dν f)
  swap
  --> ⊢ (if s' = s ∧ fc f = fc g then 1 else 0) * mm (P3 (dν g)) (dν f) = ind s s' * ind g f
  · have := dν_inj hf hg; rw [P3_orth]; unfold ind; /-> this : fc f = fc g → dν f = dν g → f = g  ⊢ (… * if dν f = dν g then 1 else 0) = (if s = s' then 1 else 0) * if g = f then 1 else 0 -/ grind
  --> ⊢ (ip (Bf s f)) (Bf s' g) = (if s' = s ∧ fc f = fc g then 1 else 0) * mm (P3 (dν g)) (dν f)
  simp only [ip_Bf hf, mm, ← I3_mul]; simp only [I3, mu3]
  --> ⊢ ∫ (t : Fin 3 → ℝ) in obox 0 1, P3 (dν f) t * pull (Bf s' g) s (fc f) t ∂volume = ∫ (t : Fin 3 → ℝ) in obox 0 1, … * (P3 (dν f) t * P3 (dν g) t) ∂volume
  refine setIntegral_congr_fun (obox_meas ..) fun t ht => ?_
  --> t : Fin 3 → ℝ;  ht : t ∈ obox 0 1
  --> ⊢ P3 (dν f) t * pull (Bf s' g) s (fc f) t = (if s' = s ∧ fc f = fc g then 1 else 0) * (P3 (dν f) t * P3 (dν g) t)
  have m : lf (fc f) t ∈ lbox (fc f) := mem_obox.2 fun d => (lf_iff hc d _).2 (mem_obox.1 ht d)
  simp only [pull, Bf, B0, cutf, BI.mk_f]; split_ifs with h
  --> h : s' = s ∧ fc f = fc g
  --> ⊢ P3 (dν f) t * (sv (fc f) * (obox (fun d => un ↑d * blo (fc g) ↑d) fun d => un ↑d * bhi (fc g) ↑d).indicator (fun x => (P3 (dν g) fun d => (x d - bo (fc g) d) / bw (fc g) d) / sv (fc g)) (ipl s' (pl 0 s (lf (fc f) t)))) = 1 * (P3 (dν f) t * P3 (dν g) t)
  · rw [h.1, ← h.2, ipl_pl, Set.indicator_of_mem (by exact m)]
    --> ⊢ P3 (dν f) t * (sv (fc f) * ((P3 (dν g) fun d => (lf (fc f) t d - bo (fc f) d) / bw (fc f) d) / sv (fc f))) = 1 * (P3 (dν f) t * P3 (dν g) t)
    have := sv_pos hc; simp only [lf_inv hc]; /-> this : 0 < sv (fc f)  ⊢ P3 (dν f) t * (sv (fc f) * ((P3 (dν g) fun d => t d) / sv (fc f))) = 1 * (P3 (dν f) t * P3 (dν g) t) -/ field_simp
  --> h : ¬(s' = s ∧ fc f = fc g)
  --> ⊢ P3 (dν f) t * (sv (fc f) * (obox (fun d => un ↑d * blo (fc g) ↑d) fun d => un ↑d * bhi (fc g) ↑d).indicator (fun x => (P3 (dν g) fun d => (x d - bo (fc g) d) / bw (fc g) d) / sv (fc g)) (ipl s' (pl 0 s (lf (fc f) t)))) = 0 * (P3 (dν f) t * P3 (dν g) t)
  · rw [Set.indicator_of_notMem (by exact fun k => h (box_uniq hc he m k))]; /-> ⊢ P3 (dν f) t * (sv (fc f) * 0) = 0 * (P3 (dν f) t * P3 (dν g) t) -/ simp
def fv (s : ℕ) (y : ℕ → ℝ) : Orb := ∑ f ∈ range NC, y f • Bf s f
lemma ip_lin {ι : Type} (s : Finset ι) (c : ι → ℝ) (F : ι → Orb) (u) : ip (∑ i ∈ s, c i • F i) u = ∑ i ∈ s, c i * ip (F i) u := by simp
lemma ip_fv (s s' y z) : ip (fv s y) (fv s' z) = ind s s' * ∑ f ∈ range NC, y f * z f := by
  rw [fv, fv, ip_sums, mul_sum]; refine rsum fun f hf => ?_
  --> f : ℕ;  hf : f < NC  ⊢ ∑ j ∈ range NC, y f * (ip (Bf s f)) (Bf s' j) * z j = ind s s' * (y f * z f)
  rw [← sum_ind hf fun g => ind s s' * (y f * z g)]; /-> ⊢ ∑ j ∈ range NC, y f * (ip (Bf s f)) (Bf s' j) * z j = ∑ i ∈ range NC, ind i f * (ind s s' * (y f * z i)) -/ exact rsum fun g hg => by rw [Bf_orth hf hg]; /-> g : ℕ;  hg : g < NC  ⊢ y f * (ind s s' * ind g f) * z g = ind g f * (ind s s' * (y f * z g)) -/ ring
def bs (s k : ℕ) : Orb := fv s (bT k)
def gb (a : ℕ) : Orb := bs (a / nK) (a % nK)
def gv (n j : ℕ) (c : ℕ → ℝ) : Orb := ∑ i ∈ range (n * nK), c i • gb (j * nK + i)
def wv (j : ℕ) (y : ℕ → ℕ → ℝ) : Orb := ∑ e ∈ range 5, fv (j+e) (y e)
def orb (j p : ℕ) : Orb := gv 5 j (oc p)
lemma gv_eq (n j c) : gv n j c = ∑ e ∈ range n, ∑ k ∈ range nK, c (e * nK + k) • bs (j+e) k := by
  ext x; simp only [gv, BI.sum_f, sum_flat]
  --> x : R3
  --> ⊢ ∑ c_1 ∈ range n, ∑ k ∈ range nK, BI.f (c (c_1 * nK + k) • gb (j * nK + (c_1 * nK + k))) x = ∑ x_1 ∈ range n, ∑ i ∈ range nK, BI.f (c (x_1 * nK + i) • bs (j + x_1) i) x
  exact rsum fun e _ => rsum fun k hk => by rw [← add_assoc, ← add_mul, gb, fdiv hk, fmod hk]
lemma ip_ss (n) (F G : ℕ → Orb) : ip (∑ i ∈ range n, F i) (∑ i ∈ range n, G i) = ∑ i ∈ range n, ∑ j ∈ range n, ip (F i) (G j) := by rw [sum_comm]; /-> ⊢ (ip (∑ i ∈ range n, F i)) (∑ i ∈ range n, G i) = ∑ y ∈ range n, ∑ x ∈ range n, (ip (F x)) (G y) -/ simp
lemma ip_gv (n j j' c c') : ip (gv n j c) (gv n j' c') = ∑ e ∈ range n, ∑ g ∈ range n, if j+e = j'+g then ∑ k ∈ range nK, ∑ l ∈ range nK, c (e*nK+k) * Gb k l * c' (g*nK+l) else 0 := by
  rw [gv_eq, gv_eq, ip_ss]; refine rsum fun e _ => rsum fun g _ => ?_
  --> e : ℕ;  x✝¹ : e < n;  g : ℕ;  x✝ : g < n
  --> ⊢ (ip (∑ k ∈ range nK, c (e * nK + k) • bs (j + e) k)) (∑ k ∈ range nK, c' (g * nK + k) • bs (j' + g) k) = …
  rw [ip_sums]; /-> ⊢ ∑ i ∈ range nK, ∑ j_1 ∈ range nK, c (e * nK + i) * (ip (bs (j + e) i)) (bs (j' + g) j_1) * c' (g * nK + j_1) = … -/ split_ifs with h <;> simp [bs, ip_fv, ind, h, Gb]
lemma ip_gv0 (n j c c') : ip (gv n j c) (gv n j c') = ∑ e ∈ range n, ∑ k ∈ range nK, ∑ l ∈ range nK, c (e*nK+k) * Gb k l * c' (e*nK+l) := by
  rw [ip_gv]; /-> ⊢ (∑ e ∈ range n, ∑ g ∈ range n, if j + e = j + g then ∑ k ∈ range nK, ∑ l ∈ range nK, c (e * nK + k) * Gb k l * c' (g * nK + l) else 0) = … -/ exact rsum fun e he => by simp [he]
lemma ip_orb {j k} (h : j ≤ k+3) (p q) : ip (orb j p) (orb k q) = SS (k+3-j) p q := by
  rw [orb, orb, ip_gv]; refine rsum fun e _ => rsum fun g _ => if_congr (by omega) ?_ rfl
  --> e : ℕ;  x✝¹ : e < 5;  g : ℕ;  x✝ : g < 5
  --> ⊢ ∑ k ∈ range nK, ∑ l ∈ range nK, oc p (e * nK + k) * Gb k l * oc q (g * nK + l) = ∑ l ∈ range nK, oG p e l * oc q (g * nK + l)
  rw [sum_comm]; /-> ⊢ ∑ y ∈ range nK, ∑ x ∈ range nK, oc p (e * nK + x) * Gb x y * oc q (g * nK + y) = … -/ simp only [oG, sum_mul]
lemma orb_wv (j p) : orb j p = wv j fun e f => ofe e f p := by
  simp only [orb, gv_eq, wv, bs, fv, ofe, bT, smul_sum, sum_smul, smul_smul]; /-> ⊢ ∑ x ∈ range 5, ∑ k ∈ range nK, ∑ x_1 ∈ range NC, (oc p (x * nK + k) * bb x_1 k) • Bf (j + x) x_1 = ∑ e ∈ range 5, ∑ f ∈ range NC, ∑ i ∈ range nK, (oc p (e * nK + i) * bb f i) • Bf (j + e) f -/ exact sum_congr rfl fun _ _ => sum_comm
lemma ip_wv (j y u) : ip (wv j y) u = ∑ e ∈ range 5, ∑ f ∈ range NC, y e f * ip (Bf (j+e) f) u := by simp [wv, fv]
lemma hol_lt (p) : hol p < 4 := by unfold hol; /-> ⊢ (if p < 4 then p else hol0 (p - 4) % 4) < 4 -/ split_ifs <;> omega
lemma orb_hole {i} (h : i < 4) (j) : orb j i = (1/√(rH i)) • gv 5 j (raw i) := by simp only [orb, gv, oc, h, if_true, smul_sum, smul_smul]
lemma rH_eq (j p) : ip (gv 5 j (raw p)) (gv 5 j (raw (hol p))) = rH p := ip_gv0 ..
lemma rH_eq' {i} (h : i < 4) (j) : ip (gv 5 j (raw i)) (gv 5 j (raw i)) = rH i := by simpa only [hol, h, if_true] using rH_eq j i
lemma orb_one {i} (h : i < 4) (j) : ip (orb j i) (orb j i) = 1 := by
  have := F_rH i h
  --> this : 0 < rH i
  simp [orb_hole h, rH_eq' h]; field_simp; /-> ⊢ rH i = √(rH i) ^ 2 -/ rw [Real.sq_sqrt this.le]
lemma orb_perp (j m) : ip (orb j (4+m)) (orb j (hol (4+m))) = 0 := by
  have : orb j (4+m) = gv 5 j (raw (4+m)) - (rH (4+m) / rH (hol (4+m))) • gv 5 j (raw (hol (4+m))) := by simp [orb, gv, oc, smul_sum, smul_smul, sub_smul]
  simp [this, orb_hole (hol_lt _), rH_eq, rH_eq' (hol_lt _), (F_rH _ (hol_lt _)).ne']
def dA (j d p : ℕ) : Orb := wv j (AA d p) - gv 5 j (Numerics.Ab d p)
lemma dA_norm (j d p) : ip (dA j d p) (dA j d p) = An d p := by
  have a {e} (he : e < 5) (y) : ip (wv j (AA d p)) (fv (j+e) y) = ∑ f ∈ range NC, AA d p e f * y f := by simp [wv, ip_fv, ind, he]
  have b : ip (wv j (AA d p)) (wv j (AA d p)) = _ := (map_sum (ip _) _ _).trans (rsum fun e he => a he (AA d p e))
  --> b : (ip (wv j (AA d p))) (wv j (AA d p)) = ∑ i ∈ range 5, ∑ f ∈ range NC, AA d p i f * AA d p i f
  have c : ip (wv j (AA d p)) (gv 5 j (Numerics.Ab d p)) = ∑ n ∈ range KW, Numerics.Ab d p n * Numerics.Ab d p n := by
    simp only [gv_eq, map_sum, KW, sum_flat, map_smul, smul_eq_mul]
    --> ⊢ ∑ x ∈ range 5, ∑ x_1 ∈ range nK, Numerics.Ab d p (x * nK + x_1) * (ip (wv j (AA d p))) (bs (j + x) x_1) = ∑ c ∈ range 5, ∑ k ∈ range nK, Numerics.Ab d p (c * nK + k) * Numerics.Ab d p (c * nK + k)
    exact rsum fun e he => rsum fun k hk => by simp only [bs, a he, Numerics.Ab, fdiv hk, fmod hk]
  simp only [dA, map_sub, LinearMap.sub_apply, b, ip_comm _ (wv ..), c, ip_gv0, An]
  ring

lemma loc_cs (n : ℕ) (ν : ℕ → MI) (hν : Set.InjOn ν (range n)) {g v} (hg : Continuous g) (hv : Continuous v) :
    (I3 (fun t => g t * v t) - ∑ i ∈ range n, mm g (ν i) * mm v (ν i))^2 ≤ (I3 (fun t => g t^2) - ∑ i ∈ range n, mm g (ν i)^2) * (I3 (fun t => v t^2) - ∑ i ∈ range n, mm v (ν i)^2) := by
  have k {a b c : ℝ} (h : ∀ x, 0 ≤ a*(x*x) + 2*b*x + c) : b^2 ≤ a*c := by have := discrim_le_zero h; unfold discrim at this; /-> this : (2 * b) ^ 2 - 4 * a * c ≤ 0 -/ linarith
  refine k fun x => (sub_nonneg.2 (bessel_le _ ν hν (v := fun t => x * g t + v t) (by fun_prop))).trans_eq ?_
  --> x : ℝ
  --> ⊢ (I3 fun t => (x * g t + v t) ^ 2) - ∑ i ∈ range n, mm (fun t => x * g t + v t) (ν i) ^ 2 = … * (x * x) + 2 * ((I3 fun t => g t * v t) - ∑ i ∈ range n, mm g (ν i) * mm v (ν i)) * x + …
  have a (μ) : mm (fun t => x * g t + v t) μ = x * mm g μ + mm v μ := by simp (disch := fun_prop) only [mm, mul_add, mul_left_comm _ x, I3_add, I3_mul]
  have b (p q : ℝ) : (x*p+q)^2 = x^2 * p^2 + 2*x*(p*q) + q^2 := by ring
  simp (disch := fun_prop) only [a, b, I3_add, I3_mul, sum_add_distrib, ← mul_sum]; /-> ⊢ (((x ^ 2 * I3 fun t => g t ^ 2) + 2 * x * I3 fun t => g t * v t) + I3 fun t => v t ^ 2) - (x ^ 2 * ∑ i ∈ range n, mm g (ν i) ^ 2 + 2 * x * … + ∑ x ∈ range n, mm v (ν x) ^ 2) = ((I3 fun t => g t ^ 2) - ∑ i ∈ range n, mm g (ν i) ^ 2) * (x * x) + 2 * ((I3 fun t => g t * v t) - ∑ i ∈ range n, mm g (ν i) * mm v (ν i)) * x + ((I3 fun t => v t ^ 2) - ∑ x ∈ range n, mm v (ν x) ^ 2) -/ ring
lemma off_inj {c} (hc : c < nlf) : Set.InjOn (fun n => dν (off c + n)) (range (nd c)) := fun a ha b hb e => by
  --> ⊢ a = b
  have p := F_fc c hc a (mem_range.1 ha); have q := F_fc c hc b (mem_range.1 hb)
  --> p : off c + a < NC ∧ fc (off c + a) = c;  q : off c + b < NC ∧ fc (off c + b) = c
  simpa using dν_inj p.1 q.1 (p.2.trans q.2.symm) e
lemma Rm_eq {c} (hc : c < nlf) (u s) : Rm (us u.f 0 s) c = WP c * (I3 (fun t => pull u s c t^2) - ∑ n ∈ range (nd c), mm (pull u s c) (dν (off c + n))^2) + 0.0001 * I3 fun t => pull u s c t^2 := by
  rw [Rm, rsum fun n hn => by rw [val0_off hc hn]]
  --> ⊢ vol c * (WP c * ((I3 fun x => us (BI.f u) 0 s (lf c x) ^ 2) - ∑ i ∈ range (nd c), mm (fun t => us (BI.f u) 0 s (lf c t)) (dν (off c + i)) ^ 2) + 1e-4 * I3 fun x => us (BI.f u) 0 s (lf c x) ^ 2) = …
  simp only [mm, pull, us, mul_left_comm (P3 ..) (sv _), I3_mul, mul_pow, ← mul_sum, sv_sq hc]; ring
lemma Nice.pull {u} (h : Nice u) (s c) : Continuous (pull u s c) := by have := h.1.continuous; unfold Sol.pull; /-> this : Continuous (BI.f u)  ⊢ Continuous fun t => sv c * BI.f u (pl 0 s (lf c t)) -/ fun_prop
lemma Rm_nn {u c} (h : Nice u) (hc : c < nlf) (s) : 0 ≤ Rm (us u.f 0 s) c := by
  rw [Rm_eq hc]; /-> ⊢ 0 ≤ WP c * ((I3 fun t => pull u s c t ^ 2) - ∑ n ∈ range (nd c), mm (pull u s c) (dν (off c + n)) ^ 2) + 1e-4 * I3 fun t => pull u s c t ^ 2 -/ exact add_nonneg (mul_nonneg (F_pos.1 c hc).1.le (sub_nonneg.2 (bessel_le _ _ (off_inj hc) (h.pull s c)))) (mul_nonneg (by norm_num) (I3_nonneg fun _ _ => sq_nonneg _))
lemma Match.gm {g a l s p c} (h : Match g a l s p) (hc : c < nlf) (w : ℕ) (μ ν : MI) :
    I3 (fun t => P3 μ t * P3 ν t * G3 a (cen l s p) (lf c t)^(w+1)) = ∏ d : Fin 3, GM d (g d) (li c d) w (μ d) (ν d) := by
  have this (a c t) : g1 a c t^(w+1) = g1 ((w+1:ℕ) * a) c t := by rw [g1, g1, ← Real.exp_nat_mul]; congr 1; /-> ⊢ ↑(w + 1) * (-a * (t - c) ^ 2) = -(↑(w + 1) * a) * (t - c) ^ 2 -/ ring
  simp only [h.eq hc, P3, ← prod_pow, ← prod_mul_distrib, this, GM, gj, gz, gmr_eq (mul_pos (Nat.cast_pos.2 w.add_one_pos) (h.pos hc _)), ← pp_int _ _ (g1_cont ..), ← I3_prod]
def yv (x e f : ℕ) : ℝ := ∑ p ∈ range NP, cy x p * ofe e f p
lemma cq_sum {x} (h : phi x < 4) {V : Type} [AddCommGroup V] [Module ℝ V] (F : ℕ → V) : ∑ p ∈ range NP, cq x 1 p • F p = F (phi x) ∧ ∑ p ∈ range NP, cq x 0 p • F p = ∑ m ∈ range nV, gg x m • F (4+m) := by
  refine ⟨by simp [cq, ind, NP, Nat.lt_add_right nV h], ?_⟩
  --> ⊢ ∑ p ∈ range NP, cq x 0 p • F p = ∑ m ∈ range nV, gg x m • F (4 + m)
  rw [NP, sum_range_add]; /-> ⊢ ∑ x_1 ∈ range 4, cq x 0 x_1 • F x_1 + ∑ x_1 ∈ range nV, cq x 0 (4 + x_1) • F (4 + x_1) = ∑ m ∈ range nV, gg x m • F (4 + m) -/ simp [cq, sum_range_succ]
lemma yy_eq {x e f} (h : phi (x/2) < 4) (o : onn x e (fc f) ≠ 0) : yy x e f = yv x e f := by
  have := cq_sum h (ofe e f)
  --> this : ∑ p ∈ range NP, cq (x / 2) 1 p • ofe e f p = ofe e f (phi (x / 2)) ∧ ∑ p ∈ range NP, cq (x / 2) 0 p • ofe e f p = ∑ m ∈ range nV, gg (x / 2) m • ofe e f (4 + m)
  simp only [smul_eq_mul] at this
  --> this : ∑ x_1 ∈ range NP, cq (x / 2) 1 x_1 * ofe e f x_1 = ofe e f (phi (x / 2)) ∧ ∑ x_1 ∈ range NP, cq (x / 2) 0 x_1 * ofe e f x_1 = ∑ x_1 ∈ range nV, gg (x / 2) x_1 * ofe e f (4 + x_1)
  rcases Nat.mod_two_eq_zero_or_one x with k | k
  --> k : x % 2 = 0
  · simp [yy, yv, cy, k, this]
  --> k : x % 2 = 1
  · simp [yy, yv, cy, k, this, yt, show 2*(x/2)+1 = x by omega, o, yq, gg]
structure Good (x : ℕ) : Prop where
  a : pal (x/2) < nal
  i : phi (x/2) < 4
  d : pd (x/2) < 3
  n : 0 < nu x
lemma leaf_prod {x e c u} (g : Good x) (he : e < 5) (hc : c < nlf) (h : Nice u) (j) :
    (∑ n ∈ range (nd c), (yv x e (off c + n) * ip (Bf (j+e) (off c + n)) (mu (fG (j+1+pd (x/2)) (pal (x/2))) u) - mom e (off c + n) x * ip (Bf (j+e) (off c + n)) u))^2 ≤ tl x e c^2 * Rm (us u.f 0 (j+e)) c := by
  have m : Match (gi x e) _ _ _ (ap _) := F_ag _ g.a _ g.d e he
  --> m : Match (gi x e) (Numerics.ae (pal (x / 2))) (1 + pd (x / 2)) e (ap (pal (x / 2)))
  have gm := m.gm hc; have me := m.eq hc
  --> gm : ∀ (w : ℕ) (μ ν : MI), (I3 fun t => P3 μ t * P3 ν t * G3 (Numerics.ae (pal (x / 2))) (cen (1 + pd (x / 2)) e (ap (pal (x / 2)))) (lf c t) ^ (w + 1)) = ∏ d, GM (↑d) (gi x e ↑d) (li c ↑d) w (μ d) (ν d)
  --> me : ∀ (x_1 : R3), G3 (Numerics.ae (pal (x / 2))) (cen (1 + pd (x / 2)) e (ap (pal (x / 2)))) (lf c x_1) = ∏ d, g1 (ra (↑d) (gi x e ↑d) (li c ↑d)) (rc (↑d) (gi x e ↑d) (li c ↑d)) (x_1 d)
  have fp := G3_pos (Numerics.ae (pal (x/2))) (cen (1+pd (x/2)) e (ap (pal (x/2))))
  --> fp : ∀ (x_1 : R3), 0 < G3 (Numerics.ae (pal (x / 2))) (cen (1 + pd (x / 2)) e (ap (pal (x / 2)))) x_1
  set f := G3 (Numerics.ae (pal (x/2))) (cen (1+pd (x/2)) e (ap (pal (x/2))))
  have cf : Continuous f := G3_cont ..
  let Y (t) := ∑ n ∈ range (nd c), yv x e (off c + n) * P3 (dν (off c + n)) t
  have cY : Continuous Y := by fun_prop
  have cv := h.pull (j+e) c
  --> cv : Continuous (pull u (j + e) c)
  have W := (F_pos.1 c hc).1
  --> W : 0 < WP c
  have b1 := bessel_le _ _ (off_inj hc) cv
  --> b1 : ∑ i ∈ range (nd c), mm (pull u (j + e) c) (dν (off c + i)) ^ 2 ≤ I3 fun t => pull u (j + e) c t ^ 2
  have b2 := I3_nonneg fun t _ => sq_nonneg (pull u (j+e) c t)
  --> b2 : 0 ≤ I3 fun t => pull u (j + e) c t ^ 2
  have a : pull (mu (fG (j+1+pd (x/2)) (pal (x/2))) u) (j+e) c = fun t => f (lf c t) * pull u (j+e) c t := by
    ext t; simp only [pull, mu_f, fG, Go_f (ae_pos g.a), G3_pl]; rw [cen_shift (l' := 1+pd (x/2)) (s' := e) (by omega)]; /-> t : R3  ⊢ sv c * (G3 (Numerics.ae (pal (x / 2))) (cen (1 + pd (x / 2)) e (ap (pal (x / 2)))) (lf c t) * BI.f u (pl 0 (j + e) (lf c t))) = f (lf c t) * (sv c * BI.f u (pl 0 (j + e) (lf c t))) -/ exact mul_left_comm ..
  rw [rsum fun n hn => by rw [ip_Bf (F_fc c hc n hn).1, ip_Bf (F_fc c hc n hn).1, mom, (F_fc c hc n hn).2, a], sum_sub_distrib, ← mm_sum _ _ _ (by fun_prop), tl, Real.sq_sqrt']
  refine le_trans ?_ (mul_le_mul_of_nonneg_right (le_max_left ..) (Rm_nn h hc _))
  rw [Rm_eq hc, I3_congr (g := fun t => Y t * f (lf c t) * pull u (j+e) c t) fun t => (mul_assoc ..).symm]
  generalize pull u (j+e) c = v at *
  --> v : R3 → ℝ;  cv : Continuous v
  --> b1 : ∑ i ∈ range (nd c), mm v (dν (off c + i)) ^ 2 ≤ I3 fun t => v t ^ 2
  --> b2 : 0 ≤ I3 fun t => v t ^ 2
  --> a : pull ((mu (fG (j + 1 + pd (x / 2)) (pal (x / 2)))) u) (j + e) c = fun t => f (lf c t) * v t
  --> ⊢ (long)
  split_ifs with o
  --> o : onn x e c = 0
  --> ⊢ ((I3 fun t => Y t * f (lf c t) * v t) - ∑ x ∈ range (nd c), 0 * mm v (dν (off c + x))) ^ 2 ≤ fs x e c ^ 2 * (cy1 x * ∑ p ∈ range NP, |cy x p| * onm e c p) * 10000 * (WP c * ((I3 fun t => v t ^ 2) - ∑ n ∈ range (nd c), mm v (dν (off c + n)) ^ 2) + 1e-4 * I3 fun t => v t ^ 2)
  · have cs := loc_cs 0 0 (by simp) (g := fun t => Y t * f (lf c t)) (by fun_prop) cv
    --> cs : ((I3 fun t => Y t * f (lf c t) * v t) - ∑ i ∈ range 0, mm (fun t => Y t * f (lf c t)) (0 i) * mm v (0 i)) ^ 2 ≤ ((I3 fun t => (Y t * f (lf c t)) ^ 2) - ∑ i ∈ range 0, mm (fun t => Y t * f (lf c t)) (0 i) ^ 2) * ((I3 fun t => v t ^ 2) - ∑ i ∈ range 0, mm v (0 i) ^ 2)
    simp only [zero_mul, sum_const_zero, sub_zero, sum_range_zero] at cs ⊢
    --> cs : (I3 fun t => Y t * f (lf c t) * v t) ^ 2 ≤ (I3 fun t => (Y t * f (lf c t)) ^ 2) * I3 fun t => v t ^ 2
    --> ⊢ (I3 fun t => Y t * f (lf c t) * v t) ^ 2 ≤ fs x e c ^ 2 * (cy1 x * ∑ p ∈ range NP, |cy x p| * onm e c p) * 10000 * (WP c * ((I3 fun t => v t ^ 2) - ∑ n ∈ range (nd c), mm v (dν (off c + n)) ^ 2) + 1e-4 * I3 fun t => v t ^ 2)
    have k : I3 (fun t => (Y t * f (lf c t))^2) ≤ fs x e c^2 * (cy1 x * ∑ p ∈ range NP, |cy x p| * onm e c p) := by
      refine (I3_mono (g := fun t => fs x e c^2 * Y t^2) (by fun_prop) (by fun_prop) fun t ht => ?_).trans ?_
      --> t : R3;  ht : ∀ (d : Fin 3), 0 < t d ∧ t d < 1  ⊢ (Y t * f (lf c t)) ^ 2 ≤ fs x e c ^ 2 * Y t ^ 2
      · rw [mul_comm, mul_pow]; gcongr
        --> ⊢ 0 ≤ f (lf c t)
        · exact (fp _).le
        --> ⊢ f (lf c t) ≤ fs x e c
        rw [me, fs, prod_range]
        --> ⊢ ∏ d, g1 (ra (↑d) (gi x e ↑d) (li c ↑d)) (rc (↑d) (gi x e ↑d) (li c ↑d)) (t d) ≤ ∏ i, gs (↑i) (gi x e ↑i) (li c ↑i)
        exact prod_le_prod (fun _ _ => (g1_pos ..).le) fun d _ => le_gsup (m.pos hc d).le (ht d).1.le (ht d).2.le
      --> ⊢ (I3 fun t => fs x e c ^ 2 * Y t ^ 2) ≤ fs x e c ^ 2 * (cy1 x * ∑ p ∈ range NP, |cy x p| * onm e c p)
      rw [I3_mul]; refine mul_le_mul_of_nonneg_left ?_ (sq_nonneg _)
      --> ⊢ (I3 fun t => Y t ^ 2) ≤ cy1 x * ∑ p ∈ range NP, |cy x p| * onm e c p
      have := bessel _ _ (off_inj hc) (v := fun _ => 0) continuous_const fun n => yv x e (off c + n)
      --> this : (I3 fun t => (0 - ∑ i ∈ range (nd c), yv x e (off c + i) * P3 (dν (off c + i)) t) ^ 2) = (I3 fun t => 0 ^ 2) - ∑ i ∈ range (nd c), yv x e (off c + i) * (2 * mm (fun x => 0) (dν (off c + i)) - yv x e (off c + i))
      simp [mm, I3_const] at this
      --> this : (I3 fun t => (∑ i ∈ range (nd c), …) ^ 2) = ∑ x_1 ∈ range (nd c), yv x e (off c + x_1) * yv x e (off c + x_1)
      refine this.trans_le ?_
      --> ⊢ ∑ x_1 ∈ range (nd c), yv x e (off c + x_1) * yv x e (off c + x_1) ≤ …
      simp only [onm, mul_sum]; rw [sum_comm]; refine rle fun n _ => ?_
      --> n : ℕ;  x✝ : n < nd c
      --> ⊢ yv x e (off c + n) * yv x e (off c + n) ≤ ∑ x_1 ∈ range NP, cy1 x * (|cy x x_1| * ofe e (off c + n) x_1 ^ 2)
      rw [← sq, ← mul_sum]
      --> ⊢ yv x e (off c + n) ^ 2 ≤ cy1 x * ∑ i ∈ range NP, |cy x i| * ofe e (off c + n) i ^ 2
      exact sum_sq_le_sum_mul_sum_of_sq_le_mul _ (fun _ _ => abs_nonneg _) (fun _ _ => by positivity) fun p _ => by rw [← mul_assoc, abs_mul_abs_self, mul_pow, sq]
    rw [mul_assoc]
    --> ⊢ … ≤ … * (10000 * …)
    exact cs.trans (mul_le_mul k (by nlinarith only [W, b1]) b2 ((I3_nonneg fun _ _ => sq_nonneg _).trans k))
  --> o : ¬onn x e c = 0
  --> ⊢ ((I3 fun t => Y t * f (lf c t) * v t) - ∑ x_1 ∈ range (nd c), app x e c 0 (off c + x_1) * mm v (dν (off c + x_1))) ^ 2 ≤ (∑ n ∈ range (nd c), (yy x e (off c + n) * app x e c 1 (off c + n) - mom e (off c + n) x ^ 2)) / WP c * (WP c * ((I3 fun t => v t ^ 2) - ∑ n ∈ range (nd c), mm v (dν (off c + n)) ^ 2) + 1e-4 * I3 fun t => v t ^ 2)
  have ap (w k) : app x e c w k = mm (fun t => Y t * f (lf c t)^(w+1)) (dν k) := by
    rw [mm, I3_lin (range (nd c)) (fun n => yv x e (off c + n)) (fun n t => P3 (dν k) t * P3 (dν (off c + n)) t * f (lf c t)^(w+1)) (by fun_prop) fun t => by simp only [Y]; /-> t : R3  ⊢ P3 (dν k) t * ((∑ n ∈ range (nd c), yv x e (off c + n) * P3 (dν (off c + n)) t) * f (lf c t) ^ (w + 1)) = ∑ i ∈ range (nd c), yv x e (off c + i) * (P3 (dν k) t * P3 (dν (off c + i)) t * f (lf c t) ^ (w + 1)) -/ sexp]
    --> ⊢ app x e c w k = ∑ i ∈ range (nd c), yv x e (off c + i) * I3 fun t => P3 (dν k) t * P3 (dν (off c + i)) t * f (lf c t) ^ (w + 1)
    simp only [app, gm, Fin.prod_univ_three]
    exact rsum fun n hn => by rw [yy_eq g.i (by rwa [(F_fc c hc n hn).2])]; rfl
  have cg : Continuous fun t => Y t * f (lf c t) := by fun_prop
  conv_rhs => rw [rsum (f := fun n => yy x e (off c + n) * _ - _) fun n hn => by rw [yy_eq g.i (by rwa [(F_fc c hc n hn).2]), mom, (F_fc c hc n hn).2, if_neg o]]
  --> ⊢ … ≤ (∑ i ∈ range (nd c), (yv x e (off c + i) * app x e c 1 (off c + i) - app x e c 0 (off c + i) ^ 2)) / WP c * …
  simp only [ap, zero_add, pow_one, sum_sub_distrib]
  --> ⊢ (… - ∑ x ∈ range (nd c), mm (fun t => Y t * f (lf c t)) (dν (off c + x)) * mm v (dν (off c + x))) ^ 2 ≤ (∑ x_1 ∈ range (nd c), yv x e (off c + x_1) * mm (fun t => Y t * f (lf c t) ^ (1 + 1)) (dν (off c + x_1)) - ∑ x ∈ range (nd c), mm (fun t => Y t * f (lf c t)) (dν (off c + x)) ^ 2) / WP c * …
  refine (loc_cs _ _ (off_inj hc) cg cv).trans ?_
  --> ⊢ ((I3 fun t => (Y t * f (lf c t)) ^ 2) - ∑ i ∈ range (nd c), mm (fun t => Y t * f (lf c t)) (dν (off c + i)) ^ 2) * ((I3 fun t => v t ^ 2) - ∑ i ∈ range (nd c), mm v (dν (off c + i)) ^ 2) ≤ …
  rw [← mm_sum _ _ _ (by fun_prop), I3_congr (f := fun t => Y t * (Y t * f (lf c t)^(1+1))) (g := fun t => (Y t * f (lf c t))^2) fun t => by ring, mul_add, ← mul_assoc, div_mul_cancel₀ _ W.ne']
  --> ⊢ … ≤ ((I3 fun t => (Y t * f (lf c t)) ^ 2) - …) * … + ((I3 fun t => (Y t * f (lf c t)) ^ 2) - ∑ x ∈ range (nd c), mm (fun t => Y t * f (lf c t)) (dν (off c + x)) ^ 2) / WP c * (1e-4 * I3 fun t => v t ^ 2)
  have := sub_nonneg.2 (bessel_le _ _ (off_inj hc) cg)
  --> this : 0 ≤ (I3 fun t => (Y t * f (lf c t)) ^ 2) - ∑ i ∈ range (nd c), mm (fun t => Y t * f (lf c t)) (dν (off c + i)) ^ 2
  exact le_add_of_nonneg_right (by positivity)
def Xo (j x : ℕ) : Orb := ∑ p ∈ range NP, cx x p • orb j p
def Yo (j x : ℕ) : Orb := mu (fG (j+1+pd (x/2)) (pal (x/2))) (∑ p ∈ range NP, cy x p • orb j p)
def cost (u : Orb) (j x : ℕ) : ℝ := ∑ e ∈ range 5, ∑ c ∈ range nlf, |cf x| * tl x e c * nu x / 2 * (Rm (us u.f 0 (j+e)) c / rho c)
lemma term_le {x u} (g : Good x) (h : Nice u) (j) : ip (Xo j x) u * cf x * ip (wv j fun e f => mom e f x) u - tx x * (ip (Xo j x) u * ip (Xo j x) u) ≤ cf x * (ip (Xo j x) u * ip (Yo j x) u) + cost u j x := by
  have a : ip (Yo j x) u = ip (wv j (yv x)) (mu (fG (j+1+pd (x/2)) (pal (x/2))) u) := by
    have this (f y : Orb) : ip (mu f y) u = ip y (mu f u) := by rw [mu_comm]; /-> ⊢ (ip ((mu y) f)) u = (ip y) ((mu f) u) -/ simp only [ip_def, mu_f, mul_assoc]
    rw [Yo, this, ip_lin]; simp only [orb_wv, ip_wv, yv, sum_mul, mul_sum, mul_assoc]; /-> ⊢ ∑ x_1 ∈ range NP, ∑ x_2 ∈ range 5, ∑ i ∈ range NC, cy x x_1 * (ofe x_2 i x_1 * (ip (Bf (j + x_2) i)) …) = ∑ x_1 ∈ range 5, ∑ f ∈ range NC, ∑ x_2 ∈ range NP, cy x x_2 * (ofe x_1 f x_2 * (ip (Bf (j + x_1) f)) ((mu (fG (j + 1 + pd (x / 2)) (pal (x / 2)))) u)) -/ exact (sum_rot ..).symm
  generalize ip (Xo j x) u = z
  --> z : ℝ
  --> ⊢ z * cf x * (ip (wv j fun e f => mom e f x)) u - tx x * (z * z) ≤ cf x * (z * (ip (Yo j x)) u) + cost u j x
  suffices 0 ≤ z * cf x * (ip (Yo j x) u - ip (wv j fun e f => mom e f x) u) + z^2 * tx x + cost u j x by linarith
  simp only [a, ip_wv, tx, cost, ← sum_sub_distrib]
  --> ⊢ 0 ≤ z * cf x * ∑ x_1 ∈ range 5, ∑ x_2 ∈ range NC, (yv x x_1 x_2 * (ip (Bf (j + x_1) x_2)) ((mu (fG (j + 1 + pd (x / 2)) (pal (x / 2)))) u) - mom x_1 x_2 x * (ip (Bf (j + x_1) x_2)) u) + z ^ 2 * ∑ e ∈ range 5, ∑ c ∈ range nlf, |cf x| * tl x e c * rho c / (2 * nu x) + ∑ e ∈ range 5, ∑ c ∈ range nlf, |cf x| * tl x e c * nu x / 2 * (Rm (us (BI.f u) 0 (j + e)) c / rho c)
  simp only [sum_dof, mul_sum (range 5), mul_sum (range nlf), ← sum_add_distrib]
  --> ⊢ 0 ≤ ∑ x_1 ∈ range 5, ∑ x_2 ∈ range nlf, (z * cf x * ∑ n ∈ range (nd x_2), (yv x x_1 (off x_2 + n) * (ip (Bf (j + x_1) (off x_2 + n))) … - mom x_1 (off x_2 + n) x * (ip (Bf (j + x_1) (off x_2 + n))) u) + z ^ 2 * (|cf x| * tl x x_1 x_2 * rho x_2 / (2 * nu x)) + |cf x| * tl x x_1 x_2 * nu x / 2 * (Rm (us (BI.f u) 0 (j + x_1)) x_2 / rho x_2))
  refine sum_nonneg fun e he => sum_nonneg fun c hc => ?_
  --> e : ℕ;  he : e ∈ range 5;  c : ℕ;  hc : c ∈ range nlf
  --> ⊢ 0 ≤ z * cf x * ∑ n ∈ range (nd c), (yv x e (off c + n) * (ip (Bf (j + e) (off c + n))) … - mom e (off c + n) x * (ip (Bf (j + e) (off c + n))) u) + z ^ 2 * (|cf x| * tl x e c * rho c / (2 * nu x)) + |cf x| * tl x e c * nu x / 2 * (Rm (us (BI.f u) 0 (j + e)) c / rho c)
  rw [mem_range] at he hc
  --> he : e < 5;  hc : c < nlf
  have k {E t R ρ n k : ℝ} (h : E^2 ≤ t^2 * R) (ht : 0 ≤ t) (hR : 0 ≤ R) (hρ : 0 < ρ) (hn : 0 < n) : 0 ≤ z * k * E + z^2 * (|k| * t * ρ / (2*n)) + |k| * t * n / 2 * (R/ρ) := by
    have a : |z*k*E| ≤ |z| * |k| * (t * √R) := by
      simp only [abs_mul]; gcongr; /-> ⊢ |E| ≤ t * √R -/ exact abs_le_of_sq_le_sq (by rwa [mul_pow, Real.sq_sqrt hR]) (by positivity)
    have b := amgm (div_pos hρ hn) (-|z|) √R
    --> b : 0 ≤ ρ / n * (-|z|) ^ 2 + 2 * -|z| * √R + √R ^ 2 / (ρ / n)
    rw [Real.sq_sqrt hR, neg_sq, sq_abs, div_div_eq_mul_div] at b
    --> b : 0 ≤ ρ / n * z ^ 2 + 2 * -|z| * √R + R * n / ρ
    linear_combination neg_le_of_abs_le a + |k| * t / 2 * b
  exact k (leaf_prod g he hc h j) (Real.sqrt_nonneg _) (Rm_nn h hc _) (F_pos.1 c hc).2 g.n
lemma good {i d r} (hi : i < 4) (hd : d < 3) (hr : r < npr i d * 2) : Good (2 * po i d + r) ∧ phi ((2 * po i d + r)/2) = i := by
  obtain ⟨a, b, c, e, f⟩ := F_pr i hi d hd (r/2) (by omega)
  --> a : pal (po i d + r / 2) < nal;  b : phi (po i d + r / 2) = i;  c : pd (po i d + r / 2) = d
  --> e : 0 < nu (2 * (po i d + r / 2));  f : 0 < nu (2 * (po i d + r / 2) + 1)
  rw [show po i d + r/2 = (2 * po i d + r)/2 by omega] at a b c e f
  --> a : pal ((2 * po i d + r) / 2) < nal;  b : phi ((2 * po i d + r) / 2) = i
  --> c : pd ((2 * po i d + r) / 2) = d;  e : 0 < nu (2 * ((2 * po i d + r) / 2))
  --> f : 0 < nu (2 * ((2 * po i d + r) / 2) + 1)
  generalize 2 * po i d + r = x at *
  --> x : ℕ;  a : pal (x / 2) < nal;  b : phi (x / 2) = i;  c : pd (x / 2) = d;  e : 0 < nu (2 * (x / 2))
  --> f : 0 < nu (2 * (x / 2) + 1)  ⊢ Good x ∧ phi (x / 2) = i
  refine ⟨⟨a, by omega, by omega, ?_⟩, b⟩
  --> ⊢ 0 < nu x
  obtain k | k : 2*(x/2) = x ∨ 2*(x/2)+1 = x := by omega
  exacts [k ▸ e, k ▸ f]
def ST (d : ℕ) (F : ℕ → ℝ) : ℝ := ∑ i ∈ range 4, ∑ r ∈ range (npr i d * 2), F (2 * po i d + r)
def bt' (u : Orb) (j n : ℕ) : ℝ := ip (gb (j * nK + n)) u
def bf (u : Orb) (j k : ℕ) (H : ℕ → ℕ → ℝ) : ℝ := ∑ m ∈ range KW, ∑ n ∈ range KW, bt' u j m * H m n * bt' u k n
lemma bf_sum (u j k N) (a b : ℕ → ℕ → ℝ) : bf u j k (fun m n => ∑ p ∈ range N, a p m * b p n) = ∑ p ∈ range N, ip (gv 5 j (a p)) u * ip (gv 5 k (b p)) u := by
  simp only [gv, ip_lin, sum_mul_sum]; rw [← sum_rot]; unfold bf bt' KW; /-> ⊢ ∑ m ∈ range (5 * nK), ∑ n ∈ range (5 * nK), (ip (gb (j * nK + m))) u * (fun m n => ∑ p ∈ range N, a p m * b p n) m n * (ip (gb (k * nK + n))) u = ∑ a_1 ∈ range (5 * nK), ∑ b_1 ∈ range (5 * nK), ∑ c ∈ range N, a c a_1 * (ip (gb (j * nK + a_1))) u * (b c b_1 * (ip (gb (k * nK + b_1))) u) -/ sexp
lemma gv_lin (j u) (c : ℕ → ℝ) : ip (gv 5 j fun n => ∑ q ∈ range NP, c q * oT n q) u = ∑ q ∈ range NP, c q * ip (orb j q) u := by
  simp only [orb, gv, ip_lin, sum_mul, mul_sum, mul_assoc, oT]; /-> ⊢ ∑ x ∈ range (5 * nK), ∑ x_1 ∈ range NP, c x_1 * (oc x_1 x * (ip (gb (j * nK + x))) u) = ∑ x ∈ range NP, ∑ i ∈ range (5 * nK), c x * (oc x i * (ip (gb (j * nK + i))) u) -/ exact sum_comm
lemma At_le {d u} (hd : d < 3) (h : Nice u) (j) : ∑ p ∈ range NP, ip (orb j p) u * ip (wv j fun e f => At e f d p) u - ST d (fun x => tx x * (ip (Xo j x) u * ip (Xo j x) u)) ≤ ST d (fun x => cf x * (ip (Xo j x) u * ip (Yo j x) u)) + ST d (cost u j) := by
  have a := rle fun i hi => rle fun r hr => term_le (good hi hd hr).1 h j
  simp only [sum_add_distrib, sum_sub_distrib] at a
  have x (x) : ∑ p ∈ range NP, cx x p * ip (orb j p) u = ip (Xo j x) u := (ip_lin ..).symm
  have e : ST d (fun x => ip (Xo j x) u * cf x * ip (wv j fun e f => mom e f x) u) = ∑ p ∈ range NP, ip (orb j p) u * ip (wv j fun e f => At e f d p) u := by
    simp only [ST, ← x, sum_mul, sum_comm (t := range NP)]
    --> ⊢ ∑ y ∈ range NP, ∑ x ∈ range 4, ∑ x_1 ∈ range (npr x d * 2), cx (2 * po x d + x_1) y * (ip (orb j y)) u * cf (2 * po x d + x_1) * (ip (wv j fun e f => mom e f (2 * po x d + x_1))) u = …
    refine rsum fun p _ => ?_
    --> p : ℕ;  x✝ : p < NP
    --> ⊢ ∑ x ∈ range 4, ∑ x_1 ∈ range (npr x d * 2), cx (2 * po x d + x_1) p * (ip (orb j p)) u * cf (2 * po x d + x_1) * … = …
    rw [sum_eq_single_of_mem (hol p) (mem_range.2 (hol_lt p)) fun i hi n => sum_eq_zero fun r hr => ?_]
    --> ⊢ ∑ x ∈ range (npr (hol p) d * 2), cx (2 * po (hol p) d + x) p * (ip (orb j p)) u * cf (2 * po (hol p) d + x) * (ip (wv j fun e f => mom e f (2 * po (hol p) d + x))) u = …
    · simp only [ip_wv, AA, At, cxf, mul_sum, sum_mul]; rw [← sum_rot]; /-> ⊢ ∑ a ∈ range 5, ∑ b ∈ range NC, ∑ c ∈ range (npr (hol p) d * 2), cx (2 * po (hol p) d + c) p * (ip (orb j p)) u * cf (2 * po (hol p) d + c) * (mom a b (2 * po (hol p) d + c) * (ip (Bf (j + a) b)) u) = ∑ x ∈ range 5, ∑ x_1 ∈ range NC, ∑ i ∈ range (npr (hol p) d * 2), (ip (orb j p)) u * (cx (2 * po (hol p) d + i) p * cf (2 * po (hol p) d + i) * mom x x_1 (2 * po (hol p) d + i) * (ip (Bf (j + x) x_1)) u) -/ sring
    --> i : ℕ;  hi : i ∈ range 4;  n : i ≠ hol p;  r : ℕ;  hr : r ∈ range (npr i d * 2)
    --> ⊢ cx (2 * po i d + r) p * (ip (orb j p)) u * cf (2 * po i d + r) * (ip (wv j fun e f => mom e f (2 * po i d + r))) u = 0
    rw [mem_range] at hi hr
    --> hi : i < 4;  hr : r < npr i d * 2
    --> ⊢ (fun x => cx (2 * po i d + x) p * (ip (orb j p)) u * cf (2 * po i d + x) * (ip (wv j fun e f => mom e f (2 * po i d + x))) u) r = 0
    have : cx (2 * po i d + r) p = 0 := by
      simp only [cx, cq, gg, (good hi hd hr).2, ind]; split_ifs with _ _ k k <;> try rfl
      --> _✝ : (2 * po i d + r) % 2 = 0;  _ : ¬p < 4;  k : hol (4 + (p - 4)) = i
      --> ⊢ gr ((2 * po i d + r) / 2) (p - 4) = 0
      · rw [show 4+(p-4) = p by omega] at k; /-> k : hol p = i -/ omega
      --> _ : ¬(2 * po i d + r) % 2 = 0;  k : p = i  ⊢ 1 = 0
      · simp [hol, k, hi] at n
    simp [this]
  unfold ST at *; /-> e : ∑ i ∈ range 4, ∑ r ∈ range (npr i d * 2), (fun x => …) (2 * po i d + r) = …  ⊢ … - ∑ i ∈ range 4, ∑ r ∈ range (npr i d * 2), (fun x => …) (2 * po i d + r) ≤ ∑ i ∈ range 4, ∑ r ∈ range (npr i d * 2), (fun x => …) (2 * po i d + r) + ∑ i ∈ range 4, ∑ r ∈ range (npr i d * 2), cost u j (2 * po i d + r) -/ linarith only [a, e]
lemma H2_le {d u} (hd : d < 3) (h : Nice u) (j) : bf u j j (H2 d) ≤ ∑ k ∈ range 3, ac d k * ST k (fun x => cf x * (ip (Xo j x) u * ip (Yo j x) u)) + ∑ p ∈ range NP, 1/(4 * tA d p) * (ip (dA j d p) u * ip (dA j d p) u) + ∑ k ∈ range 3, ac d k * ST k (cost u j) := by
  have a := rle fun k hk => mul_le_mul_of_nonneg_left (At_le hk h j) (show 0 ≤ ac d k by unfold ac; /-> ⊢ 0 ≤ if d = k ∧ k ≠ 1 then 0 else 1 -/ positivity)
  --> a : ∑ i ∈ range 3, ac d i * (∑ p ∈ range NP, (ip (orb j p)) u * (ip (wv j fun e f => At e f i p)) u - ST i fun x => tx x * ((ip (Xo j x)) u * (ip (Xo j x)) u)) ≤ ∑ i ∈ range 3, ac d i * ((ST i fun x => cf x * ((ip (Xo j x)) u * (ip (Yo j x)) u)) + ST i (cost u j))
  simp only [mul_add, mul_sub, sum_add_distrib, sum_sub_distrib] at a
  --> a : (∑ x ∈ range 3, ac d x * ∑ p ∈ range NP, (ip (orb j p)) u * (ip (wv j fun e f => At e f x p)) u - ∑ x ∈ range 3, ac d x * ST x …) ≤ (∑ x ∈ range 3, ac d x * ST x …) + ∑ x ∈ range 3, ac d x * ST x (cost u j)
  have b : bf u j j (H2 d) = ∑ p ∈ range NP, ip (orb j p) u * ip (gv 5 j (Numerics.Ab d p)) u - qf NP (X2 d) fun p => ip (orb j p) u := by
    rw [qf, ← sum_sub_distrib]
    --> ⊢ bf u j j (H2 d) = ∑ x ∈ range NP, ((ip (orb j x)) u * (ip (gv 5 j (Numerics.Ab d x))) u - ∑ j_1 ∈ range NP, (ip (orb j x)) u * X2 d x j_1 * (ip (orb j j_1)) u)
    refine (bf_sum u j j NP oc fun p n => T2 d n p).trans (rsum fun p _ => ?_)
    --> p : ℕ;  x✝ : p < NP
    --> ⊢ (ip (gv 5 j (oc p))) u * (ip (gv 5 j fun n => T2 d n p)) u = (ip (orb j p)) u * (ip (gv 5 j (Numerics.Ab d p))) u - ∑ j_1 ∈ range NP, (ip (orb j p)) u * X2 d p j_1 * (ip (orb j j_1)) u
    simp only [mul_assoc, ← mul_sum, ← gv_lin, ← mul_sub]
    --> ⊢ … = (ip (orb j p)) u * ((ip (gv 5 j (Numerics.Ab d p))) u - (ip (gv 5 j fun n => ∑ q ∈ range NP, X2 d p q * oT n q)) u)
    congr 1; /-> ⊢ (ip (gv 5 j fun n => T2 d n p)) u = (ip (gv 5 j (Numerics.Ab d p))) u - … -/ simp only [gv, ip_lin, T2, sub_mul, sum_sub_distrib]
  have c (z : ℕ → ℝ) : qf NP (fun p q => tA d p * ind p q) z = ∑ p ∈ range NP, tA d p * z p^2 := rsum fun p hp => by simp [ind, hp]; /-> z : ℕ → ℝ;  p : ℕ;  hp : p < NP  ⊢ z p * tA d p * z p = tA d p * z p ^ 2 -/ ring
  have x (x) : ∑ p ∈ range NP, cx x p * ip (orb j p) u = ip (Xo j x) u := (ip_lin ..).symm
  unfold X2 at b; rw [qf_add, c] at b
  --> b : bf u j j (H2 d) = … - ((qf NP (fun p q => ∑ d_1 ∈ range 3, ac d d_1 * ∑ i ∈ range 4, ∑ r ∈ range (npr i d_1 * 2), tx (2 * po i d_1 + r) * (cx (2 * po i d_1 + r) p * cx (2 * po i d_1 + r) q)) fun p => (ip (orb j p)) u) + ∑ p ∈ range NP, tA d p * (ip (orb j p)) u ^ 2)
  simp only [qf_sum, qf_mul] at b; simp only [qf_rk, x] at b
  --> b : bf u j j (H2 d) = … - (∑ x ∈ range 3, ac d x * ∑ x_1 ∈ range 4, ∑ x_2 ∈ range (npr x_1 x * 2), tx (2 * po x_1 x + x_2) * ((ip (Xo j (2 * po x_1 x + x_2))) u * (ip (Xo j (2 * po x_1 x + x_2))) u) + …)
  have e : ∑ k ∈ range 3, ac d k * ∑ p ∈ range NP, ip (orb j p) u * ip (wv j fun e f => At e f k p) u = ∑ p ∈ range NP, ip (orb j p) u * ip (wv j (AA d p)) u := by
    simp only [ip_wv, AA, mul_sum, sum_mul]; rw [sum_comm]; refine rsum fun p _ => ?_
    --> p : ℕ;  x✝ : p < NP
    --> ⊢ ∑ x ∈ range 3, ∑ x_1 ∈ range 5, ∑ i ∈ range NC, ac d x * ((ip (orb j p)) u * (At x_1 i x p * (ip (Bf (j + x_1) i)) u)) = ∑ x ∈ range 5, ∑ x_1 ∈ range NC, ∑ i ∈ range 3, (ip (orb j p)) u * (ac d i * At x x_1 i p * (ip (Bf (j + x) x_1)) u)
    rw [← sum_rot]; /-> ⊢ ∑ a ∈ range 5, ∑ b ∈ range NC, ∑ c ∈ range 3, ac d c * ((ip (orb j p)) u * (At a b c p * (ip (Bf (j + a) b)) u)) = … -/ sring
  have f : ∑ p ∈ range NP, (ip (orb j p) u * ip (gv 5 j (Numerics.Ab d p)) u - tA d p * ip (orb j p) u^2) ≤ ∑ p ∈ range NP, (ip (orb j p) u * ip (wv j (AA d p)) u + 1/(4 * tA d p) * (ip (dA j d p) u * ip (dA j d p) u)) := rle fun p hp => by
    --> p : ℕ;  hp : p < NP
    --> ⊢ (ip (orb j p)) u * (ip (gv 5 j (Numerics.Ab d p))) u - tA d p * (ip (orb j p)) u ^ 2 ≤ (ip (orb j p)) u * (ip (wv j (AA d p))) u + …
    have := amgm (F_pos.2 d hd p hp) (ip (orb j p) u) (ip (dA j d p) u / 2)
    --> this : 0 ≤ tA d p * (ip (orb j p)) u ^ 2 + 2 * (ip (orb j p)) u * ((ip (dA j d p)) u / 2) + ((ip (dA j d p)) u / 2) ^ 2 / tA d p
    simp only [dA, map_sub, LinearMap.sub_apply] at this ⊢; /-> this : 0 ≤ tA d p * (ip (orb j p)) u ^ 2 + 2 * (ip (orb j p)) u * (((ip (wv j (AA d p))) u - (ip (gv 5 j (Numerics.Ab d p))) u) / 2) + (((ip (wv j (AA d p))) u - (ip (gv 5 j (Numerics.Ab d p))) u) / 2) ^ 2 / tA d p  ⊢ … ≤ … + 1 / (4 * tA d p) * (((ip (wv j (AA d p))) u - (ip (gv 5 j (Numerics.Ab d p))) u) * ((ip (wv j (AA d p))) u - (ip (gv 5 j (Numerics.Ab d p))) u)) -/ linear_combination this
  simp only [sum_add_distrib, sum_sub_distrib] at f
  --> f : ∑ x ∈ range NP, (ip (orb j x)) u * (ip (gv 5 j (Numerics.Ab d x))) u - ∑ x ∈ range NP, tA d x * (ip (orb j x)) u ^ 2 ≤ ∑ x ∈ range NP, (ip (orb j x)) u * (ip (wv j (AA d x))) u + ∑ x ∈ range NP, 1 / (4 * tA d x) * ((ip (dA j d x)) u * (ip (dA j d x)) u)
  unfold ST at *; linarith only [a, b, e, f]
lemma act_01 (l) : act l = 0 ∨ act l = 1 := by unfold act; /-> ⊢ (if 2 ≤ l ∧ l < 32 then 1 else 0) = 0 ∨ (if 2 ≤ l ∧ l < 32 then 1 else 0) = 1 -/ split_ifs <;> simp
lemma cost_le {u} (h : Nice u) : ∑ j ∈ range 30, ∑ d ∈ range 3, act (j+1+d) * ST d (cost u j) ≤ ∑ s ∈ range 34, ∑ c ∈ range nlf, Rm (us u.f 0 s) c := by
  rw [sum_comm (s := range 34)]
  --> ⊢ … ≤ ∑ y ∈ range nlf, ∑ x ∈ range 34, Rm (us (BI.f u) 0 x) y
  simp only [ST, cost, mul_sum, sum_comm (t := range nlf)]
  --> ⊢ ∑ y ∈ range nlf, ∑ x ∈ range 30, ∑ x_1 ∈ range 3, ∑ x_2 ∈ range 4, ∑ x_3 ∈ range (npr x_2 x_1 * 2), ∑ i ∈ range 5, act (x + 1 + x_1) * (|cf (2 * po x_2 x_1 + x_3)| * tl (2 * po x_2 x_1 + x_3) i y * nu (2 * po x_2 x_1 + x_3) / 2 * (Rm (us (BI.f u) 0 (x + i)) y / rho y)) ≤ …
  refine rle fun c hc => ?_
  --> c : ℕ;  hc : c < nlf
  --> ⊢ ∑ x ∈ range 30, ∑ x_1 ∈ range 3, ∑ x_2 ∈ range 4, ∑ x_3 ∈ range (npr x_2 x_1 * 2), ∑ i ∈ range 5, act (x + 1 + x_1) * (|cf (2 * po x_2 x_1 + x_3)| * tl (2 * po x_2 x_1 + x_3) i c * nu (2 * po x_2 x_1 + x_3) / 2 * (Rm (us (BI.f u) 0 (x + i)) c / rho c)) ≤ ∑ x ∈ range 34, Rm (us (BI.f u) 0 x) c
  have hρ := (F_pos.1 c hc).2
  --> hρ : 0 < rho c
  have nn (s) := div_nonneg (Rm_nn h hc s) hρ.le
  --> nn : ∀ (s : ℕ), 0 ≤ Rm (us (BI.f u) 0 s) c / rho c
  trans (rho c - 0.000000001) * ∑ s ∈ range 34, Rm (us u.f 0 s) c / rho c
  swap
  --> ⊢ (rho c - 1e-9) * ∑ s ∈ range 34, Rm (us (BI.f u) 0 s) c / rho c ≤ ∑ x ∈ range 34, Rm (us (BI.f u) 0 x) c
  · refine (mul_le_mul_of_nonneg_right (sub_le_self _ (by norm_num)) (sum_nonneg fun s _ => nn s)).trans_eq ?_
    --> ⊢ rho c * ∑ i ∈ range 34, Rm (us (BI.f u) 0 i) c / rho c = ∑ x ∈ range 34, Rm (us (BI.f u) 0 x) c
    rw [← sum_div, mul_div_cancel₀ _ hρ.ne']
  --> ⊢ … ≤ (rho c - 1e-9) * ∑ s ∈ range 34, Rm (us (BI.f u) 0 s) c / rho c
  conv_rhs => lhs; rw [rho, add_sub_cancel_left]
  --> ⊢ … ≤ (∑ d ∈ range 3, ∑ i ∈ range 4, ∑ r ∈ range (npr i d * 2), ∑ e ∈ range 5, |cf (2 * po i d + r)| * tl (2 * po i d + r) e c * nu (2 * po i d + r) / 2) * …
  simp only [sum_comm (s := range 30), sum_mul]
  --> ⊢ ∑ x ∈ range 3, ∑ x_1 ∈ range 4, ∑ x_2 ∈ range (npr x_1 x * 2), ∑ y ∈ range 5, ∑ x_3 ∈ range 30, act (x_3 + 1 + x) * (|cf (2 * po x_1 x + x_2)| * tl (2 * po x_1 x + x_2) y c * nu (2 * po x_1 x + x_2) / 2 * (Rm (us (BI.f u) 0 (x_3 + y)) c / rho c)) ≤ ∑ x ∈ range 3, ∑ x_1 ∈ range 4, ∑ x_2 ∈ range (npr x_1 x * 2), ∑ i ∈ range 5, |cf (2 * po x_1 x + x_2)| * tl (2 * po x_1 x + x_2) i c * nu (2 * po x_1 x + x_2) / 2 * …
  refine rle fun d hd => rle fun i hi => rle fun r hr => rle fun e he => ?_
  --> d : ℕ;  hd : d < 3;  i : ℕ;  hi : i < 4;  r : ℕ;  hr : r < npr i d * 2;  e : ℕ;  he : e < 5
  --> ⊢ ∑ x ∈ range 30, act (x + 1 + d) * (|cf (2 * po i d + r)| * tl (2 * po i d + r) e c * nu (2 * po i d + r) / 2 * (Rm (us (BI.f u) 0 (x + e)) c / rho c)) ≤ |cf (2 * po i d + r)| * tl (2 * po i d + r) e c * nu (2 * po i d + r) / 2 * …
  have := (good hi hd hr).1.n
  --> this : 0 < nu (2 * po i d + r)
  simp only [mul_left_comm (act _), ← mul_sum]
  --> ⊢ … * ∑ i ∈ range 30, act (i + 1 + d) * (Rm (us (BI.f u) 0 (i + e)) c / rho c) ≤ …
  refine mul_le_mul_of_nonneg_left ?_ (by unfold tl; /-> ⊢ 0 ≤ |cf (2 * po i d + r)| * √(if onn (2 * po i d + r) e c = 0 then fs (2 * po i d + r) e c ^ 2 * (cy1 (2 * po i d + r) * ∑ p ∈ range NP, |cy (2 * po i d + r) p| * onm e c p) * 10000 else (∑ n ∈ range (nd c), (yy (2 * po i d + r) e (off c + n) * app (2 * po i d + r) e c 1 (off c + n) - mom e (off c + n) (2 * po i d + r) ^ 2)) / WP c) * nu (2 * po i d + r) / 2 -/ positivity)
  --> ⊢ ∑ i ∈ range 30, act (i + 1 + d) * (Rm (us (BI.f u) 0 (i + e)) c / rho c) ≤ ∑ s ∈ range 34, Rm (us (BI.f u) 0 s) c / rho c
  refine le_trans ?_ (sum_le_sum_of_subset_of_nonneg (s := Ico e (e+30)) (by intro; simp; omega) fun s _ _ => nn s)
  --> ⊢ … ≤ ∑ i ∈ Ico e (e + 30), Rm (us (BI.f u) 0 i) c / rho c
  rw [sum_Ico_eq_sum_range, Nat.add_sub_cancel_left]
  --> ⊢ … ≤ ∑ k ∈ range 30, Rm (us (BI.f u) 0 (e + k)) c / rho c
  exact rle fun j _ => by rw [add_comm e]; /-> j : ℕ;  x✝ : j < 30  ⊢ act (j + 1 + d) * (Rm (us (BI.f u) 0 (j + e)) c / rho c) ≤ Rm (us (BI.f u) 0 (j + e)) c / rho c -/ exact mul_le_of_le_one_left (nn _) (by rcases act_01 (j+1+d) with k | k <;> simp [k])
end

section
/-! ## The many-body inequalities -/
variable [hF : Fact Facts]
def bd (j k : ℕ) : ℝ := if j ≤ k+3 ∧ k ≤ j+3 then 1 else 0
def QX (Γ : Orb → Orb → ℝ) : ℝ := ∑ j ∈ range 30, ∑ k ∈ range 30, bd j k * ∑ p ∈ range NP, ∑ q ∈ range NP, X1 (k+3-j) p q * Γ (orb j p) (orb k q)
def QC (Γ : Orb → Orb → ℝ) : ℝ := ∑ j ∈ range 30, ∑ d ∈ range 3, act (j+1+d) * ST d fun x => cf x * Γ (Xo j x) (Yo j x)
def QD (Γ : Orb → Orb → ℝ) : ℝ := ∑ j ∈ range 30, ∑ p ∈ range NP, 1/(4 * tA (pat j) p) * Γ (dA j (pat j) p) (dA j (pat j) p)
lemma pat_lt (j) : pat j < 3 := by unfold pat; /-> ⊢ (if j = 0 then 0 else if j = 29 then 2 else 1) < 3 -/ split_ifs <;> omega
def QP (Γ : Orb → Orb → ℝ) (j : ℕ) : ℝ := lam * Γ (orb j 0) (orb j 0) - ∑ t ∈ range nT, Γ (orb j (NP+t)) (orb j (NP+t))
def χo (i : ℕ) : Orb := gv 34 0 (chi · i)
def JS : Finset (ℕ × ℕ) := range 30 ×ˢ range nV
def Gc (l a : ℕ) (n : ℕ × ℕ) : ℝ := ∑ d ∈ range 3, ind l (n.1+1+d) * (act (n.1+1+d) * gd d n.2 a)
def Wm (n m : ℕ × ℕ) : ℝ := bd n.1 m.1 * Ws (m.1+3-n.1) n.2 m.2
lemma Wm_comm (n m) : Wm n m = Wm m n := by
  simp only [Wm, bd, and_comm (a := m.1 ≤ _)]; split_ifs
  --> h✝ : n.1 ≤ m.1 + 3 ∧ m.1 ≤ n.1 + 3  ⊢ 1 * Ws (m.1 + 3 - n.1) n.2 m.2 = 1 * Ws (n.1 + 3 - m.1) m.2 n.2
  · rw [Ws, Ws, show 6-(m.1+3-n.1) = n.1+3-m.1 by omega, show 6-(n.1+3-m.1) = m.1+3-n.1 by omega]; /-> ⊢ 1 * (Wr (m.1 + 3 - n.1) n.2 m.2 + Wr (n.1 + 3 - m.1) m.2 n.2) = 1 * (Wr (n.1 + 3 - m.1) m.2 n.2 + Wr (m.1 + 3 - n.1) n.2 m.2) -/ ring
  --> h✝ : ¬(n.1 ≤ m.1 + 3 ∧ m.1 ≤ n.1 + 3)
  --> ⊢ 0 * Ws (m.1 + 3 - n.1) n.2 m.2 = 0 * Ws (n.1 + 3 - m.1) m.2 n.2
  · simp
lemma sum_Gc {n} (h : n ∈ JS) (F : ℕ → ℕ → ℝ) : ∑ l ∈ range 34, ∑ a ∈ range nal, Gc l a n * F l a = ∑ d ∈ range 3, act (n.1+1+d) * ∑ a ∈ range nal, gd d n.2 a * F (n.1+1+d) a := by
  simp only [Gc, sum_mul]; rw [sum_rot]; refine rsum fun d hd => ?_
  --> d : ℕ;  hd : d < 3
  --> ⊢ ∑ a ∈ range 34, ∑ b ∈ range nal, ind a (n.1 + 1 + d) * (act (n.1 + 1 + d) * gd d n.2 b) * F a b = …
  simp [JS] at h
  --> h : n.1 < 30 ∧ n.2 < nV
  simp only [mul_assoc, ← mul_sum]; /-> ⊢ ∑ x ∈ range 34, ind x (n.1 + 1 + d) * (act (n.1 + 1 + d) * ∑ i ∈ range nal, gd d n.2 i * F x i) = … -/ rw [sum_ind (by omega)]
lemma bos_scalar (x : ℕ × ℕ → ℝ) : 0 ≤ ∑ n ∈ JS, rr n.2^2 * (x n * x n) - 2 * ∑ l ∈ range 34, ∑ a ∈ range nal, (∑ n ∈ JS, Gc l a n * x n) * (∑ n ∈ JS, Gc l a n * x n) - ∑ k ∈ JS, (∑ n ∈ JS, Wm k n * x n) * (∑ n ∈ JS, Wm k n * x n) := by
  refine (F_bos fun i => x (i/nV, i%nV)).trans_eq ?_
  --> ⊢ ∑ i ∈ range (30 * nV), ∑ j ∈ range (30 * nV), x (i / nV, i % nV) * (fun i j => BM (i / nV) (i % nV) (j / nV) (j % nV)) i j * x (j / nV, j % nV) = …
  trans ∑ n ∈ JS, ∑ m ∈ JS, BM n.1 n.2 m.1 m.2 * (x n * x m)
  --> ⊢ … = ∑ n ∈ JS, ∑ m ∈ JS, BM n.1 n.2 m.1 m.2 * (x n * x m)
  · simp only [JS, sum_product, sum_flat]
    --> ⊢ ∑ c ∈ range 30, ∑ k ∈ range nV, ∑ c_1 ∈ range 30, ∑ k_1 ∈ range nV, x ((c * nV + k) / nV, (c * nV + k) % nV) * BM ((c * nV + k) / nV) ((c * nV + k) % nV) ((c_1 * nV + k_1) / nV) ((c_1 * nV + k_1) % nV) * x ((c_1 * nV + k_1) / nV, (c_1 * nV + k_1) % nV) = ∑ x_1 ∈ range 30, ∑ x_2 ∈ range nV, ∑ x_3 ∈ range 30, ∑ x_4 ∈ range nV, BM x_1 x_2 x_3 x_4 * (x (x_1, x_2) * x (x_3, x_4))
    exact rsum fun j _ => rsum fun m hm => rsum fun k _ => rsum fun n hn => by rw [fdiv hm, fmod hm, fdiv hn, fmod hn]; /-> j : ℕ;  x✝¹ : j < 30;  m : ℕ;  hm : m < nV;  k : ℕ;  x✝ : k < 30;  n : ℕ;  hn : n < nV  ⊢ x (j, m) * BM j m k n * x (k, n) = BM j m k n * (x (j, m) * x (k, n)) -/ ring
  --> ⊢ ∑ n ∈ JS, ∑ m ∈ JS, BM n.1 n.2 m.1 m.2 * (x n * x m) = …
  simp only [BM, sub_mul, sum_sub_distrib, sum_mul_sum, mul_mul_mul_comm _ (x _)]
  refine congr($(?_) - $(?_) - $(?_))
  --> ⊢ ∑ x_1 ∈ JS, ∑ x_2 ∈ JS, ind x_1.1 x_2.1 * ind x_1.2 x_2.2 * rr x_1.2 ^ 2 * (x x_1 * x x_2) = ∑ n ∈ JS, rr n.2 ^ 2 * (x n * x n)
  · refine sum_congr rfl fun n hn => ?_
    --> n : ℕ × ℕ;  hn : n ∈ JS
    --> ⊢ ∑ x_1 ∈ JS, ind n.1 x_1.1 * ind n.2 x_1.2 * rr n.2 ^ 2 * (x n * x x_1) = rr n.2 ^ 2 * (x n * x n)
    rw [sum_eq_single_of_mem n hn fun m _ e => by unfold ind; grind]; /-> ⊢ ind n.1 n.1 * ind n.2 n.2 * rr n.2 ^ 2 * (x n * x n) = rr n.2 ^ 2 * (x n * x n) -/ simp [ind]
  --> ⊢ ∑ x_1 ∈ JS, ∑ x_2 ∈ JS, (2 * ∑ d ∈ range 3, ∑ e ∈ range 3, if x_1.1 + 1 + d = x_2.1 + 1 + e then act (x_1.1 + 1 + d) * MM d e x_1.2 x_2.2 else 0) * (x x_1 * x x_2) = 2 * ∑ x_1 ∈ range 34, ∑ x_2 ∈ range nal, ∑ x_3 ∈ JS, ∑ x_4 ∈ JS, Gc x_1 x_2 x_3 * Gc x_1 x_2 x_4 * (x x_3 * x x_4)
  · simp only [mul_assoc (2:ℝ), ← mul_sum _ _ (2:ℝ), sum_comm (s := range _) (t := JS), ← sum_mul]
    --> ⊢ 2 * ∑ i ∈ JS, ∑ i_1 ∈ JS, (∑ d ∈ range 3, ∑ e ∈ range 3, if i.1 + 1 + d = i_1.1 + 1 + e then act (i.1 + 1 + d) * MM d e i.2 i_1.2 else 0) * (x i * x i_1) = 2 * ∑ x_1 ∈ JS, ∑ x_2 ∈ JS, (∑ i ∈ range 34, ∑ i_1 ∈ range nal, Gc i i_1 x_1 * Gc i i_1 x_2) * (x x_1 * x x_2)
    refine congrArg _ (sum_congr rfl fun n hn => sum_congr rfl fun m _ => congr($(?_) * _))
    --> n : ℕ × ℕ;  hn : n ∈ JS;  m : ℕ × ℕ;  x✝ : m ∈ JS
    --> ⊢ (∑ d ∈ range 3, ∑ e ∈ range 3, if n.1 + 1 + d = m.1 + 1 + e then act (n.1 + 1 + d) * MM d e n.2 m.2 else 0) = ∑ i ∈ range 34, ∑ i_1 ∈ range nal, Gc i i_1 n * Gc i i_1 m
    rw [sum_Gc hn]; refine rsum fun d _ => ?_
    --> d : ℕ;  x✝ : d < 3
    --> ⊢ (∑ e ∈ range 3, …) = act (n.1 + 1 + d) * ∑ a ∈ range nal, gd d n.2 a * Gc (n.1 + 1 + d) a m
    simp only [Gc, MM, mul_sum]; rw [sum_comm]; refine rsum fun e _ => ?_
    --> e : ℕ;  x✝ : e < 3
    --> ⊢ (if n.1 + 1 + d = m.1 + 1 + e then ∑ i ∈ range nal, act (n.1 + 1 + d) * (gd d n.2 i * gd e m.2 i) else 0) = ∑ x ∈ range nal, act (n.1 + 1 + d) * (gd d n.2 x * (ind (n.1 + 1 + d) (m.1 + 1 + e) * (act (m.1 + 1 + e) * gd e m.2 x)))
    split_ifs with h
    --> h : n.1 + 1 + d = m.1 + 1 + e
    --> ⊢ ∑ i ∈ range nal, act (n.1 + 1 + d) * (gd d n.2 i * gd e m.2 i) = ∑ x ∈ range nal, act (n.1 + 1 + d) * (gd d n.2 x * (ind (n.1 + 1 + d) (m.1 + 1 + e) * (act (m.1 + 1 + e) * gd e m.2 x)))
    · rcases act_01 (m.1+1+e) with k | k <;> simp [ind, h, k]
    --> h : ¬n.1 + 1 + d = m.1 + 1 + e
    --> ⊢ 0 = ∑ x ∈ range nal, act (n.1 + 1 + d) * (gd d n.2 x * (ind (n.1 + 1 + d) (m.1 + 1 + e) * (act (m.1 + 1 + e) * gd e m.2 x)))
    · simp [ind, h]
  --> ⊢ ∑ x_1 ∈ JS, ∑ x_2 ∈ JS, (∑ l ∈ range 30, if (l ≤ x_1.1 + 3 ∧ x_1.1 ≤ l + 3) ∧ l ≤ x_2.1 + 3 ∧ x_2.1 ≤ l + 3 then WW (x_1.1 + 3 - l) (x_2.1 + 3 - l) x_1.2 x_2.2 else 0) * (x x_1 * x x_2) = ∑ x_1 ∈ JS, ∑ x_2 ∈ JS, ∑ x_3 ∈ JS, Wm x_1 x_2 * Wm x_1 x_3 * (x x_2 * x x_3)
  · symm; rw [← sum_rot]; simp only [← sum_mul]
    --> ⊢ ∑ x_1 ∈ JS, ∑ x_2 ∈ JS, (∑ i ∈ JS, Wm i x_1 * Wm i x_2) * (x x_1 * x x_2) = …
    refine sum_congr rfl fun n hn => sum_congr rfl fun m _ => congr($(?_) * _)
    --> n : ℕ × ℕ;  hn : n ∈ JS;  m : ℕ × ℕ;  x✝ : m ∈ JS
    --> ⊢ ∑ i ∈ JS, Wm i n * Wm i m = ∑ l ∈ range 30, if (l ≤ n.1 + 3 ∧ n.1 ≤ l + 3) ∧ l ≤ m.1 + 3 ∧ m.1 ≤ l + 3 then WW (n.1 + 3 - l) (m.1 + 3 - l) n.2 m.2 else 0
    rw [JS, sum_product]; refine rsum fun l _ => ?_
    --> l : ℕ;  x✝ : l < 30  ⊢ ∑ y ∈ range nV, Wm (l, y) n * Wm (l, y) m = …
    simp only [Wm, bd, WW]
    --> ⊢ ∑ y ∈ range nV, (if l ≤ n.1 + 3 ∧ n.1 ≤ l + 3 then 1 else 0) * Ws (n.1 + 3 - l) y n.2 * ((if l ≤ m.1 + 3 ∧ m.1 ≤ l + 3 then 1 else 0) * Ws (m.1 + 3 - l) y m.2) = if … then ∑ k ∈ range nV, Ws (n.1 + 3 - l) k n.2 * Ws (m.1 + 3 - l) k m.2 else 0
    by_cases a : l ≤ n.1+3 ∧ n.1 ≤ l+3 <;> by_cases b : l ≤ m.1+3 ∧ m.1 ≤ l+3 <;> simp [a, b]
def eo (n : ℕ × ℕ) : Orb := orb n.1 (4+n.2)
def φo (n : ℕ × ℕ) : Orb := orb n.1 (hol (4+n.2))
variable (ψ : Wf)
def Gv (l a : ℕ) : St := ∑ n ∈ JS, Gc l a n • ψ.pv (eo n) (φo n)
lemma QX_eq : QX (ψ.γ · ·) = ∑ n ∈ JS, ∑ m ∈ JS, (Wm n m * ψ.CC (eo n) (φo n) (eo m) (φo m) / 2 - if n = m then (1+rr n.2^2) * ψ.γ (eo n) (eo m) + (1+rr n.2^2-rr n.2) * ψ.CC (eo n) (φo n) (eo m) (φo m) / 2 else 0) := by
  simp only [JS, sum_product]; refine rsum fun j _ => ?_
  --> j : ℕ;  x✝ : j < 30  ⊢ (long)
  rw [sum_comm]; refine rsum fun k _ => ?_
  --> k : ℕ;  x✝ : k < 30
  --> ⊢ bd j k * ∑ p ∈ range NP, ∑ q ∈ range NP, X1 (k + 3 - j) p q * (fun x1 x2 => (ψ.γ x1) x2) (orb j p) (orb k q) = ∑ x ∈ range nV, ∑ x_1 ∈ range nV, (Wm (j, x) (k, x_1) * ψ.CC (eo (j, x)) (φo (j, x)) (eo (k, x_1)) (φo (k, x_1)) / 2 - if (j, x) = (k, x_1) then (1 + rr x ^ 2) * (ψ.γ (eo (j, x))) (eo (k, x_1)) + (1 + rr x ^ 2 - rr x) * ψ.CC (eo (j, x)) (φo (j, x)) (eo (k, x_1)) (φo (k, x_1)) / 2 else 0)
  have a (d) (Γ : ℕ → ℕ → ℝ) : ∑ p ∈ range NP, ∑ q ∈ range NP, X1 d p q * Γ p q = ∑ m ∈ range nV, ∑ n ∈ range nV, Xe d m n * Γ (4+m) (4+n) - ∑ p ∈ range 4, ∑ q ∈ range 4, Xf d p q * Γ p q := by
    simp only [NP, sum_range_add _ 4 nV]; simp [X1, sum_range (n := 4)]; /-> ⊢ -∑ x, ∑ x_1, Xf d ↑x ↑x_1 * Γ ↑x ↑x_1 + ∑ x ∈ range nV, ∑ x_1 ∈ range nV, Xe d x x_1 * Γ (4 + x) (4 + x_1) = ∑ x ∈ range nV, ∑ x_1 ∈ range nV, Xe d x x_1 * Γ (4 + x) (4 + x_1) - ∑ i, ∑ i_1, Xf d ↑i ↑i_1 * Γ ↑i ↑i_1 -/ ring
  rw [a]
  --> ⊢ bd j k * (∑ m ∈ range nV, ∑ n ∈ range nV, Xe (k + 3 - j) m n * (fun x1 x2 => (ψ.γ x1) x2) (orb j (4 + m)) (orb k (4 + n)) - ∑ p ∈ range 4, ∑ q ∈ range 4, Xf (k + 3 - j) p q * …) = …
  simp only [Xf, sum_mul, sum_comm (s := range 4) (t := range nV)]
  --> ⊢ bd j k * (∑ x ∈ range nV, ∑ x_1 ∈ range nV, Xe (k + 3 - j) x x_1 * (ψ.γ (orb j (4 + x))) (orb k (4 + x_1)) - ∑ x ∈ range nV, ∑ y ∈ range nV, ∑ x_1 ∈ range 4, ∑ x_2 ∈ range 4, ind x_1 (hol (4 + x)) * ind x_2 (hol (4 + y)) * (ZZ (k + 3 - j) x y * SS (k + 3 - j) (4 + x) (4 + y) / 2) * (ψ.γ (orb j x_1)) (orb k x_2)) = …
  simp only [mul_assoc, ← mul_sum, sum_ind (hol_lt _)]
  --> ⊢ bd j k * (… - ∑ x ∈ range nV, ∑ x_1 ∈ range nV, ZZ (k + 3 - j) x x_1 * SS (k + 3 - j) (4 + x) (4 + x_1) / 2 * (ψ.γ (orb j (hol (4 + x)))) (orb k (hol (4 + x_1)))) = …
  simp only [← sum_sub_distrib, mul_sum]
  --> ⊢ ∑ x ∈ range nV, ∑ i ∈ range nV, bd j k * (Xe (k + 3 - j) x i * (ψ.γ (orb j (4 + x))) (orb k (4 + i)) - ZZ (k + 3 - j) x i * SS (k + 3 - j) (4 + x) (4 + i) / 2 * (ψ.γ (orb j (hol (4 + x)))) (orb k (hol (4 + i)))) = …
  refine rsum fun m _ => rsum fun n _ => ?_
  --> m : ℕ;  x✝¹ : m < nV;  n : ℕ;  x✝ : n < nV
  --> ⊢ bd j k * (Xe (k + 3 - j) m n * (ψ.γ (orb j (4 + m))) (orb k (4 + n)) - ZZ (k + 3 - j) m n * SS (k + 3 - j) (4 + m) (4 + n) / 2 * (ψ.γ (orb j (hol (4 + m)))) (orb k (hol (4 + n)))) = Wm (j, m) (k, n) * ψ.CC (eo (j, m)) (φo (j, m)) (eo (k, n)) (φo (k, n)) / 2 - if (j, m) = (k, n) then (1 + rr m ^ 2) * (ψ.γ (eo (j, m))) (eo (k, n)) + (1 + rr m ^ 2 - rr m) * ψ.CC (eo (j, m)) (φo (j, m)) (eo (k, n)) (φo (k, n)) / 2 else 0
  by_cases h : j ≤ k+3 ∧ k ≤ j+3
  swap
  --> h : ¬(j ≤ k + 3 ∧ k ≤ j + 3)
  · simp [Wm, bd, h, show j ≠ k by omega]
  --> h : j ≤ k + 3 ∧ k ≤ j + 3
  simp only [Wm, bd, h, and_self, if_true, Xe, ZZ, Wf.CC, eo, φo, ip_orb h.1, ind, show k+3-j = 3 ↔ j = k by omega, Prod.mk.injEq, ite_and]
  split_ifs <;> ring
lemma bos_le : (∑ l ∈ range 34, ∑ a ∈ range nal, ip (Gv ψ l a) (Gv ψ l a)) / 2 + QX (ψ.γ · ·) ≤ 0 := by
  let p (n) := ψ.pv (eo n) (φo n)
  let q (n) := ψ.qv (eo n) (φo n)
  let w (k) := ∑ n ∈ JS, Wm k n • p n
  have a : 0 ≤ itg (∑ n ∈ JS, rr n.2^2 • mu (p n) (p n) - (2:ℝ) • ∑ l ∈ range 34, ∑ a ∈ range nal, mu (Gv ψ l a) (Gv ψ l a) - ∑ k ∈ JS, mu (w k) (w k)) :=
    integral_nonneg fun X => by simp only [BI.sub_f, BI.sum_f, BI.smul_f, mu_f, Gv, w]; /-> X : Cfg  ⊢ 0 X ≤ ∑ i ∈ JS, rr i.2 ^ 2 * (BI.f (p i) X * BI.f (p i) X) - 2 * ∑ x ∈ range 34, ∑ i ∈ range nal, (∑ i_1 ∈ JS, Gc x i i_1 * BI.f (ψ.pv (eo i_1) (φo i_1)) X) * ∑ i_1 ∈ JS, Gc x i i_1 * BI.f (ψ.pv (eo i_1) (φo i_1)) X - ∑ i ∈ JS, (∑ i_1 ∈ JS, Wm i i_1 * BI.f (p i_1) X) * ∑ i_1 ∈ JS, Wm i i_1 * BI.f (p i_1) X -/ exact bos_scalar fun n => (p n).f X
  have i (F G : St) : itg (mu F G) = ip F G := rfl
  simp only [map_sub, map_sum, map_smul, i, smul_eq_mul] at a
  --> a : 0 ≤ ∑ x ∈ JS, rr x.2 ^ 2 * (ip (p x)) (p x) - 2 * ∑ x ∈ range 34, ∑ x_1 ∈ range nal, (ip (Gv ψ x x_1)) (Gv ψ x x_1) - ∑ x ∈ JS, (ip (w x)) (w x)
  have b : ∑ n ∈ JS, ip (q n) (w n) + ∑ n ∈ JS, ip (q n) (w n) = 4 * ∑ n ∈ JS, ∑ m ∈ JS, Wm n m * ψ.CC (eo n) (φo n) (eo m) (φo m) / 2 := by
    simp only [w, map_sum, map_smul, smul_eq_mul, mul_sum]
    --> ⊢ ∑ x ∈ JS, ∑ x_1 ∈ JS, Wm x x_1 * (ip (q x)) (p x_1) + ∑ x ∈ JS, ∑ x_1 ∈ JS, Wm x x_1 * (ip (q x)) (p x_1) = ∑ x ∈ JS, ∑ i ∈ JS, 4 * (Wm x i * ψ.CC (eo x) (φo x) (eo i) (φo i) / 2)
    conv_lhs => rhs; rw [sum_comm]
    --> ⊢ … + ∑ y ∈ JS, ∑ x ∈ JS, Wm x y * (ip (q x)) (p y) = …
    simp only [← sum_add_distrib]; refine sum_congr rfl fun n _ => sum_congr rfl fun m _ => ?_
    --> n : ℕ × ℕ;  x✝¹ : n ∈ JS;  m : ℕ × ℕ;  x✝ : m ∈ JS
    --> ⊢ Wm n m * (ip (q n)) (p m) + Wm m n * (ip (q m)) (p n) = 4 * (Wm n m * ψ.CC (eo n) (φo n) (eo m) (φo m) / 2)
    rw [Wm_comm m, ← mul_add, ψ.qp]; /-> ⊢ Wm n m * (2 * ψ.CC (eo n) (φo n) (eo m) (φo m)) = 4 * (Wm n m * ψ.CC (eo n) (φo n) (eo m) (φo m) / 2) -/ ring
  have c (n) : rr n.2^2 * ip (p n) (p n) + 2 * ip (q n) (w n) - ip (w n) (w n) ≤ 4 * ((1+rr n.2^2) * ψ.γ (eo n) (eo n) + (1+rr n.2^2-rr n.2) * ψ.CC (eo n) (φo n) (eo n) (φo n) / 2) := by
    have := ip_am (q n) (-w n) one_pos
    --> this : 0 ≤ 1 * (ip (q n)) (q n) + 2 * (ip (q n)) (-w n) + (ip (-w n)) (-w n) / 1
    simp at this
    --> this : 0 ≤ (ip (q n)) (q n) + -(2 * (ip (q n)) (w n)) + (ip (w n)) (w n)
    have d : ip (q n) (q n) + _ * ip (p n) (p n) ≤ _ := ψ.diag (e := eo n) (φ := φo n) (orb_one (hol_lt _) _) (orb_perp ..) (rr n.2)
    --> d : (ip (q n)) (q n) + rr n.2 ^ 2 * (ip (p n)) (p n) ≤ 4 * (1 + rr n.2 ^ 2) * (ψ.γ (eo n)) (eo n) + 2 * (1 + rr n.2 ^ 2 - rr n.2) * ψ.CC (eo n) (φo n) (eo n) (φo n)
    linarith only [this, d]
  replace c := sum_le_sum (s := JS) fun n _ => c n
  --> c : ∑ i ∈ JS, (rr i.2 ^ 2 * (ip (p i)) (p i) + 2 * (ip (q i)) (w i) - (ip (w i)) (w i)) ≤ ∑ i ∈ JS, 4 * ((1 + rr i.2 ^ 2) * (ψ.γ (eo i)) (eo i) + (1 + rr i.2 ^ 2 - rr i.2) * ψ.CC (eo i) (φo i) (eo i) (φo i) / 2)
  rw [sum_sub_distrib, sum_add_distrib, ← mul_sum, ← mul_sum] at c
  --> c : ∑ x ∈ JS, rr x.2 ^ 2 * (ip (p x)) (p x) + 2 * ∑ i ∈ JS, (ip (q i)) (w i) - ∑ x ∈ JS, (ip (w x)) (w x) ≤ 4 * ∑ i ∈ JS, …
  rw [QX_eq]; simp only [sum_sub_distrib, sum_ite_eq, sum_ite_mem, inter_self]
  --> ⊢ … + (∑ x ∈ JS, ∑ x_1 ∈ JS, Wm x x_1 * ψ.CC (eo x) (φo x) (eo x_1) (φo x_1) / 2 - ∑ x ∈ JS, ((1 + rr x.2 ^ 2) * (ψ.γ (eo x)) (eo x) + (1 + rr x.2 ^ 2 - rr x.2) * ψ.CC (eo x) (φo x) (eo x) (φo x) / 2)) ≤ 0
  linarith only [a, b, c]
lemma com_eq : ∑ l ∈ range 34, ∑ a ∈ range nal, sw l a * ip (Mu (fG l a) ψ.F) (Gv ψ l a) = QC (ψ.γ · ·) := by
  simp only [Gv, map_sum, map_smul, smul_eq_mul, mul_sum, sum_comm (t := JS), mul_left_comm (sw ..)]
  --> ⊢ ∑ y ∈ JS, ∑ x ∈ range 34, ∑ x_1 ∈ range nal, Gc x x_1 y * (sw x x_1 * (ip (Mu (fG x x_1) ψ.F)) (ψ.pv (eo y) (φo y))) = QC fun x1 x2 => (ψ.γ x1) x2
  rw [sum_congr rfl fun n hn => sum_Gc hn _, JS, sum_product]; refine rsum fun j _ => ?_
  --> j : ℕ;  x✝ : j < 30
  --> ⊢ ∑ y ∈ range nV, ∑ d ∈ range 3, act ((j, y).1 + 1 + d) * ∑ a ∈ range nal, gd d (j, y).2 a * (sw ((j, y).1 + 1 + d) a * (ip (Mu (fG ((j, y).1 + 1 + d) a) ψ.F)) (ψ.pv (eo (j, y)) (φo (j, y)))) = ∑ d ∈ range 3, act (j + 1 + d) * ST d fun x => cf x * (fun x1 x2 => (ψ.γ x1) x2) (Xo j x) (Yo j x)
  rw [sum_comm]; refine rsum fun d hd => ?_
  --> d : ℕ;  hd : d < 3
  --> ⊢ ∑ x ∈ range nV, act ((j, x).1 + 1 + d) * ∑ a ∈ range nal, gd d (j, x).2 a * (sw ((j, x).1 + 1 + d) a * (ip (Mu (fG ((j, x).1 + 1 + d) a) ψ.F)) (ψ.pv (eo (j, x)) (φo (j, x)))) = …
  simp only [← mul_sum, act, sw]; split_ifs
  swap
  --> h✝ : ¬(2 ≤ j + 1 + d ∧ j + 1 + d < 32)
  --> ⊢ ∑ x ∈ range nV, 0 * ∑ x_1 ∈ range nal, gd d x x_1 * (swe (j + 1 + d) x_1 * (ip (Mu (fG (j + 1 + d) x_1) ψ.F)) (ψ.pv (eo (j, x)) (φo (j, x)))) = 0 * ST d fun x => cf x * (ψ.γ (Xo j x)) (Yo j x)
  · simp
  --> h✝ : 2 ≤ j + 1 + d ∧ j + 1 + d < 32
  --> ⊢ ∑ x ∈ range nV, 1 * ∑ x_1 ∈ range nal, gd d x x_1 * (sw0 x_1 * (ip (Mu (fG (j + 1 + d) x_1) ψ.F)) (ψ.pv (eo (j, x)) (φo (j, x)))) = 1 * ST d fun x => cf x * (ψ.γ (Xo j x)) (Yo j x)
  simp only [one_mul, gd, sum_mul, ST, sum_flat]
  --> ⊢ ∑ x ∈ range nV, ∑ x_1 ∈ range nal, ∑ x_2 ∈ range 4, ∑ i ∈ range (npr x_2 d), (if pal (po x_2 d + i) = x_1 then gg (po x_2 d + i) x else 0) * … = ∑ x ∈ range 4, ∑ c ∈ range (npr x d), ∑ k ∈ range 2, cf (2 * po x d + (c * 2 + k)) * (ψ.γ (Xo j (2 * po x d + (c * 2 + k)))) (Yo j (2 * po x d + (c * 2 + k)))
  rw [sum_rot]; refine rsum fun i hi => ?_
  --> i : ℕ;  hi : i < 4
  --> ⊢ ∑ a ∈ range nV, ∑ b ∈ range nal, ∑ i_1 ∈ range (npr i d), (if pal (po i d + i_1) = b then gg (po i d + i_1) a else 0) * (sw0 b * (ip (Mu (fG (j + 1 + d) b) ψ.F)) (ψ.pv (eo (j, a)) (φo (j, a)))) = ∑ c ∈ range (npr i d), ∑ k ∈ range 2, cf (2 * po i d + (c * 2 + k)) * (ψ.γ (Xo j (2 * po i d + (c * 2 + k)))) (Yo j (2 * po i d + (c * 2 + k)))
  rw [sum_rot]; refine rsum fun r hr => ?_
  --> r : ℕ;  hr : r < npr i d
  --> ⊢ ∑ a ∈ range nV, ∑ b ∈ range nal, (if pal (po i d + r) = b then gg (po i d + r) a else 0) * … = ∑ k ∈ range 2, cf (2 * po i d + (r * 2 + k)) * (ψ.γ (Xo j (2 * po i d + (r * 2 + k)))) (Yo j (2 * po i d + (r * 2 + k)))
  obtain ⟨a, b, c, -⟩ := F_pr i hi d hd r hr
  --> a : pal (po i d + r) < nal;  b : phi (po i d + r) = i;  c : pd (po i d + r) = d
  have e (k) : 2 * po i d + (r*2+k) = (po i d + r)*2+k := by ring
  simp only [e]; generalize po i d + r = x at *; subst b
  --> x : ℕ;  a : pal x < nal;  c : pd x = d;  hi : phi x < 4;  hr : r < npr (phi x) d
  --> e : ∀ (k : ℕ), 2 * po (phi x) d + (r * 2 + k) = x * 2 + k
  --> ⊢ ∑ a ∈ range nV, ∑ b ∈ range nal, (if pal x = b then gg x a else 0) * … = ∑ x_1 ∈ range 2, cf (x * 2 + x_1) * (ψ.γ (Xo j (x * 2 + x_1))) (Yo j (x * 2 + x_1))
  simp only [ite_mul, zero_mul, sum_ite_eq, mem_range, a, if_true, sum_range_succ, sum_range_zero, Xo, Yo, cf, cx, cy, sg, fdiv one_lt_two, fdiv two_pos, fmod one_lt_two, fmod two_pos, Nat.sub_zero, Nat.sub_self, cq_sum hi, c, ψ.Mu_pv]
  simp only [map_sum, map_smul, LinearMap.sum_apply, LinearMap.smul_apply, smul_eq_mul, zero_add, mul_sum, ← sum_add_distrib]
  refine rsum fun m _ => ?_
  --> m : ℕ;  x✝ : m < nV
  --> ⊢ gg x m * (sw0 (pal x) * ((ψ.γ (φo (j, m))) ((mu (fG (j + 1 + d) (pal x))) (eo (j, m))) - (ψ.γ (eo (j, m))) ((mu (fG (j + 1 + d) (pal x))) (φo (j, m))))) = -1 * sw0 (pal x) * (gg x m * (ψ.γ (orb j (4 + m))) ((mu (fG (j + 1 + d) (pal x))) (orb j (phi x)))) + (-if 1 = 0 then 1 else -1) * sw0 (pal x) * (gg x m * (ψ.γ (orb j (phi x))) ((mu (fG (j + 1 + d) (pal x))) (orb j (4 + m))))
  by_cases h : hol (4+m) = phi x <;> simp [gg, h, eo, φo]; /-> h : hol (4 + m) = phi x  ⊢ gr x m * (sw0 (pal x) * (… - (ψ.γ (orb j (4 + m))) ((mu (fG (j + 1 + d) (pal x))) (orb j (phi x))))) = -(sw0 (pal x) * (gr x m * (ψ.γ (orb j (4 + m))) ((mu (fG (j + 1 + d) (pal x))) (orb j (phi x))))) + sw0 (pal x) * (gr x m * (ψ.γ (orb j (phi x))) ((mu (fG (j + 1 + d) (pal x))) (orb j (4 + m)))) -/ ring
lemma Vall_eq : Vall = Vsh + ∑ l ∈ range 34, ∑ a ∈ range nal, ((sw l a * ct l a) • fG l a + (-sw l a^2/2) • mu (fG l a) (fG l a)) := by
  ext x; simp only [Vall, Vsh, BI.add_f, BI.sum_f, BI.smul_f, AS, sum_product, ← sum_add_distrib]
  --> x : R3
  --> ⊢ ∑ i ∈ range 34, ∑ i_1 ∈ range NT, tcf i i_1 * BI.f (Go (tex i_1) (cen i 0 (tce i_1))) x = ∑ i ∈ range 34, (∑ i_1 ∈ range 5, ∑ i_2 ∈ range (nsh (spc i_1)), -occ i i_1 * sc (spc i_1) i_2 * BI.f (Go (se (spc i_1) i_2) (At3 (i, i_1))) x + ∑ i_1 ∈ range nal, (sw i i_1 * ct i i_1 * BI.f (fG i i_1) x + -sw i i_1 ^ 2 / 2 * ((mu (fG i i_1)) (fG i i_1)).f x))
  refine rsum fun l _ => ?_
  --> l : ℕ;  x✝ : l < 34
  --> ⊢ ∑ i ∈ range NT, tcf l i * BI.f (Go (tex i) (cen l 0 (tce i))) x = ∑ i ∈ range 5, ∑ i_1 ∈ range (nsh (spc i)), -occ l i * sc (spc i) i_1 * BI.f (Go (se (spc i) i_1) (At3 (l, i))) x + ∑ i ∈ range nal, (sw l i * ct l i * BI.f (fG l i) x + -sw l i ^ 2 / 2 * ((mu (fG l i)) (fG l i)).f x)
  rw [NT, sum_range_add, sum_range_add, sum_flat, add_comm, sum_add_distrib]
  refine congr($(rsum fun a _ => ?_) + ($(rsum fun a ha => ?_) + $(rsum fun a ha => ?_)))
  --> a : ℕ;  x✝ : a < 5
  --> ⊢ ∑ k ∈ range 30, tcf l (nal + nal + (a * 30 + k)) * BI.f (Go (tex (nal + nal + (a * 30 + k))) (cen l 0 (tce (nal + nal + (a * 30 + k))))) x = ∑ i ∈ range (nsh (spc a)), -occ l a * sc (spc a) i * BI.f (Go (se (spc a) i) (At3 (l, a))) x
  · rw [← sum_pos_map (n := 30) (m := nsh (spc a)) (fun i => i) (fun i => i) (by simp) (fun i h => ⟨h.trans_le (F_nsh _ (spc_lt a)), rfl⟩) fun i _ => -occ l a * sc (spc a) i * (Go (se (spc a) i) (At3 (l, a))).f x]
    --> ⊢ … = ∑ i ∈ range 30, if i < nsh (spc a) then … else 0
    refine rsum fun i hi => ?_
    --> i : ℕ;  hi : i < 30
    --> ⊢ tcf l (nal + nal + (a * 30 + i)) * BI.f (Go (tex (nal + nal + (a * 30 + i))) (cen l 0 (tce (nal + nal + (a * 30 + i))))) x = …
    unfold tcf tex tce
    simp only [show ¬ nal + nal + (a*30+i) < nal by omega, show ¬ nal + nal + (a*30+i) < nal + nal by omega, if_false, Nat.add_sub_cancel_left, fdiv hi, fmod hi, acf, ite_mul, zero_mul, At3]
  --> a : ℕ;  ha : a < nal
  --> ⊢ tcf l a * BI.f (Go (tex a) (cen l 0 (tce a))) x = sw l a * ct l a * BI.f (fG l a) x
  · unfold tce; /-> ⊢ tcf l a * BI.f (Go (tex a) (cen l 0 fun d => if a < nal then ap a d else if a < nal + nal then ap (a - nal) d else atp ((a - (nal + nal)) / 30) d)) x = sw l a * ct l a * BI.f (fG l a) x -/ simp [tcf, tex, ha, fG]
  --> a : ℕ;  ha : a < nal
  --> ⊢ tcf l (nal + a) * BI.f (Go (tex (nal + a)) (cen l 0 (tce (nal + a)))) x = -sw l a ^ 2 / 2 * ((mu (fG l a)) (fG l a)).f x
  · unfold tce; simp [tcf, tex, ha, fG, Go_f, ae_pos ha, G3_eq, ← Real.exp_add]; left; /-> ⊢ -(2 * Numerics.ae a * d2 x (cen l 0 fun d => ap a d)) = -(Numerics.ae a * d2 x (cen l 0 (ap a))) + -(Numerics.ae a * d2 x (cen l 0 (ap a))) -/ ring

def Cχ (j : ℕ) : Orb := ∑ i ∈ range 4, xc i • Go (xe i) (cen (j+2) 0 (atp 0))
def Uo (j a : ℕ) : Orb := ∑ i ∈ range 4, uc a i • Go (ue a i) (cen (j+2) 0 (ux a i))
lemma ue_pos {a i} (ha : a < npa) (hi : i < 4) : 0 < ue a i := add_pos (ae_pos (ha.trans_le F_w.1)) (F_core.1 i hi)
lemma gp_cen (a b l p q d) : gp a (cen l 0 p d) b (cen l 0 q d) = gp a (un d * p d) b (un d * q d) := by
  simp only [gp, g1, cen, rel]; congr 2
  --> ⊢ ((un ↑d * if ↑d = 0 then q ↑d + (↑l - ↑0) * 200400 else if ↑d = 1 then q ↑d else sg (l + 0) * q ↑d) - un ↑d * if ↑d = 0 then p ↑d + (↑l - ↑0) * 200400 else if ↑d = 1 then p ↑d else sg (l + 0) * p ↑d) ^ 2 = (un ↑d * q ↑d - un ↑d * p ↑d) ^ 2
  rcases sg_or (l+0) with h | h <;> rw [h] <;> split_ifs <;> ring
lemma Uo_eq {a} (ha : a < npa) (j) : mu (fG (j+2) a) (Cχ j) = Uo j a := by
  ext x; simp only [mu_f, Cχ, Uo, BI.sum_f, BI.smul_f, mul_sum]; refine rsum fun i hi => ?_
  --> x : R3;  i : ℕ;  hi : i < 4
  --> ⊢ BI.f (fG (j + 2) a) x * (xc i * BI.f (Go (xe i) (cen (j + 2) 0 (atp 0))) x) = uc a i * BI.f (Go (ue a i) (cen (j + 2) 0 (ux a i))) x
  have p := ue_pos ha hi
  --> p : 0 < ue a i
  rw [fG, Go_f (ae_pos (ha.trans_le F_w.1)), Go_f (F_core.1 i hi), Go_f p, mul_left_comm, G3_mul p, uc, prod_range, mul_assoc]
  --> ⊢ xc i * ((∏ d, gp (Numerics.ae a) (cen (j + 2) 0 (ap a) d) (xe i) (cen (j + 2) 0 (atp 0) d)) * G3 (Numerics.ae a + xe i) (fun d => gmid (Numerics.ae a) (cen (j + 2) 0 (ap a) d) (xe i) (cen (j + 2) 0 (atp 0) d)) x) = xc i * ((∏ i_1, gp (Numerics.ae a) (un ↑i_1 * ap a ↑i_1) (xe i) (un ↑i_1 * atp 0 ↑i_1)) * G3 (ue a i) (cen (j + 2) 0 (ux a i)) x)
  simp only [gp_cen, ue] at p ⊢; congr 3; ext d
  --> p : 0 < Numerics.ae a + xe i;  d : Fin 3
  --> ⊢ gmid (Numerics.ae a) (cen (j + 2) 0 (ap a) d) (xe i) (cen (j + 2) 0 (atp 0) d) = cen (j + 2) 0 (ux a i) d
  simp only [gmid, cen, rel, ux]; split_ifs <;> field_simp; /-> h✝ : ↑d = 0  ⊢ un ↑d * (Numerics.ae a * (ap a ↑d + (↑(j + 2) - ↑0) * 200400) + xe i * (atp 0 ↑d + (↑(j + 2) - ↑0) * 200400)) = un ↑d * (Numerics.ae a * ap a ↑d + xe i * atp 0 ↑d + (↑(j + 2) - ↑0) * 200400 * (Numerics.ae a + xe i)) -/ ring
lemma ip_UU {a b} (ha : a < npa) (hb : b < npa) (j) : ip (Uo j a) (Uo j b) = uu a b := by
  rw [Uo, Uo, ip_sums]; refine rsum fun i hi => rsum fun k hk => ?_
  --> i : ℕ;  hi : i < 4;  k : ℕ;  hk : k < 4
  --> ⊢ uc a i * (ip (Go (ue a i) (cen (j + 2) 0 (ux a i)))) (Go (ue b k) (cen (j + 2) 0 (ux b k))) * uc b k = uc a i * uc b k * ∏ d ∈ range 3, ov (ue a i) (un d * ux a i d) (ue b k) (un d * ux b k d)
  simp only [ip_Go (ue_pos ha hi) (ue_pos hb hk), ov, gp_cen, prod_range]; /-> ⊢ (uc a i * ∏ d, gp (ue a i) (un ↑d * ux a i ↑d) (ue b k) (un ↑d * ux b k ↑d) * √(Real.pi / (ue a i + ue b k))) * uc b k = uc a i * uc b k * ∏ d, gp (ue a i) (un ↑d * ux a i ↑d) (ue b k) (un ↑d * ux b k ↑d) * √(Real.pi / (ue a i + ue b k)) -/ ring
lemma ip_UC {a} (ha : a < npa) (j) : ip (Uo j a) (Cχ j) = um a := by
  rw [Uo, Cχ, ip_sums]; refine rsum fun i hi => rsum fun k hk => ?_
  --> i : ℕ;  hi : i < 4;  k : ℕ;  hk : k < 4
  --> ⊢ uc a i * (ip (Go (ue a i) (cen (j + 2) 0 (ux a i)))) (Go (xe k) (cen (j + 2) 0 (atp 0))) * xc k = uc a i * xc k * ∏ d ∈ range 3, ov (ue a i) (un d * ux a i d) (xe k) (un d * atp 0 d)
  simp only [ip_Go (ue_pos ha hi) (F_core.1 k hk), ov, gp_cen, prod_range]; /-> ⊢ (uc a i * ∏ d, gp (ue a i) (un ↑d * ux a i ↑d) (xe k) (un ↑d * atp 0 ↑d) * √(Real.pi / (ue a i + xe k))) * xc k = uc a i * xc k * ∏ d, gp (ue a i) (un ↑d * ux a i ↑d) (xe k) (un ↑d * atp 0 ↑d) * √(Real.pi / (ue a i + xe k)) -/ ring
lemma ip_oU {a} (ha : a < npa) (j t) : ip (orb j (tp t)) (Uo j a) = uo a t := by
  rw [orb_wv, ip_wv]; refine rsum fun e _ => rsum fun f hf => congrArg (tf t e f * ·) ?_
  --> e : ℕ;  x✝ : e < 5;  f : ℕ;  hf : f < NC  ⊢ (ip (Bf (j + e) f)) (Uo j a) = uf a e f
  simp only [Uo, map_sum, map_smul]; refine rsum fun i hi => congrArg (uc a i * ·) ?_
  --> i : ℕ;  hi : i < 4
  --> ⊢ (ip (Bf (j + e) f)) (Go (ue a i) (cen (j + 2) 0 (ux a i))) = sv (fc f) * ∏ d ∈ range 3, ∑ j ∈ range (dn f d + 1), lc (dn f d) j * uj a i e d (li (fc f) d) j
  have hc := bw_pos (F_dof f hf).2.1
  --> hc : ∀ (d : Fin 3), 0 < bw (fc f) d
  simp only [ip_Bf hf, mm, pull, Go_f (ue_pos ha hi), G3_pl, mul_left_comm _ (sv _), I3_mul]
  --> ⊢ (sv (fc f) * I3 fun t => P3 (dν f) t * G3 (ue a i) (cen (j + 2) (j + e) (ux a i)) (lf (fc f) t)) = …
  rw [cen_shift (l' := 2) (s' := e) (by omega), prod_range]; congr 1
  --> ⊢ (I3 fun t => P3 (dν f) t * G3 (ue a i) (cen 2 e (ux a i)) (lf (fc f) t)) = ∏ i_1, ∑ j ∈ range (dn f ↑i_1 + 1), lc (dn f ↑i_1) j * uj a i e (↑i_1) (li (fc f) ↑i_1) j
  refine (I3_congr fun t => ?_).trans ((I3_prod fun d t => pv (dn f d) t * g1 (ura a i d (li (fc f) d)) (urc a i e d (li (fc f) d)) t).trans (prod_congr rfl fun d _ => ?_))
  --> t : R3
  --> ⊢ … = ∏ d, pv (dn f ↑d) (t d) * g1 (ura a i (↑d) (li (fc f) ↑d)) (urc a i e (↑d) (li (fc f) ↑d)) (t d)
  · simp only [G3, aff, g1_aff (hc _), prod_mul_distrib]; /-> ⊢ P3 (dν f) t * ∏ x, g1 (ue a i * bw (fc f) x ^ 2) ((cen 2 e (ux a i) x - bo (fc f) x) / bw (fc f) x) (t x) = (∏ x, pv (dn f ↑x) (t x)) * ∏ x, g1 (ura a i (↑x) (li (fc f) ↑x)) (urc a i e (↑x) (li (fc f) ↑x)) (t x) -/ rfl
  --> d : Fin 3;  x✝ : d ∈ univ
  --> ⊢ (I1 fun t => pv (dn f ↑d) t * g1 (ura a i (↑d) (li (fc f) ↑d)) (urc a i e (↑d) (li (fc f) ↑d)) t) = ∑ j ∈ range (dn f ↑d + 1), lc (dn f ↑d) j * uj a i e (↑d) (li (fc f) ↑d) j
  simp only [uj, uz, gmr_eq (show 0 < ura a i d (li (fc f) d) from mul_pos (ue_pos ha hi) (pow_pos (hc d) 2))]
  --> ⊢ … = ∑ x ∈ range (dn f ↑d + 1), lc (dn f ↑d) x * I1 fun t => t ^ x * g1 (ura a i (↑d) (li (fc f) ↑d)) (urc a i e (↑d) (li (fc f) ↑d)) t
  exact I1_lin _ _ _ (by fun_prop) fun t => by rw [pv]; /-> t : ℝ  ⊢ (∑ k ∈ range (dn f ↑d + 1), lc (dn f ↑d) k * t ^ k) * … = ∑ i_1 ∈ range (dn f ↑d + 1), lc (dn f ↑d) i_1 * (t ^ i_1 * …) -/ sexp
def Fam (j n : ℕ) : Orb := if n < npa then Uo j n else orb j (tp (n - npa))
def cv (j : ℕ) (c : ℕ → ℝ) : Orb := ∑ n ∈ range NG, c n • Fam j n
lemma ip_Fam (j m n) : ip (Fam j m) (Fam j n) = GF m n := by
  unfold Fam GF; split_ifs with a b b
  --> a : m < npa;  b : n < npa  ⊢ (ip (Uo j m)) (Uo j n) = uu m n
  · exact ip_UU a b j
  --> a : m < npa;  b : ¬n < npa  ⊢ (ip (Uo j m)) (orb j (tp (n - npa))) = uo m (n - npa)
  · rw [ip_comm, ip_oU a]
  --> a : ¬m < npa;  b : n < npa  ⊢ (ip (orb j (tp (m - npa)))) (Uo j n) = uo n (m - npa)
  · rw [ip_oU b]
  --> a : ¬m < npa;  b : ¬n < npa
  --> ⊢ (ip (orb j (tp (m - npa)))) (orb j (tp (n - npa))) = SS 3 (tp (m - npa)) (tp (n - npa))
  · rw [ip_orb (by omega)]; /-> ⊢ SS (j + 3 - j) (tp (m - npa)) (tp (n - npa)) = SS 3 (tp (m - npa)) (tp (n - npa)) -/ simp
lemma ip_cv (j c) : ip (cv j c) (cv j c) = qf NG GF c := by rw [cv, ip_sums]; /-> ⊢ ∑ i ∈ range NG, ∑ j_1 ∈ range NG, c i * (ip (Fam j i)) (Fam j j_1) * c j_1 = qf NG GF c -/ simp only [ip_Fam, qf]
lemma cv_sub (j) (a b : ℕ → ℝ) : cv j (fun n => a n - b n) = cv j a - cv j b := by simp [cv, sub_smul]
lemma cv_mul (j c) (a : ℕ → ℝ) : cv j (fun n => c * a n) = c • cv j a := by simp [cv, mul_smul, smul_sum]
lemma cv_sum (j N) (a : ℕ → ℕ → ℝ) : cv j (fun n => ∑ i ∈ range N, a i n) = ∑ i ∈ range N, cv j (a i) := by simp only [cv, sum_smul]; /-> ⊢ ∑ x ∈ range NG, ∑ i ∈ range N, a i x • Fam j x = ∑ i ∈ range N, ∑ n ∈ range NG, a i n • Fam j n -/ exact sum_comm
lemma cv_ind (j) {a} (h : a < NG) : cv j (fun n => ind n a) = Fam j a := by simp [cv, ind, h]
lemma core_le (j) : EP * ψ.n0 + QP (ψ.γ · ·) j ≤ ∑ a ∈ range npa, wp a * ψ.pair (fG (j+2) a) := by
  have h1 := orb_one (i := 0) (by omega) j
  --> h1 : (ip (orb j 0)) (orb j 0) = 1
  have f0 : Fam j npa = orb j 0 := by simp [Fam, tp]
  unfold QP; generalize orb j 0 = φ at *
  --> φ : Orb;  h1 : (ip φ) φ = 1;  f0 : Fam j npa = φ
  --> ⊢ EP * ψ.n0 + (lam * (fun x1 x2 => (ψ.γ x1) x2) φ φ - ∑ t ∈ range nT, (fun x1 x2 => (ψ.γ x1) x2) (orb j (NP + t)) (orb j (NP + t))) ≤ …
  have U (a) (ha : a < npa) : cv j (fun n => ind n a) = Uo j a := by rw [cv_ind j (by unfold NG; omega), Fam, if_pos ha]
  have D (a) (ha : a < npa) : cv j (dc a) = Uo j a - cv j (qc a) - pp a • φ := by
    unfold dc; /-> ⊢ (cv j fun n => ind n a - qc a n - pp a * ind n npa) = Uo j a - cv j (qc a) - pp a • φ -/ rw [cv_sub, cv_sub, cv_mul, U a ha, cv_ind j (by unfold NG; omega), f0]
  have O (a) (ha : a < npa) : ip (cv j (dc a)) φ = 0 := by
    rw [D a ha, ← U a ha, ← cv_sub, map_sub, LinearMap.sub_apply, map_smul, LinearMap.smul_apply, h1, cv, ip_lin, ← f0]
    --> ⊢ ∑ i ∈ range NG, (ind i a - qc a i) * (ip (Fam j i)) (Fam j npa) - pp a • 1 = 0
    simp only [ip_Fam, pp]; /-> ⊢ ∑ x ∈ range NG, (ind x a - qc a x) * GF x npa - (∑ x ∈ range NG, (ind x a - qc a x) * GF x npa) • 1 = 0 -/ simp
  have Q (a) : cv j (qc a) = ∑ t ∈ range nT, pc a t • orb j (NP+t) := by
    unfold qc; rw [cv_sum]; refine sum_congr rfl fun t ht => ?_
    --> t : ℕ;  ht : t ∈ range nT  ⊢ (cv j fun n => pc a t * ind n (npa + 1 + t)) = pc a t • orb j (NP + t)
    rw [cv_mul, cv_ind j (by simpa [NG] using ht)]; /-> ⊢ pc a t • Fam j (npa + 1 + t) = pc a t • orb j (NP + t) -/ simp [Fam, tp, add_assoc]
  have S : cv j Sc = ∑ a ∈ range npa, (wp a * sig a * pp a) • cv j (dc a) := by unfold Sc; /-> ⊢ (cv j fun n => ∑ a ∈ range npa, wp a * sig a * pp a * dc a n) = … -/ simp only [cv_sum, cv_mul]
  have Y (t) : cv j (Yc t) = ∑ a ∈ range npa, (wp a * sig a * pc a t) • ((2:ℝ) • Uo j a - cv j (qc a)) := by
    unfold Yc; simp only [cv_sum, cv_mul, cv_sub]; /-> ⊢ ∑ x ∈ range npa, (wp x * sig x * pc x t) • ((2 • cv j fun n => ind n x) - cv j (qc x)) = … -/ exact sum_congr rfl fun a ha => by rw [U a (mem_range.1 ha)]
  obtain ⟨B, hB⟩ : ∃ B : Orb →ₗ[ℝ] Orb →ₗ[ℝ] ℝ, ∀ x y, ψ.β φ x y + ψ.β φ y x = B x y := ⟨ψ.β φ + (ψ.β φ).flip, by simp⟩
  have a (a) (ha : a < npa) : wp a * (2 * sig a * pp a^2 - sig a^2 * um a^2) * ψ.β φ φ φ - wp a * sig a * qf NG GF (dc a) * (k1/2 * (2*ψ.n0 - ψ.γ φ φ) + ψ.n0/k1)
      + wp a * sig a * pp a * B (cv j (dc a)) φ * 2 + wp a * sig a * B (cv j (qc a)) ((2:ℝ) • Uo j a - cv j (qc a)) ≤ wp a * ψ.pair (fG (j+2) a) := by
    have p := ψ.pair_P (f := fG (j+2) a) (fun x => by rw [fG, Go_f (ae_pos (ha.trans_le F_w.1))]; exact (G3_pos ..).le) (Cχ j) φ (sig a)
    --> p : 2 * sig a * ((ψ.β φ) ((mu (fG (j + 2) a)) (Cχ j))) ((mu (fG (j + 2) a)) (Cχ j)) - sig a ^ 2 * (ip ((mu (fG (j + 2) a)) (Cχ j))) (Cχ j) ^ 2 * ((ψ.β φ) φ) φ ≤ ψ.pair (fG (j + 2) a)
    have q := ψ.β_hole h1 (O a ha) (cv j (dc a)) F_core.2.2.1
    --> q : 0 ≤ ((ψ.β φ) (cv j (dc a))) (cv j (dc a)) + ((ψ.β φ) (cv j (dc a))) (cv j (dc a)) + k1 / 2 * (ip (cv j (dc a))) (cv j (dc a)) * (2 * ψ.n0 - (ψ.γ φ) φ) + (ip (cv j (dc a))) (cv j (dc a)) * ψ.n0 / k1
    rw [ip_cv] at q
    --> q : 0 ≤ … + k1 / 2 * qf NG GF (dc a) * (2 * ψ.n0 - (ψ.γ φ) φ) + qf NG GF (dc a) * ψ.n0 / k1
    rw [Uo_eq ha, ip_UC ha] at p
    --> p : 2 * sig a * ((ψ.β φ) (Uo j a)) (Uo j a) - sig a ^ 2 * um a ^ 2 * ((ψ.β φ) φ) φ ≤ ψ.pair (fG (j + 2) a)
    rw [show Uo j a = cv j (dc a) + cv j (qc a) + pp a • φ by rw [D a ha]; abel] at p ⊢
    --> p : 2 * sig a * ((ψ.β φ) (cv j (dc a) + cv j (qc a) + pp a • φ)) (cv j (dc a) + cv j (qc a) + pp a • φ) - … ≤ ψ.pair (fG (j + 2) a)
    --> ⊢ … + wp a * sig a * (B (cv j (qc a))) (2 • (cv j (dc a) + cv j (qc a) + pp a • φ) - cv j (qc a)) ≤ wp a * ψ.pair (fG (j + 2) a)
    simp only [← hB, map_add, map_sub, map_smul, LinearMap.add_apply, LinearMap.sub_apply, LinearMap.smul_apply, smul_eq_mul] at p ⊢
    --> p : 2 * sig a * (((ψ.β φ) (cv j (dc a))) (cv j (dc a)) + ((ψ.β φ) (cv j (qc a))) (cv j (dc a)) + pp a * ((ψ.β φ) φ) (cv j (dc a)) + (((ψ.β φ) (cv j (dc a))) (cv j (qc a)) + ((ψ.β φ) (cv j (qc a))) (cv j (qc a)) + pp a * ((ψ.β φ) φ) (cv j (qc a))) + pp a * (((ψ.β φ) (cv j (dc a))) φ + ((ψ.β φ) (cv j (qc a))) φ + pp a * ((ψ.β φ) φ) φ)) - … ≤ ψ.pair (fG (j + 2) a)
    --> ⊢ (long)
    have := F_w.2.1 a ha; have := F_core.2.1 a ha
    --> this✝ : 0 ≤ wp a;  this : 0 ≤ sig a  ⊢ (long)
    linear_combination wp a * (p + sig a * q)
  replace a := rle a
  --> a : ∑ i ∈ range npa, (wp i * (2 * sig i * pp i ^ 2 - sig i ^ 2 * um i ^ 2) * ((ψ.β φ) φ) φ - wp i * sig i * qf NG GF (dc i) * … + wp i * sig i * pp i * (B (cv j (dc i))) φ * 2 + wp i * sig i * (B (cv j (qc i))) (2 • Uo j i - cv j (qc i))) ≤ ∑ i ∈ range npa, wp i * ψ.pair (fG (j + 2) i)
  simp only [sum_add_distrib, sum_sub_distrib, ← sum_mul] at a
  --> a : (∑ i ∈ range npa, …) * ((ψ.β φ) φ) φ - (∑ i ∈ range npa, wp i * sig i * qf NG GF (dc i)) * … + (∑ i ∈ range npa, …) * 2 + ∑ x ∈ range npa, wp x * sig x * (B (cv j (qc x))) (2 • Uo j x - cv j (qc x)) ≤ …
  have e : ∑ a ∈ range npa, wp a * sig a * B (cv j (qc a)) ((2:ℝ) • Uo j a - cv j (qc a)) = ∑ t ∈ range nT, B (orb j (NP+t)) (cv j (Yc t)) := by
    simp only [Y, map_sum]; rw [sum_comm]; refine rsum fun a _ => ?_
    --> a : ℕ;  x✝ : a < npa
    --> ⊢ … = ∑ x ∈ range nT, (B (orb j (NP + x))) ((wp a * sig a * pc a x) • (2 • Uo j a - cv j (qc a)))
    generalize (2:ℝ) • Uo j a - cv j (qc a) = y
    --> y : Orb
    --> ⊢ wp a * sig a * (B (cv j (qc a))) y = ∑ x ∈ range nT, (B (orb j (NP + x))) ((wp a * sig a * pc a x) • y)
    simp [Q]; /-> ⊢ wp a * sig a * ∑ x ∈ range nT, pc a x * (B (orb j (NP + x))) y = ∑ x ∈ range nT, wp a * sig a * pc a x * (B (orb j (NP + x))) y -/ sexp
  rw [e, ← gam, show ∑ a ∈ range npa, wp a * sig a * qf NG GF (dc a) = td from rfl, show ∑ a ∈ range npa, wp a * sig a * pp a * B (cv j (dc a)) φ = B (cv j Sc) φ by simp [S]] at a
  --> a : gam * ((ψ.β φ) φ) φ - td * … + (B (cv j Sc)) φ * 2 + ∑ t ∈ range nT, (B (orb j (NP + t))) (cv j (Yc t)) ≤ …
  have b := ψ.β_hole (x := cv j Sc) h1 (by rw [S, ip_lin]; exact sum_eq_zero fun a ha => by rw [O a (mem_range.1 ha), mul_zero]) φ F_core.2.2.2
  --> b : 0 ≤ ((ψ.β φ) (cv j Sc)) φ + ((ψ.β φ) φ) (cv j Sc) + k2 / 2 * (ip (cv j Sc)) (cv j Sc) * (2 * ψ.n0 - (ψ.γ φ) φ) + (ip φ) φ * ψ.n0 / k2
  rw [hB, h1, ip_cv, show qf NG GF Sc = Sn from rfl] at b
  --> b : 0 ≤ (B (cv j Sc)) φ + k2 / 2 * Sn * (2 * ψ.n0 - (ψ.γ φ) φ) + 1 * ψ.n0 / k2
  have c := sum_nonneg (s := range nT) fun t _ => ψ.β_part h1 (orb j (NP+t)) (cv j (Yc t))
  --> c : 0 ≤ ∑ i ∈ range nT, (((ψ.β φ) (orb j (NP + i))) (cv j (Yc i)) + ((ψ.β φ) (cv j (Yc i))) (orb j (NP + i)) + (ψ.γ (orb j (NP + i))) (orb j (NP + i)) + ψ.n0 / 2 * (ip (cv j (Yc i))) (cv j (Yc i)))
  simp only [hB, ip_cv] at c
  --> c : 0 ≤ ∑ x ∈ range nT, ((B (orb j (NP + x))) (cv j (Yc x)) + (ψ.γ (orb j (NP + x))) (orb j (NP + x)) + ψ.n0 / 2 * qf NG GF (Yc x))
  rw [sum_add_distrib, sum_add_distrib, ← mul_sum, show ∑ t ∈ range nT, qf NG GF (Yc t) = Yn from rfl] at c
  --> c : 0 ≤ ∑ x ∈ range nT, (B (orb j (NP + x))) (cv j (Yc x)) + ∑ x ∈ range nT, … + ψ.n0 / 2 * Yn
  have := F_gam
  --> this : 0 ≤ gam
  simp only [EP, lam]; /-> ⊢ (gam - 2 * (gam + td * k1 / 2 + k2 * Sn) - td / k1 - 2 / k2 - Yn / 2) * ψ.n0 + ((gam + td * k1 / 2 + k2 * Sn) * (ψ.γ φ) φ - ∑ x ∈ range nT, (ψ.γ (orb j (NP + x))) (orb j (NP + x))) ≤ … -/ linear_combination a + 2 * b + c + gam * ψ.β_self h1
lemma many_body : ip (Mu Vall ψ.F) ψ.F + QX (ψ.γ · ·) + QC (ψ.γ · ·) + ∑ j ∈ range 30, QP (ψ.γ · ·) j + (30 * EP - Ect) * ψ.n0 ≤ ip (Mu Vsh ψ.F) ψ.F + ∑ l ∈ range 34, ∑ a ∈ range nal, wm (al a) * ψ.pair (fG l a) := by
  have a := rle (n := 34) fun l _ => rle (n := nal) fun a _ => (ψ.pair_G (fG l a) (sw l a) (ct l a) (Gv ψ l a)).resolve_right (by simp [Gv, ψ.ip_pv])
  --> a : ∑ i ∈ range 34, ∑ i_1 ∈ range nal, (sw i i_1 * ct i i_1 * (ip (Mu (fG i i_1) ψ.F)) ψ.F + -sw i i_1 ^ 2 / 2 * (ip (Mu ((mu (fG i i_1)) (fG i i_1)) ψ.F)) ψ.F - ct i i_1 ^ 2 / 2 * ψ.n0 + sw i i_1 * (ip (Mu (fG i i_1) ψ.F)) (Gv ψ i i_1) - (ip (Gv ψ i i_1)) (Gv ψ i i_1) / 2) ≤ ∑ i ∈ range 34, ∑ i_1 ∈ range nal, (sw i i_1 ^ 2 * ψ.pair (fG i i_1) + 0)
  obtain ⟨L, hL⟩ : ∃ L : Orb →ₗ[ℝ] ℝ, ∀ f, ip (Mu f ψ.F) ψ.F = L f := ⟨ip.flip ψ.F ∘ₗ ⟨⟨fun f => Mu f ψ.F, by intros; ext; simp only [Mu_f, BI.add_f, sum_add_distrib, add_mul]⟩, by intros; ext; simp [Mu_f, ← mul_sum, mul_assoc]⟩, by simp⟩
  simp only [sum_add_distrib, sum_sub_distrib, com_eq, hL, add_zero, ← sum_mul] at a ⊢
  --> a : (∑ x ∈ range 34, ∑ x_1 ∈ range nal, sw x x_1 * ct x x_1 * L (fG x x_1) + ∑ x ∈ range 34, ∑ x_1 ∈ range nal, -sw x x_1 ^ 2 / 2 * L ((mu (fG x x_1)) (fG x x_1)) - (∑ i ∈ range 34, ∑ i_1 ∈ range nal, ct i i_1 ^ 2 / 2) * ψ.n0 + QC fun x1 x2 => (ψ.γ x1) x2) - ∑ x ∈ range 34, ∑ x_1 ∈ range nal, (ip (Gv ψ x x_1)) (Gv ψ x x_1) / 2 ≤ ∑ x ∈ range 34, ∑ x_1 ∈ range nal, sw x x_1 ^ 2 * ψ.pair (fG x x_1)
  --> ⊢ ((L Vall + QX fun x1 x2 => (ψ.γ x1) x2) + QC fun x1 x2 => (ψ.γ x1) x2) + … + (30 * EP - Ect) * ψ.n0 ≤ L Vsh + …
  rw [← Ect] at a; simp only [← sum_div] at a
  --> a : (… - Ect * ψ.n0 + QC fun x1 x2 => (ψ.γ x1) x2) - (∑ i ∈ range 34, ∑ i_1 ∈ range nal, (ip (Gv ψ i i_1)) (Gv ψ i i_1)) / 2 ≤ …
  simp only [Vall_eq, map_add, map_sum, map_smul, smul_eq_mul, sum_add_distrib]
  --> ⊢ ((L Vsh + (∑ x ∈ range 34, ∑ x_1 ∈ range nal, sw x x_1 * ct x x_1 * L (fG x x_1) + ∑ x ∈ range 34, ∑ x_1 ∈ range nal, -sw x x_1 ^ 2 / 2 * L ((mu (fG x x_1)) (fG x x_1))) + QX fun x1 x2 => (ψ.γ x1) x2) + QC fun x1 x2 => (ψ.γ x1) x2) + … + (30 * EP - Ect) * ψ.n0 ≤ …
  have b := rle (n := 30) fun j _ => core_le ψ j
  --> b : ∑ i ∈ range 30, (EP * ψ.n0 + QP (fun x1 x2 => (ψ.γ x1) x2) i) ≤ ∑ i ∈ range 30, ∑ a ∈ range npa, wp a * ψ.pair (fG (i + 2) a)
  rw [sum_add_distrib, sum_const, card_range, nsmul_eq_mul, Nat.cast_ofNat] at b
  --> b : 30 * (EP * ψ.n0) + ∑ x ∈ range 30, QP (fun x1 x2 => (ψ.γ x1) x2) x ≤ …
  have c := rle fun l hl => rle fun a ha => mul_le_mul_of_nonneg_right (F_w.2.2 l hl a ha) (show 0 ≤ ψ.pair (fG l a) by
    simpa using ψ.pair_P (f := fG l a) (fun x => by rw [fG, Go_f (ae_pos ha)]; exact (G3_pos ..).le) 0 0 0)
  --> c : ∑ i ∈ range 34, ∑ i_1 ∈ range nal, (sw i i_1 ^ 2 + act i * if i_1 < npa then wp i_1 else 0) * ψ.pair (fG i i_1) ≤ ∑ i ∈ range 34, ∑ i_1 ∈ range nal, wm (al i_1) * ψ.pair (fG i i_1)
  have d (G : ℕ → ℝ) : ∑ l ∈ range 34, act l * G l = ∑ k ∈ range 30, G (k+2) := by simp [sum_range_succ, act]
  have e (G : ℕ → ℝ) := sum_pos_map (n := nal) (m := npa) (fun i => i) (fun i => i) (by simp) (fun i h => ⟨h.trans_le F_w.1, rfl⟩) fun i _ => G i
  --> e : ∀ (G : ℕ → ℝ), (∑ i ∈ range nal, if i < npa then G i else 0) = ∑ a ∈ range npa, G a
  simp only [add_mul, sum_add_distrib, mul_assoc, ← mul_sum, d, ite_mul, zero_mul, e] at c
  --> c : ∑ x ∈ range 34, ∑ x_1 ∈ range nal, sw x x_1 ^ 2 * ψ.pair (fG x x_1) + ∑ k ∈ range 30, ∑ a ∈ range npa, wp a * ψ.pair (fG (k + 2) a) ≤ …
  linarith only [a, b, c, bos_le ψ]

/-! ## The one-body inequality for the whole chain -/
lemma sum_win {j} (hj : j < 30) (F : ℕ → ℝ) : ∑ a ∈ range (34*nK), (if j*nK ≤ a ∧ a < j*nK+KW then F a else 0) = ∑ m ∈ range KW, F (j*nK+m) := by
  have := Nat.mul_le_mul_right nK (Nat.le_of_lt_succ hj)
  --> this : j * nK ≤ 29 * nK
  rw [← sum_filter, show filter _ _ = Ico (j*nK) (j*nK+KW) by ext; simp only [mem_filter, mem_range, mem_Ico]; have : KW = 5*nK := rfl; omega, sum_Ico_eq_sum_range, Nat.add_sub_cancel_left]
lemma HW_eq (u) : qf (34*nK) HW (fun a => ip (gb a) u) = ∑ j ∈ range 30, ∑ k ∈ range 30, bf u j k (HB j k) := by
  unfold HW; rw [qf_sum]; refine rsum fun j hj => ?_
  --> j : ℕ;  hj : j < 30
  --> ⊢ (qf (34 * nK) (fun a b => if j * nK ≤ a ∧ a < j * nK + KW then ∑ k ∈ range 30, if k * nK ≤ b ∧ b < k * nK + KW then HB j k (a - j * nK) (b - k * nK) else 0 else 0) fun a => (ip (gb a)) u) = ∑ k ∈ range 30, bf u j k (HB j k)
  simp only [qf, mul_ite, ite_mul, mul_zero, zero_mul, sum_ite_irrel, sum_const_zero, sum_win hj, mul_sum, sum_mul]
  --> ⊢ (∑ m ∈ range KW, ∑ x ∈ range (34 * nK), ∑ x_1 ∈ range 30, if x_1 * nK ≤ x ∧ x < x_1 * nK + KW then (ip (gb (j * nK + m))) u * HB j x_1 (j * nK + m - j * nK) (x - x_1 * nK) * (ip (gb x)) u else 0) = ∑ k ∈ range 30, bf u j k (HB j k)
  rw [sum_rot]; refine rsum fun k hk => ?_
  --> k : ℕ;  hk : k < 30
  --> ⊢ (∑ a ∈ range KW, ∑ b ∈ range (34 * nK), if k * nK ≤ b ∧ b < k * nK + KW then (ip (gb (j * nK + a))) u * HB j k (j * nK + a - j * nK) (b - k * nK) * (ip (gb b)) u else 0) = bf u j k (HB j k)
  simp only [sum_win hk, Nat.add_sub_cancel_left, bf, bt']
lemma HW_le {u} (h : Nice u) : qf (34*nK) HW (fun a => ip (gb a) u) ≤ QX (ip · u * ip · u) + QC (ip · u * ip · u) + QD (ip · u * ip · u) + ∑ j ∈ range 30, QP (ip · u * ip · u) j + ∑ s ∈ range 34, ∑ c ∈ range nlf, Rm (us u.f 0 s) c := by
  grw [← cost_le h]
  --> ⊢ … ≤ … + ∑ j ∈ range 30, ∑ d ∈ range 3, act (j + 1 + d) * ST d (cost u j)
  simp only [HW_eq, QX, QC, QD, ← sum_add_distrib (s := range 30)]
  refine rle fun j hj => ?_
  --> j : ℕ;  hj : j < 30
  --> ⊢ ∑ k ∈ range 30, bf u j k (HB j k) ≤ (∑ x ∈ range 30, bd j x * ∑ x_1 ∈ range NP, ∑ x_2 ∈ range NP, X1 (x + 3 - j) x_1 x_2 * ((ip (orb j x_1)) u * (ip (orb x x_2)) u) + ∑ x ∈ range 3, act (j + 1 + x) * ST x fun x => cf x * ((ip (Xo j x)) u * (ip (Yo j x)) u)) + ∑ x ∈ range NP, 1 / (4 * tA (pat j) x) * ((ip (dA j (pat j) x)) u * (ip (dA j (pat j) x)) u) + … + …
  have a (k) : bf u j k (HB j k) = bd j k * bf u j k (H1 (k+3-j)) + ind k j * bf u j k fun m n => H3 m n + H2 (pat j) m n := by
    simp only [bf, mul_sum, ← sum_add_distrib]; refine rsum fun m _ => rsum fun n _ => ?_
    --> m : ℕ;  x✝¹ : m < KW;  n : ℕ;  x✝ : n < KW
    --> ⊢ bt' u j m * HB j k m n * bt' u k n = bd j k * (bt' u j m * H1 (k + 3 - j) m n * bt' u k n) + ind k j * (bt' u j m * (H3 m n + H2 (pat j) m n) * bt' u k n)
    rw [ind_comm]; unfold HB bd ind; /-> ⊢ bt' u j m * ((if j ≤ k + 3 ∧ k ≤ j + 3 then H1 (k + 3 - j) m n else 0) + if j = k then H3 m n + H2 (pat j) m n else 0) * bt' u k n = (if j ≤ k + 3 ∧ k ≤ j + 3 then 1 else 0) * … + (if j = k then 1 else 0) * … -/ split_ifs <;> ring
  have b (k d) : bf u j k (H1 d) = ∑ p ∈ range NP, ∑ q ∈ range NP, X1 d p q * (ip (orb j p) u * ip (orb k q) u) := by
    refine (bf_sum u j k NP oc fun p n => T1 d n p).trans ?_
    --> ⊢ ∑ p ∈ range NP, (ip (gv 5 j (oc p))) u * (ip (gv 5 k fun n => T1 d n p)) u = …
    simp only [T1, gv_lin, orb]; /-> ⊢ ∑ x ∈ range NP, (ip (gv 5 j (oc x))) u * ∑ q ∈ range NP, X1 d x q * (ip (gv 5 k (oc q))) u = ∑ p ∈ range NP, ∑ q ∈ range NP, X1 d p q * ((ip (gv 5 j (oc p))) u * (ip (gv 5 k (oc q))) u) -/ sexp
  have c (H) : bf u j j H = qf KW H (bt' u j) := rfl
  have d : qf KW H3 (bt' u j) = QP (ip · u * ip · u) j := by
    unfold H3; rw [qf_sub, qf_mul, qf_sum]; /-> ⊢ lam * qf KW (fun m n => oc 0 m * oc 0 n) (bt' u j) - ∑ k ∈ range nT, qf KW (fun m n => oc (NP + k) m * oc (NP + k) n) (bt' u j) = … -/ simp only [qf_rk, QP, orb, gv, ip_lin, bt', KW]
  have e := H2_le (pat_lt j) h j
  --> e : bf u j j (H2 (pat j)) ≤ (∑ k ∈ range 3, ac (pat j) k * ST k fun x => cf x * ((ip (Xo j x)) u * (ip (Yo j x)) u)) + ∑ p ∈ range NP, 1 / (4 * tA (pat j) p) * ((ip (dA j (pat j) p)) u * (ip (dA j (pat j) p)) u) + ∑ k ∈ range 3, ac (pat j) k * ST k (cost u j)
  have k (F : ℕ → ℝ) : ∑ d ∈ range 3, ac (pat j) d * F d = ∑ d ∈ range 3, act (j+1+d) * F d := rsum fun d hd => by
    --> F : ℕ → ℝ;  d : ℕ;  hd : d < 3  ⊢ ac (pat j) d * F d = act (j + 1 + d) * F d
    unfold ac pat act; /-> ⊢ (if (if j = 0 then 0 else if j = 29 then 2 else 1) = d ∧ d ≠ 1 then 0 else 1) * F d = (if 2 ≤ j + 1 + d ∧ j + 1 + d < 32 then 1 else 0) * F d -/ split_ifs <;> first | omega | rfl
  simp only [k, c] at e
  --> e : qf KW (H2 (pat j)) (bt' u j) ≤ (∑ d ∈ range 3, act (j + 1 + d) * ST d …) + … + ∑ d ∈ range 3, act (j + 1 + d) * ST d (cost u j)
  simp only [a, b, sum_add_distrib, sum_ind hj, c, qf_add, qf_sum, qf_mul, d]
  linarith only [e]
lemma glob (u : Orb) : 0 ≤ ∑ s ∈ range 34, qf (nK + 2*nM) (QS s) (zv (us u.f 0 s)) + (qf (34*nK) HW (fun a => ip (gb a) u) + ∑ i ∈ range nX, ip (χo i) u * ip (χo i) u) := by
  have p : 0 ≤ qf _ _ _ := F_glob fun i => if i < 35*nM then dval (us u.f 0 (i/nM)) 13 (i%nM) else ip (gb (i - 35*nM)) u
  --> p : 0 ≤ qf (35 * nM + 34 * nK) (fun i j => HG i j) fun i => if i < 35 * nM then dval (us (BI.f u) 0 (i / nM)) 13 (i % nM) else (ip (gb (i - 35 * nM))) u
  unfold HG at p; rw [qf_add, qf_sum] at p
  --> p : 0 ≤ (∑ k ∈ range 34, qf (35 * nM + 34 * nK) (fun i j => if gpos k i < nK + 2 * nM ∧ gpos k j < nK + 2 * nM then QS k (gpos k i) (gpos k j) else 0) …) + qf (35 * nM + 34 * nK) (fun i j => if 35 * nM ≤ i ∧ 35 * nM ≤ j then HX (i - 35 * nM) (j - 35 * nM) else 0) fun i => if i < 35 * nM then dval (us (BI.f u) 0 (i / nM)) 13 (i % nM) else (ip (gb (i - 35 * nM))) u
  refine p.trans_eq congr($(rsum fun s hs => ?_) + $(?_)) <;> clear p
  --> s : ℕ;  hs : s < 34
  --> ⊢ (qf (35 * nM + 34 * nK) (fun i j => if gpos s i < nK + 2 * nM ∧ gpos s j < nK + 2 * nM then QS s (gpos s i) (gpos s j) else 0) fun i => if i < 35 * nM then dval (us (BI.f u) 0 (i / nM)) 13 (i % nM) else (ip (gb (i - 35 * nM))) u) = …
  · have := Nat.mul_le_mul_right nK (Nat.le_of_lt_succ hs); have := Nat.mul_le_mul_right nM (Nat.le_of_lt_succ hs)
    --> this✝ : s * nK ≤ 33 * nK;  this : s * nM ≤ 33 * nM
    rw [qf_pos (gpos s) (fun a => if a < nK then 35*nM + (s*nK+a) else s*nM + (a-nK)) (by intros; unfold gpos; split_ifs <;> omega) (by intros; unfold gpos; /-> a✝ : a✝¹ < nK + 2 * nM  ⊢ (long) -/ split_ifs <;> omega)]
    --> ⊢ (qf (nK + 2 * nM) (QS s) fun a => if (if a < nK then 35 * nM + (s * nK + a) else s * nM + (a - nK)) < 35 * nM then dval (us (BI.f u) 0 ((if a < nK then 35 * nM + (s * nK + a) else s * nM + (a - nK)) / nM)) 13 ((if a < nK then 35 * nM + (s * nK + a) else s * nM + (a - nK)) % nM) else (ip (gb ((if a < nK then 35 * nM + (s * nK + a) else s * nM + (a - nK)) - 35 * nM))) u) = …
    refine qf_vec fun a ha => ?_
    --> a : ℕ;  ha : a < nK + 2 * nM  ⊢ (if … then … else …) = zv (us (BI.f u) 0 s) a
    by_cases h : a < nK
    --> h : a < nK
    · simp only [zv, h, if_true]
      --> ⊢ (if 35 * nM + (s * nK + a) < 35 * nM then dval (us (BI.f u) 0 ((35 * nM + (s * nK + a)) / nM)) 13 ((35 * nM + (s * nK + a)) % nM) else (ip (gb (35 * nM + (s * nK + a) - 35 * nM))) u) = dval (us (BI.f u) 0 s) 6 a
      rw [if_neg (by omega), Nat.add_sub_cancel_left, gb, fdiv h, fmod h, bs, fv, ip_lin, dval2]
      --> ⊢ ∑ i ∈ range NC, bT a i * (ip (Bf s i)) u = ∑ f ∈ range NC, dw f a * val0 (us (BI.f u) 0 s) f
      exact rsum fun f hf => by rw [ip_Bf' hf, bT, bb]; have := sv_pos (F_dof f hf).2.1; /-> f : ℕ;  hf : f < NC;  this : 0 < sv (fc f)  ⊢ dw f a / sv (fc f) * (sv (fc f) * val0 (us (BI.f u) 0 s) f) = dw f a * val0 (us (BI.f u) 0 s) f -/ field_simp
    --> h : ¬a < nK
    simp only [zv, h, if_false]; rw [if_pos (by omega)]; split_ifs with k
    --> k : a < nK + nM
    --> ⊢ dval (us (BI.f u) 0 ((s * nM + (a - nK)) / nM)) 13 ((s * nM + (a - nK)) % nM) = dval (us (BI.f u) 0 s) 13 (a - nK)
    · rw [fdiv (by omega), fmod (by omega)]
    --> k : ¬a < nK + nM
    --> ⊢ dval (us (BI.f u) 0 ((s * nM + (a - nK)) / nM)) 13 ((s * nM + (a - nK)) % nM) = dval (us (BI.f u) 0 s) 20 (a - nK - nM)
    · rw [show s*nM + (a-nK) = (s+1)*nM + (a-nK-nM) by rw [add_mul]; omega, fdiv (by omega), fmod (by omega), iface _ _ (by omega)]
  --> ⊢ (qf (35 * nM + 34 * nK) (fun i j => if 35 * nM ≤ i ∧ 35 * nM ≤ j then HX (i - 35 * nM) (j - 35 * nM) else 0) fun i => if i < 35 * nM then dval (us (BI.f u) 0 (i / nM)) 13 (i % nM) else (ip (gb (i - 35 * nM))) u) = … + …
  trans qf (34*nK) HX fun a => ip (gb a) u
  --> ⊢ … = qf (34 * nK) HX fun a => (ip (gb a)) u
  · simp only [qf, sum_range_add _ (35*nM)]
    have this (i : Fin (35*nM)) := i.2.not_ge
    --> this : ∀ (i : Fin (35 * nM)), ¬35 * nM ≤ ↑i  ⊢ (long)
    simp [sum_range (n := 35*nM), this]
  --> ⊢ (qf (34 * nK) HX fun a => (ip (gb a)) u) = …
  unfold HX; rw [qf_add, qf_tri _ _ _ fun _ _ => by sring, qf_sum]
  --> ⊢ (… + ∑ k ∈ range nX, qf (34 * nK) (fun a b => chi a k * chi b k) fun a => (ip (gb a)) u) = (qf (34 * nK) HW fun a => (ip (gb a)) u) + …
  simp only [qf_rk, χo, gv, ip_lin, zero_mul, zero_add]
theorem final {E : ℝ} (h0 : E ≤ 0) (h : E ≤ Numerics.total) : Claim E := by
  refine reduce h0 fun ψ v hv => ?_
  --> ψ : Wf;  v : ℝ;  hv : ψ.Rep (fun u => Kin u - ∫ (x : R3), Sg x * BI.f u x ^ 2) v
  --> ⊢ (E - Enn + Elr + 242 * Edl) * ψ.n0 ≤ v + (ip (Mu Vsh ψ.F)) ψ.F + ∑ l ∈ range 34, ∑ a ∈ range nal, wm (al a) * ψ.pair (fG l a)
  have rX : ψ.Rep (fun u => QX (ip · u * ip · u)) (QX (ψ.γ · ·)) := .sum fun _ => .sum fun _ => .mul (.sum fun _ => .sum fun _ => .mul (ψ.rep_γ _ _) _) _
  have rC : ψ.Rep (fun u => QC (ip · u * ip · u)) (QC (ψ.γ · ·)) := .sum fun _ => .sum fun _ => .mul (.sum fun _ => .sum fun _ => .mul (ψ.rep_γ _ _) _) _
  have rD : ψ.Rep (fun u => QD (ip · u * ip · u)) (QD (ψ.γ · ·)) := .sum fun _ => .sum fun _ => .mul (ψ.rep_γ _ _) _
  have rP (j) : ψ.Rep (fun u => QP (ip · u * ip · u) j) (QP (ψ.γ · ·) j) := .sub (.mul (ψ.rep_γ _ _) _) (.sum fun _ => ψ.rep_γ _ _)
  have a := (hv.add <| (ψ.rep_mu Vall).add <| (ψ.rep_mass.mul kap).add <| rX.add <| rC.add <| rD.add <| (Wf.Rep.sum (s := range 30) rP).add <| .sum (s := range nX) fun i => ψ.rep_γ (χo i) (χo i)).nn
    fun u hu => by linarith only [fe_bound hu, glob u, HW_le hu, sum_add_distrib (s := range 34) (f := fun s => qf (nK + 2*nM) (QS s) (zv (us u.f 0 s))) (g := fun s => ∑ c ∈ range nlf, Rm (us u.f 0 s) c)]
  --> a : 0 ≤ v + ((ip (Mu Vall ψ.F)) ψ.F + (kap * (242 * ψ.n0) + ((QX fun x1 x2 => (ψ.γ x1) x2) + ((QC fun x1 x2 => (ψ.γ x1) x2) + ((QD fun x1 x2 => (ψ.γ x1) x2) + (∑ i ∈ range 30, QP (fun x1 x2 => (ψ.γ x1) x2) i + ∑ i ∈ range nX, (ψ.γ (χo i)) (χo i)))))))
  have b : QD (ψ.γ · ·) ≤ EA * ψ.n0 := by
    simp only [QD, EA, sum_mul, mul_assoc]
    --> ⊢ ∑ x ∈ range 30, ∑ x_1 ∈ range NP, 1 / (4 * tA (pat x) x_1) * (ψ.γ (dA x (pat x) x_1)) (dA x (pat x) x_1) ≤ ∑ x ∈ range 30, ∑ i ∈ range NP, An (pat x) i / (2 * tA (pat x) i) * ψ.n0
    refine rle fun j _ => rle fun p hp => ?_
    --> j : ℕ;  x✝ : j < 30;  p : ℕ;  hp : p < NP
    --> ⊢ 1 / (4 * tA (pat j) p) * (ψ.γ (dA j (pat j) p)) (dA j (pat j) p) ≤ An (pat j) p / (2 * tA (pat j) p) * ψ.n0
    have := F_pos.2 _ (pat_lt j) p hp
    --> this : 0 < tA (pat j) p
    grw [ψ.pauli, dA_norm]; /-> ⊢ 1 / (4 * tA (pat j) p) * (2 * An (pat j) p * ψ.n0) ≤ An (pat j) p / (2 * tA (pat j) p) * ψ.n0 -/ exact le_of_eq (by ring)
  have c : ∑ i ∈ range nX, ψ.γ (χo i) (χo i) ≤ EX * ψ.n0 := by
    rw [EX, sum_mul]; /-> ⊢ ∑ i ∈ range nX, (ψ.γ (χo i)) (χo i) ≤ ∑ i ∈ range nX, (2 * ∑ s ∈ range 34, ∑ k ∈ range nK, ∑ l ∈ range nK, chi (s * nK + k) i * Gb k l * chi (s * nK + l) i) * ψ.n0 -/ exact rle fun i _ => (ψ.pauli _).trans_eq (by rw [χo, ip_gv0])
  have d := mul_le_mul_of_nonneg_right h (show 0 ≤ ψ.n0 from ip_nn _)
  --> d : E * ψ.n0 ≤ total * ψ.n0
  rw [Numerics.total] at d
  --> d : E * ψ.n0 ≤ (Enn - Elr - 242 * Edl - Ect - EA + 30 * EP - 242 * kap - EX) * ψ.n0
  linarith only [a, b, c, d, many_body ψ]
end
end Sol
end

theorem main : Facts → Claim (-1246.9401) :=
  fun h => @Sol.final ⟨h⟩ _ (by norm_num) (le_trans (by norm_num) (@F_total ⟨h⟩))
```
